# Critical charge of BeLiH₂⁻: bounds proved in Lean

## Problem

I want rigorous lower and upper bounds on the least nuclear charge that binds ten electrons. Start from the cluster BeLiH₂⁻, and scale all its nuclear charges by one factor, so that their sum is a real number Z > 0. The nuclei stay fixed, and the Lean file below gives their positions in bohr. The quantity is the infimum of the Z at which the lowest energy with ten electrons is strictly below that with one fewer. The Hamiltonian is the nonrelativistic Coulomb one for point charges, with no other interaction.

## Result

The exact value is between 6.9 and 9.000000000000000000000000000000000000000000000000000000000001. The bounds differ by 23% of the upper one.

## The claim in Lean 4

```lean
import Mathlib

open MeasureTheory

abbrev Space := EuclideanSpace ℝ (Fin 3)

/-- `N` quantum particles: their masses, their potential energy, and a condition on their wave function. -/
structure Particles (N : ℕ) where
  mass : Fin N → ℝ
  potential : (Fin N → Space) → ℝ
  Allowed : ((Fin N → Space) → ℝ) → Prop

def Particles.IsState {N : ℕ} (S : Particles N) (ψ : (Fin N → Space) → ℝ) : Prop :=
  ContDiff ℝ (⊤ : ℕ∞) ψ ∧ HasCompactSupport ψ ∧ S.Allowed ψ ∧ ∫ x, ψ x ^ 2 = 1

noncomputable def kinetic {N : ℕ} (mass : Fin N → ℝ) (ψ : (Fin N → Space) → ℝ)
    (x : Fin N → Space) : ℝ :=
  ∑ i, ∑ k, fderiv ℝ ψ x (Pi.single i (EuclideanSpace.single k 1)) ^ 2 / (2 * mass i)

noncomputable def Particles.energy {N : ℕ} (S : Particles N) (ψ : (Fin N → Space) → ℝ) : ℝ :=
  ∫ x, (kinetic S.mass ψ x + S.potential x * ψ x ^ 2)

noncomputable def Particles.groundEnergy {N : ℕ} (S : Particles N) : ℝ :=
  sInf (S.energy '' {ψ | S.IsState ψ})

/-- The Pauli principle for electrons, of which the first `up` have spin up and the rest spin down. -/
def Pauli {N : ℕ} (up : ℕ) (ψ : (Fin N → Space) → ℝ) : Prop :=
  ∀ i j : Fin N, i ≠ j → (i.val < up ↔ j.val < up) → ∀ x, ψ (x ∘ Equiv.swap i j) = -ψ x

/-- The Coulomb energy of electrons at `x`, among nuclei given as (charge, position). -/
noncomputable def coulomb {N : ℕ} (nuclei : List (ℝ × Space)) (x : Fin N → Space) : ℝ :=
  ∑ i, ((∑ j ∈ Finset.Iio i, 1 / ‖x i - x j‖) - (nuclei.map fun n => n.1 / ‖x i - n.2‖).sum)

/-- The Coulomb repulsion of the nuclei, with each pair counted once. -/
noncomputable def nuclearRepulsion : List (ℝ × Space) → ℝ
  | [] => 0
  | n :: rest => (rest.map fun m => n.1 * m.1 / ‖n.2 - m.2‖).sum + nuclearRepulsion rest

/-- `N` electrons, `up` of them with spin up, among fixed nuclei. -/
noncomputable def molecule (N up : ℕ) (nuclei : List (ℝ × Space)) : Particles N where
  mass _ := 1
  potential x := coulomb nuclei x + nuclearRepulsion nuclei
  Allowed := Pauli up

/-- The same particles, with a further condition on their wave function. -/
def Particles.restrict {N : ℕ} (S : Particles N) (P : ((Fin N → Space) → ℝ) → Prop) : Particles N :=
  { S with Allowed := fun ψ => S.Allowed ψ ∧ P ψ }

/-- The same particles, with `V` added to their potential energy. -/
def Particles.perturb {N : ℕ} (S : Particles N) (V : (Fin N → Space) → ℝ) : Particles N :=
  { S with potential := fun x => S.potential x + V x }

/-- The energy levels, by the min-max principle. They are counted from 0, with multiplicity. -/
noncomputable def Particles.level {N : ℕ} (S : Particles N) (k : ℕ) : ℝ :=
  sInf {E | ∃ ψ : Fin (k + 1) → (Fin N → Space) → ℝ, ∀ c : Fin (k + 1) → ℝ, ∑ a, c a ^ 2 = 1 →
    S.IsState (∑ a, c a • ψ a) ∧ S.energy (∑ a, c a • ψ a) ≤ E}

noncomputable def mean {N : ℕ} (f ψ : (Fin N → Space) → ℝ) : ℝ :=
  ∫ x, f x * ψ x ^ 2

/-- The value of `A` in the ground state, or its least value if there are several: the lower limit of
`A ψ` as the energy of `ψ` tends to the lowest. -/
noncomputable def Particles.groundValue {N : ℕ} (S : Particles N) (A : ((Fin N → Space) → ℝ) → ℝ) : ℝ :=
  sSup {a | ∃ ε > 0, ∀ ψ, S.IsState ψ → S.energy ψ ≤ S.groundEnergy + ε → a ≤ A ψ}

noncomputable def nuclei : List (ℝ × Space) :=
  [(4, !₂[0, 0, 2.266]), (3, !₂[0, 0, -2.683]), (1, !₂[0, 0, -5.932]),
   (1, !₂[0, 0, 4.916])]

noncomputable def scaled (Z : ℝ) : List (ℝ × Space) :=
  nuclei.map fun n => (Z * n.1 / 9, n.2)

noncomputable def quantity : ℝ :=
  sInf {Z : ℝ | 0 < Z ∧
    (molecule 10 5 (scaled Z)).groundEnergy < (molecule 9 5 (scaled Z)).groundEnergy}

def Claim (bound : ℝ) : Prop :=
  bound ≤ quantity
```

## Numerical facts

These assertions were checked in ball arithmetic. The proof assumes them, as the proposition `Facts` about exact real numbers, with their definitions in the namespace `Numerics`. A body of `...` stands for an array in the certificate.

```python
# Finite facts for Solution.lean: a sum-of-squares certificate that ten electrons are not bound.
bits = 64
def nN() -> Nat: ...
def nI() -> Nat: ...
def nC() -> Nat: ...
def nd(n: Nat, k: Nat) -> Real: ...
def nf(n: Nat, k: Nat) -> Real: ...
def ng(n: Nat, k: Nat) -> Real: ...
def cn(c: Nat, i: Nat) -> Nat: ...
def dcv(c: Nat) -> Real: ...
def zcd(j: Nat) -> Real: ...
def iRd(j: Nat) -> Real: ...
def cod(c: Nat, j: Nat) -> Real: ...
def Gn(n: Nat) -> Real: ...
def ang(j: Nat) -> Real: ...
def Lv(n: Nat) -> Nat: ...
def CH() -> Real: ...
def Zm() -> Real: ...

# Smooth radial bumps, their derivatives in t = (distance)^2, and bounds for those.
def mkn(k: Nat) -> Nat:
    return 0 if k < 10 else 1 if k < 20 else 2 if k < 26 else 3 if k < 30 else 4
def qz(n: Nat) -> Real:
    return 4 / 9 if n == 0 else 3 / 9 if n == 1 else 1 / 9
@table(56)
def zc(j: Nat) -> Real:
    return 2.266 if j == 0 else -2.683 if j == 1 else -5.932 if j == 2 else 4.916 if j == 3 else 0 if j == 55 else zcd(j)
@table(56)
def iR(j: Nat) -> Real:
    return abs(iRd(j))
def Qp(k: Nat, x: Real) -> Real:
    return real(1) if k == 0 else real(1) if k == 1 else (1 - x * real(2)) if k == 2 else (1 - x * (6 - x * real(6))) if k == 3 else (1 - x * (12 - x * (36 - x * real(24)))) if k == 4 else (1 - x * (20 - x * (120 - x * (240 - x * real(120))))) if k == 5 else (1 - x * (30 - x * (300 - x * (1200 - x * (1800 - x * real(720)))))) if k == 6 else (1 - x * (42 - x * (630 - x * (4200 - x * (12600 - x * (15120 - x * real(5040))))))) if k == 7 else (1 - x * (56 - x * (1176 - x * (11760 - x * (58800 - x * (141120 - x * (141120 - x * real(40320))))))))
def gk0(k: Nat, s: Real, x: Real) -> Real:
    return 0 if x <= 0 else (-s) ** k * Qp(k, x) * ((1 / x) ** (2 * k) * exp(12 - 1 / x))
def gb0(k: Nat, s: Real, x: Real) -> Real:
    return 0 if x <= 0 else s ** k * (max(1 / x, real(2 * k)) ** (2 * k) * exp(12 - max(1 / x, real(2 * k))))
def gk(j: Nat, k: Nat, t: Real) -> Real:
    return (t if k == 0 else real(1) if k == 1 else 0) if j == 55 else gk0(k, iR(j) / 12, (1 - t * iR(j)) / 12)
def gb(j: Nat, k: Nat, t: Real) -> Real:
    return 0 if j == 55 else gb0(k, iR(j) / 12, (1 - t * iR(j)) / 12)
def rk(k: Nat, t: Real) -> Real:
    return prod(-(1 / 2) - i for i in range(k)) / sqrt(t) ** (2 * k + 1)
def co0(c: Nat, j: Nat) -> Real:
    return (1 if c == 0 else -0.165 if c == 1 else 0) if j == 55 else cod(c, j)
def res(n: Nat) -> Real:
    return sum(gk(j, 0, (zc(n) - zc(j)) ** 2) * (co0(1, j) * (zc(n) - zc(j)) + co0(2, j)) for j in range(56))
@table(101, 56)
def co(c: Nat, j: Nat) -> Real:
    return co0(c, j) - (res(j) if c == 2 and j < 4 else 0)
assert all(i == j or gk(j, 0, (zc(i) - zc(j)) ** 2) == 0 for i in range(4) for j in range(4))
assert all(abs(zc(j)) <= 70 and 1 <= (70 - abs(zc(j))) ** 2 * iR(j) for j in range(55))
assert all(0 <= Gn(n) for n in range(4))
assert 0 <= CH()

# Taylor models on the square: 10 coefficients and an error bound.
def tsc(i: Nat, c: Real, x: Real) -> Real:
    return abs(c) * x if i == 10 else c * x
def tsb(i: Nat, x: Real, y: Real) -> Real:
    return x + y if i == 10 else x - y
def tcs(i: Nat, c: Real) -> Real:
    return c if i == 0 else 0
def ter(i: Nat, c: Real) -> Real:
    return c if i == 10 else 0
def taf(i: Nat, c: Real, a: Real, b: Real) -> Real:
    return c if i == 0 else a if i == 1 else b if i == 2 else 0
def tnr(a0: Real, a1: Real, a2: Real, a3: Real, a4: Real, a5: Real, a6: Real, a7: Real, a8: Real, a9: Real, a10: Real) -> Real:
    return abs(a0) + (abs(a1) + abs(a2)) + (abs(a3) + abs(a4) + abs(a5)) + (abs(a6) + abs(a7) + abs(a8) + abs(a9)) + a10
def tme(a0: Real, a1: Real, a2: Real, a3: Real, a4: Real, a5: Real, a6: Real, a7: Real, a8: Real, a9: Real, a10: Real, b0: Real, b1: Real, b2: Real, b3: Real, b4: Real, b5: Real, b6: Real, b7: Real, b8: Real, b9: Real, b10: Real) -> Real:
    x1 = (abs(a1) + abs(a2))
    x2 = (abs(a3) + abs(a4) + abs(a5))
    x3 = (abs(a6) + abs(a7) + abs(a8) + abs(a9))
    y1 = (abs(b1) + abs(b2))
    y2 = (abs(b3) + abs(b4) + abs(b5))
    y3 = (abs(b6) + abs(b7) + abs(b8) + abs(b9))
    return x1 * (y3) + x2 * (y2 + y3) + x3 * (y1 + y2 + y3) + a10 * (abs(b0) + y1 + y2 + y3 + b10) + b10 * (abs(a0) + x1 + x2 + x3)
def tmu(i: Nat, a0: Real, a1: Real, a2: Real, a3: Real, a4: Real, a5: Real, a6: Real, a7: Real, a8: Real, a9: Real, a10: Real, b0: Real, b1: Real, b2: Real, b3: Real, b4: Real, b5: Real, b6: Real, b7: Real, b8: Real, b9: Real, b10: Real) -> Real:
    return a0 * b0 if i == 0 else a0 * b1 + a1 * b0 if i == 1 else a0 * b2 + a2 * b0 if i == 2 else a0 * b3 + a1 * b1 + a3 * b0 if i == 3 else a0 * b4 + a1 * b2 + a2 * b1 + a4 * b0 if i == 4 else a0 * b5 + a2 * b2 + a5 * b0 if i == 5 else a0 * b6 + a1 * b3 + a3 * b1 + a6 * b0 if i == 6 else a0 * b7 + a1 * b4 + a2 * b3 + a3 * b2 + a4 * b1 + a7 * b0 if i == 7 else a0 * b8 + a1 * b5 + a2 * b4 + a4 * b2 + a5 * b1 + a8 * b0 if i == 8 else a0 * b9 + a2 * b5 + a5 * b2 + a9 * b0 if i == 9 else tme(a0, a1, a2, a3, a4, a5, a6, a7, a8, a9, a10, b0, b1, b2, b3, b4, b5, b6, b7, b8, b9, b10)
def tty(i: Nat, f0: Real, f1: Real, f2: Real, f3: Real, f4: Real, B: Real, E: Real, d1: Real, d2: Real, d3: Real, d4: Real) -> Real:
    return tcs(i, f0) + tsc(i, f1, d1) + tsc(i, f2 / 2, d2) + tsc(i, f3 / 6, d3) + tsc(i, f4 / 24, d4) + (B * E ** 5 / 120 if i == 10 else 0)
def sh0(u: Real, v: Real, e: Real, a0: Real, a1: Real, a2: Real, a3: Real, a4: Real, a5: Real, a6: Real, a7: Real, a8: Real, a9: Real, a10: Real) -> Real:
    return (a0 + a1 * u + a2 * v + a3 * u * u + a4 * u * v + a5 * v * v + a6 * u * u * u + a7 * u * u * v + a8 * u * v * v + a9 * v * v * v)
def sh1(u: Real, v: Real, e: Real, a0: Real, a1: Real, a2: Real, a3: Real, a4: Real, a5: Real, a6: Real, a7: Real, a8: Real, a9: Real, a10: Real) -> Real:
    return (a1 + 2 * a3 * u + a4 * v + 3 * a6 * u * u + 2 * a7 * u * v + a8 * v * v) * e
def sh2(u: Real, v: Real, e: Real, a0: Real, a1: Real, a2: Real, a3: Real, a4: Real, a5: Real, a6: Real, a7: Real, a8: Real, a9: Real, a10: Real) -> Real:
    return (a2 + a4 * u + 2 * a5 * v + a7 * u * u + 2 * a8 * u * v + 3 * a9 * v * v) * e
def sh3(u: Real, v: Real, e: Real, a0: Real, a1: Real, a2: Real, a3: Real, a4: Real, a5: Real, a6: Real, a7: Real, a8: Real, a9: Real, a10: Real) -> Real:
    return abs((a3 + 3 * a6 * u + a7 * v) * e * e) + abs((a4 + 2 * a7 * u + 2 * a8 * v) * e * e) + abs((a5 + a8 * u + 3 * a9 * v) * e * e) + abs((a6) * e * e * e) + abs((a7) * e * e * e) + abs((a8) * e * e * e) + abs((a9) * e * e * e) + a10
def pd3(a: Real, b: Real, c: Real, d: Real, e: Real, f: Real) -> Nat:
    x = a * c - b * b
    y = a * e - b * d
    return 0 if 0 < a and 0 < x and y * y < x * (a * f - d * d) else 1
def wgt(a: Real) -> Real:
    return sqrt(abs(a)) + 0.000000000001
def ps0(a0: Real, a1: Real, a2: Real, a3: Real, b0: Real, b1: Real, b2: Real, b3: Real, c0: Real, c1: Real, c2: Real, c3: Real, d0: Real, d1: Real, d2: Real, d3: Real, g0: Real, g1: Real, g2: Real, g3: Real, h0: Real, h1: Real, h2: Real, h3: Real) -> Nat:
    x = wgt(a0)
    y = wgt(c0)
    z = wgt(h0)
    a = a0 - a3 - b3 * x / y - d3 * x / z
    c = c0 - c3 - b3 * y / x - g3 * y / z
    h = h0 - h3 - d3 * z / x - g3 * z / y
    return 0 if pd3(a - a1 - a2, b0 - b1 - b2, c - c1 - c2, d0 - d1 - d2, g0 - g1 - g2, h - h1 - h2) == 0 and pd3(a + a1 - a2, b0 + b1 - b2, c + c1 - c2, d0 + d1 - d2, g0 + g1 - g2, h + h1 - h2) == 0 and pd3(a - a1 + a2, b0 - b1 + b2, c - c1 + c2, d0 - d1 + d2, g0 - g1 + g2, h - h1 + h2) == 0 and pd3(a + a1 + a2, b0 + b1 + b2, c + c1 + c2, d0 + d1 + d2, g0 + g1 + g2, h + h1 + h2) == 0 else 1
def ps1(a0: Real, a1: Real, a2: Real, a3: Real, a4: Real, a5: Real, a6: Real, a7: Real, a8: Real, a9: Real, a10: Real, b0: Real, b1: Real, b2: Real, b3: Real, b4: Real, b5: Real, b6: Real, b7: Real, b8: Real, b9: Real, b10: Real, c0: Real, c1: Real, c2: Real, c3: Real, c4: Real, c5: Real, c6: Real, c7: Real, c8: Real, c9: Real, c10: Real, d0: Real, d1: Real, d2: Real, d3: Real, d4: Real, d5: Real, d6: Real, d7: Real, d8: Real, d9: Real, d10: Real, g0: Real, g1: Real, g2: Real, g3: Real, g4: Real, g5: Real, g6: Real, g7: Real, g8: Real, g9: Real, g10: Real, h0: Real, h1: Real, h2: Real, h3: Real, h4: Real, h5: Real, h6: Real, h7: Real, h8: Real, h9: Real, h10: Real, u: Real, v: Real, e: Real) -> Nat:
    return ps0(sh0(u, v, e, a0, a1, a2, a3, a4, a5, a6, a7, a8, a9, a10), sh1(u, v, e, a0, a1, a2, a3, a4, a5, a6, a7, a8, a9, a10), sh2(u, v, e, a0, a1, a2, a3, a4, a5, a6, a7, a8, a9, a10), sh3(u, v, e, a0, a1, a2, a3, a4, a5, a6, a7, a8, a9, a10), sh0(u, v, e, b0, b1, b2, b3, b4, b5, b6, b7, b8, b9, b10), sh1(u, v, e, b0, b1, b2, b3, b4, b5, b6, b7, b8, b9, b10), sh2(u, v, e, b0, b1, b2, b3, b4, b5, b6, b7, b8, b9, b10), sh3(u, v, e, b0, b1, b2, b3, b4, b5, b6, b7, b8, b9, b10), sh0(u, v, e, c0, c1, c2, c3, c4, c5, c6, c7, c8, c9, c10), sh1(u, v, e, c0, c1, c2, c3, c4, c5, c6, c7, c8, c9, c10), sh2(u, v, e, c0, c1, c2, c3, c4, c5, c6, c7, c8, c9, c10), sh3(u, v, e, c0, c1, c2, c3, c4, c5, c6, c7, c8, c9, c10), sh0(u, v, e, d0, d1, d2, d3, d4, d5, d6, d7, d8, d9, d10), sh1(u, v, e, d0, d1, d2, d3, d4, d5, d6, d7, d8, d9, d10), sh2(u, v, e, d0, d1, d2, d3, d4, d5, d6, d7, d8, d9, d10), sh3(u, v, e, d0, d1, d2, d3, d4, d5, d6, d7, d8, d9, d10), sh0(u, v, e, g0, g1, g2, g3, g4, g5, g6, g7, g8, g9, g10), sh1(u, v, e, g0, g1, g2, g3, g4, g5, g6, g7, g8, g9, g10), sh2(u, v, e, g0, g1, g2, g3, g4, g5, g6, g7, g8, g9, g10), sh3(u, v, e, g0, g1, g2, g3, g4, g5, g6, g7, g8, g9, g10), sh0(u, v, e, h0, h1, h2, h3, h4, h5, h6, h7, h8, h9, h10), sh1(u, v, e, h0, h1, h2, h3, h4, h5, h6, h7, h8, h9, h10), sh2(u, v, e, h0, h1, h2, h3, h4, h5, h6, h7, h8, h9, h10), sh3(u, v, e, h0, h1, h2, h3, h4, h5, h6, h7, h8, h9, h10))
def psr(a0: Real, a1: Real, a2: Real, a3: Real, a4: Real, a5: Real, a6: Real, a7: Real, a8: Real, a9: Real, a10: Real, b0: Real, b1: Real, b2: Real, b3: Real, b4: Real, b5: Real, b6: Real, b7: Real, b8: Real, b9: Real, b10: Real, c0: Real, c1: Real, c2: Real, c3: Real, c4: Real, c5: Real, c6: Real, c7: Real, c8: Real, c9: Real, c10: Real, d0: Real, d1: Real, d2: Real, d3: Real, d4: Real, d5: Real, d6: Real, d7: Real, d8: Real, d9: Real, d10: Real, g0: Real, g1: Real, g2: Real, g3: Real, g4: Real, g5: Real, g6: Real, g7: Real, g8: Real, g9: Real, g10: Real, h0: Real, h1: Real, h2: Real, h3: Real, h4: Real, h5: Real, h6: Real, h7: Real, h8: Real, h9: Real, h10: Real, f: Nat, r: Real, z: Real, e: Real) -> Nat:
    return 0 if ps1(a0, a1, a2, a3, a4, a5, a6, a7, a8, a9, a10, b0, b1, b2, b3, b4, b5, b6, b7, b8, b9, b10, c0, c1, c2, c3, c4, c5, c6, c7, c8, c9, c10, d0, d1, d2, d3, d4, d5, d6, d7, d8, d9, d10, g0, g1, g2, g3, g4, g5, g6, g7, g8, g9, g10, h0, h1, h2, h3, h4, h5, h6, h7, h8, h9, h10, r, z, e) == 0 else 1 if f == 0 else 0 if psr(a0, a1, a2, a3, a4, a5, a6, a7, a8, a9, a10, b0, b1, b2, b3, b4, b5, b6, b7, b8, b9, b10, c0, c1, c2, c3, c4, c5, c6, c7, c8, c9, c10, d0, d1, d2, d3, d4, d5, d6, d7, d8, d9, d10, g0, g1, g2, g3, g4, g5, g6, g7, g8, g9, g10, h0, h1, h2, h3, h4, h5, h6, h7, h8, h9, h10, f - 1, r - e / 2, z - e / 2, e / 2) == 0 and psr(a0, a1, a2, a3, a4, a5, a6, a7, a8, a9, a10, b0, b1, b2, b3, b4, b5, b6, b7, b8, b9, b10, c0, c1, c2, c3, c4, c5, c6, c7, c8, c9, c10, d0, d1, d2, d3, d4, d5, d6, d7, d8, d9, d10, g0, g1, g2, g3, g4, g5, g6, g7, g8, g9, g10, h0, h1, h2, h3, h4, h5, h6, h7, h8, h9, h10, f - 1, r + e / 2, z - e / 2, e / 2) == 0 and psr(a0, a1, a2, a3, a4, a5, a6, a7, a8, a9, a10, b0, b1, b2, b3, b4, b5, b6, b7, b8, b9, b10, c0, c1, c2, c3, c4, c5, c6, c7, c8, c9, c10, d0, d1, d2, d3, d4, d5, d6, d7, d8, d9, d10, g0, g1, g2, g3, g4, g5, g6, g7, g8, g9, g10, h0, h1, h2, h3, h4, h5, h6, h7, h8, h9, h10, f - 1, r - e / 2, z + e / 2, e / 2) == 0 and psr(a0, a1, a2, a3, a4, a5, a6, a7, a8, a9, a10, b0, b1, b2, b3, b4, b5, b6, b7, b8, b9, b10, c0, c1, c2, c3, c4, c5, c6, c7, c8, c9, c10, d0, d1, d2, d3, d4, d5, d6, d7, d8, d9, d10, g0, g1, g2, g3, g4, g5, g6, g7, g8, g9, g10, h0, h1, h2, h3, h4, h5, h6, h7, h8, h9, h10, f - 1, r + e / 2, z + e / 2, e / 2) == 0 else 1

# The one-electron matrix inequalities, on a square inside cell c.
def lmi(c: Nat, r: Real, z: Real, e: Real) -> Nat:
    @table(11)
    def T0(i: Nat) -> Real:
        return taf(i, r, e, 0)
    @table(11)
    def T1(i: Nat) -> Real:
        return taf(i, z, 0, e)
    @table(11)
    def T2(i: Nat) -> Real:
        return tmu(i, T0(0), T0(1), T0(2), T0(3), T0(4), T0(5), T0(6), T0(7), T0(8), T0(9), T0(10), T0(0), T0(1), T0(2), T0(3), T0(4), T0(5), T0(6), T0(7), T0(8), T0(9), T0(10))
    @table(56)
    def t0(j: Nat) -> Real:
        return r ** 2 + (z - zc(j)) ** 2
    @table(56, 11)
    def T4(j: Nat, i: Nat) -> Real:
        return tsb(i, T1(i), tcs(i, zc(j)))
    @table(56, 11)
    def T5(j: Nat, i: Nat) -> Real:
        return tsb(i, (T2(i) + tmu(i, T4(j, 0), T4(j, 1), T4(j, 2), T4(j, 3), T4(j, 4), T4(j, 5), T4(j, 6), T4(j, 7), T4(j, 8), T4(j, 9), T4(j, 10), T4(j, 0), T4(j, 1), T4(j, … (the rest is unrolled code or a table)
def lmr(c: Nat, f: Nat, r: Real, z: Real, e: Real) -> Nat:
    return 0 if lmi(c, r, z, e) == 0 else 1 if f == 0 else 0 if lmr(c, f - 1, r - e / 2, z - e / 2, e / 2) == 0 and lmr(c, f - 1, r + e / 2, z - e / 2, e / 2) == 0 and lmr(c, f - 1, r - e / 2, z + e / 2, e / 2) == 0 and lmr(c, f - 1, r + e / 2, z + e / 2, e / 2) == 0 else 1

# The cells, which cover the half disc of radius 140.
@table(nC())
def cE(c: Nat) -> Real:
    return nd(cn(c, 0), 2) / 2
@table(nC())
def cR(c: Nat) -> Real:
    return nd(cn(c, 0), 0) + cE(c)
@table(nC())
def cZ(c: Nat) -> Real:
    return nd(cn(c, 0), 1) + cE(c)
def leaf(r: Real, z: Real, e: Real) -> Nat:
    return 0 if 19600 < max(abs(r) - abs(e), 0) ** 2 + max(abs(z) - abs(e), 0) ** 2 else prod(0 if cZ(c) == z and cR(c) == r and cE(c) == e else 1 for c in range(nC()))
def cvr(f: Nat, r: Real, z: Real, e: Real) -> Nat:
    return 0 if leaf(r, z, e) == 0 else 1 if f == 0 else 0 if cvr(f - 1, r - e / 2, z - e / 2, e / 2) == 0 and cvr(f - 1, r + e / 2, z - e / 2, e / 2) == 0 and cvr(f - 1, r - e / 2, z + e / 2, e / 2) == 0 and cvr(f - 1, r + e / 2, z + e / 2, e / 2) == 0 else 1
assert cvr(20, 160, 0, 160) == 0
def mx4(c: Nat, k: Nat) -> Real:
    return max(max(nd(cn(c, 0), k), nd(cn(c, 1), k)), max(nd(cn(c, 2), k), nd(cn(c, 3), k))) * 1.000000001
def mean4(c: Nat, k: Nat) -> Real:
    return sum(nd(cn(c, i), k) for i in range(4)) / 4
def dev(c: Nat, i: Nat) -> Real:
    return sqrt((nd(cn(c, i), 4) - mean4(c, 4)) ** 2 + (nd(cn(c, i), 5) - mean4(c, 5)) ** 2)
def dev4(c: Nat) -> Real:
    return max(max(dev(c, 0), dev(c, 1)), max(dev(c, 2), dev(c, 3))) * 1.000000001
def geo(c: Nat, i: Nat) -> Nat:
    n = cn(c, i)
    h = nd(cn(c, 0), 2)
    return 0 if 0 < h and n < nN() and (nd(n, 2) == h and nd(n, 0) == nd(cn(c, 0), 0) + h * (i % 2) and nd(n, 1) == nd(cn(c, 0), 1) + h * (i // 2)) and (0 <= nd(n, 3) and nd(n, 3) <= mx4(c, 3) and 0 <= nd(n, 6) and nd(n, 6) <= mx4(c, 6) and 4 / 3 * mx4(c, 3) + 7.6 * mx4(c, 6) <= nd(n, 7)) and (dcv(c) + 1.42 * h * dev4(c) <= nd(n, 8) and dev(c, i) <= dev4(c)) and (nI() <= n or (abs(cR(c)) + abs(cE(c))) ** 2 + (abs(cZ(c)) + abs(cE(c))) ** 2 <= 4900) else 1
assert all(geo(c, i) == 0 for c in range(nC()) for i in range(4))

# The nodes. Those from nI() on form the outer shell, which is repeated at every scale.
nS = nN() - nI()
def lmn(L: Real) -> Real:
    return exp(L * log(2) / 2)
def qfn(a: Real, b: Real, c: Real, n: Nat) -> Real:
    return sum(nf(n, k) * nf(n, k) * a + nf(n, k) * ng(n, k) * b + ng(n, k) * ng(n, k) * c for k in range(32))
@table(nN())
def nR(n: Nat) -> Real:
    return sqrt(nd(n, 0) ** 2 + nd(n, 1) ** 2)
@table(nN())
def nV(n: Nat) -> Real:
    return sqrt(nd(n, 4) ** 2 + nd(n, 5) ** 2)
@table(nN())
def nU(n: Nat) -> Real:
    return sqrt((nd(n, 4) + nd(n, 3) / 6 * nd(n, 0)) ** 2 + (nd(n, 5) + nd(n, 3) / 6 * nd(n, 1)) ** 2)
@table(nN())
def nQ(n: Nat) -> Real:
    return qfn(10, 0, 0.1, n)
@table(nN(), 9)
def lq(n: Nat, k: Nat) -> Real:
    return lmn(-real(Lv(n) + 1)) ** k
assert all(0 <= nd(n, 2) and 0 <= nd(n, 3) and 0 <= nd(n, 6) and 0 <= nd(n, 7) and 0 <= nd(n, 8) for n in range(nN()))
assert all(n < nI() or Zm() * (0.835 * nR(n) + 0.12) + 0.2625 + qfn(25, -4, 0.25, n) <= 9 * nd(n, 9) for n in range(nN()))
def farp(n: Nat, m: Nat) -> Nat:
    R = lq(n, 2) * nR(n)
    h = lq(n, 2) * nd(n, 2)
    V = lq(n, 6) * nV(n)
    d = nR(m) - R
    S = nd(m, 3) / (R + nR(m)) - (V + nV(m)) / d ** 2 - 1.09 * (lq(n, 8) * nd(n, 8) + nd(m, 8) + (h ** 2 + nd(m, 2) ** 2) / 4 * (lq(n, 4) * nd(n, 7) + nd(m, 7))) / d ** 3 - lq(n, 2) * abs(nd(n, 9)) - nd(m, 9)
    return 0 if 5 * (h + nd(m, 2)) < d and V + nU(m) + nd(m, 3) / 6 * R <= (nd(m, 6) - lq(n, 4) * nd(n, 3) / 6) * d and 0 <= S and lq(n, 2) * nQ(n) * nQ(m) <= S ** 2 else 1
assert all(m < nI() or farp(n, m) == 0 for n in range(nN()) for m in range(nN()))
assert all(lmr(c, 18, cR(c), cZ(c), cE(c)) == 0 for c in range(nC()))

# The two-electron inequality, for each pair of nodes and all angles between them.
nE = nN() + 9 * nS
def eL(e: Nat) -> Nat:
    return (e - nI()) // nS
def eM(e: Nat) -> Nat:
    return e - nS * eL(e)
@table(nE, 10)
def XN(e: Nat, k: Nat) -> Real:
    return lmn(eL(e)) ** (2 if k < 3 or k == 9 else 6 if k == 4 or k == 5 else 8 if k == 8 else 4) * nd(eM(e), k)
@table(nE, 32)
def XF(e: Nat, k: Nat) -> Real:
    return lmn(eL(e)) * (cos(eL(e) * ang(k // 2)) * nf(eM(e), k) + sin(eL(e) * ang(k // 2)) * (-nf(eM(e), k + 1) if k % 2 == 0 else nf(eM(e), k - 1)))
@table(nE, 32)
def XG(e: Nat, k: Nat) -> Real:
    return lmn(eL(e)) * (cos(eL(e) * ang(k // 2)) * ng(eM(e), k) + sin(eL(e) * ang(k // 2)) * (-ng(eM(e), k + 1) if k % 2 == 0 else ng(eM(e), k - 1)))
def th0(b0: Real, b1: Real, b2: Real, b3: Real, b4: Real, n0: Real, n1: Real, s0: Real, s1: Real) -> Nat:
    k = s1 / s0
    kk = k * k
    k16 = kk * 0.0625
    u1 = 1.5 * k
    u2 = (0.375 + k16) * kk
    u3 = k16 * k
    q = s0 * sqrt(s0)
    g0 = n0 / q - b0
    g1 = abs(n1 / q + b1 - u1 * b0) * 0.5
    m = g0 - g1
    f = m - g1 - (b2 - u1 * b1 + u2 * b0) - abs(b3 - u1 * b2 + u2 * b1 + u3 * b0) - abs(b4 - u1 * b3 + u2 * b2 + u3 * b1) - abs(u2 * b3 + u3 * b2 - u1 * b4) - abs(u2 * b4 + u3 * b3) - abs(u3 * b4)
    return 0 if 0 < f and 0 < s0 and (g1 <= g0 or m * m <= g0 * f) else 1
def thr(f: Nat, b0: Real, b1: Real, b2: Real, b3: Real, b4: Real, n0: Real, n1: Real, s0: Real, s1: Real) -> Nat:
    e1 = b1 * 0.5
    e2 = b2 * 0.25
    e3 = b3 * 0.125
    e4 = b4 * 0.0625
    p0 = b0 + e2 + e4
    q0 = e1 + e3
    q2 = b3 * 0.375
    q3 = b4 * 0.25
    p1 = e1 + q2
    q1 = e2 + e2 + q3
    p2 = e2 + b4 * 0.375
    n2 = n1 * 0.5
    s2 = s1 * 0.5
    return 1 if f == 0 else 0 if (th0(p0 + q0, p1 + q1, p2 + q2, e3 + q3, e4, n0 - n2, n2, s0 - s2, s2) == 0 or thr(f - 1, p0 + q0, p1 + q1, p2 + q2, e3 + q3, e4, n0 - n2, n2, s0 - s2, s2) == 0) and (th0(p0 - q0, p1 - q1, p2 - q2, e3 - q3, e4, n0 + n2, n2, s0 + s2, s2) == 0 or thr(f - 1, p0 - q0, p1 - q1, p2 - q2, e3 - q3, e4, n0 + n2, n2, s0 + s2, s2) == 0) else 1
def seg(b0: Real, b1: Real, b2: Real, b3: Real, b4: Real, n0: Real, n1: Real, s0: Real, s1: Real, a0: Real, a1: Real) -> Nat:
    return 0 if abs(n1) <= n0 and abs(a1) <= a0 and (th0(b0, b1, b2, b3, b4, n0, n1, s0, s1) == 0 or thr(24, b0, b1, b2, b3, b4, n0, n1, s0, s1) == 0) else 1
def sgs(lo: Real, up: Real, b0: Real, b1: Real, b2: Real, b3: Real, b4: Real, n0: Real, n1: Real, s0: Real, s1: Real, a0: Real, a1: Real) -> Nat:
    m = (lo + up) / 2
    e = (up - lo) / 2
    return seg(b0 + m * (b1 + m * (b2 + m * (b3 + m * b4))), e * (b1 + m * (2 * b2 + m * (3 * b3 + m * 4 * b4))), e * e * (b2 + m * (3 * b3 + m * 6 * b4)), e ** 3 * (b3 + m * 4 * b4), e ** 4 * b4, n0 - n1 * m, n1 * e, s0 - s1 * m, s1 * e, a0 - a1 * m, a1 * e)
def prc(b0: Real, b1: Real, b2: Real, b3: Real, b4: Real, n0: Real, n1: Real, s0: Real, s1: Real, a0: Real, a1: Real, H: Real, W: Real) -> Nat:
    HH = H * H
    return seg(b0, b1, b2, b3, b4, n0, n1, s0, s1, a0, a1) if 21.3 * HH < s0 - abs(s1) else 0 if (s0 + abs(s1) < 3.17 * HH or sgs(-1, min(1, (s0 - 3.17 * HH) / s1) if 0 < s1 else 1, b0, b1, b2, b3, b4, n0, n1, s0, s1, a0, a1) == 0) and sgs(max(-1, (s0 - 21.3 * HH) / s1) if 0 < s1 else -1, 1, b0, b1, b2, b3, b4, 0.75 * W / (3.2 * H) - CH() * (3.2 * H) / 24, 0, 1, 0, 1, 0) == 0 else 1
def bsm(n: Nat, m: Nat, o: Nat, l: Nat) -> Real:
    return sum(XG(n, o + k) * XF(m, o + k) + XG(m, o + k) * XF(n, o + k) for k in range(l))
r3 = real(3)
r4 = real(4)
r8 = real(8)
r6 = 1 / 6
@table(nE, 5)
def XA(e: Nat, k: Nat) -> Real:
    return XN(e, 0) ** 2 if k == 0 else 2 * XN(e, 0) if k == 1 else XN(e, 4) * XN(e, 0) - 1.09 * XN(e, 8) if k == 2 else 1.09 * XN(e, 2) ** 2 / 4
def pairc(n: Nat, m: Nat) -> Nat:
    B2 = bsm(n, m, 20, 6)
    B3 = bsm(n, m, 26, 4)
    B4 = bsm(n, m, 30, 2)
    b4 = r8 * B4
    W = XN(n, 3) + XN(m, 3)
    W6 = W * r6
    dz = XN(n, 1) - XN(m, 1)
    dv = XN(n, 5) - XN(m, 5)
    s0 = XA(n, 0) + XA(m, 0) + dz * dz
    s1 = XA(n, 1) * XN(m, 0)
    x = XN(n, 4) + W6 * XN(n, 0)
    y = XN(m, 4) + W6 * XN(m, 0)
    e = dv + W6 * dz
    L = XN(n, 6) + XN(m, 6)
    LL = L * L
    return prc(XN(n, 9) + XN(m, 9) + bsm(n, m, 0, 10) - B2 + B4, bsm(n, m, 10, 10) - r3 * B3, B2 + B2 - b4, r4 * B3, b4, W * s0 + XA(n, 2) + XA(m, 2) + dv * dz - (XA(n, 3) + XA(m, 3)) * (XN(n, 7) + XN(m, 7)), W * s1 + XN(n, 4) * XN(m, 0) + XN(m, 4) * XN(n, 0), s0, s1, LL * s0 - x * x - y * y - e * e, LL * s1 - (x + x) * y, XN(n, 2) + XN(m, 2), W)
# The same inequality in fixed-point arithmetic, which is much faster, and settles almost all pairs.
@table(8, 9)
def zPW(c: Nat, j: Nat) -> Real:
    return lmn(-real(3 + 2 * c)) ** j
def YN(c: Nat, e: Nat, k: Nat) -> Real:
    return zPW(c, 2 if k < 3 or k == 9 else 6 if k == 4 or k == 5 else 8 if k == 8 else 4) * XN(e, k)
def YG(c: Nat, e: Nat, k: Nat) -> Real:
    return zPW(c, 1) * XG(e, k) * 0.25 if k < 32 else YN(c, e, 9) if k == 32 else YN(c, e, 0) ** 2 + YN(c, e, 1) ** 2 if k == 33 else -YN(c, e, 1) if k == 34 else YN(c, e, 0) if k == 35 else YN(c, e, 3) * (YN(c, e, 0) ** 2 + YN(c, e, 1) ** 2) + YN(c, e, 4) * YN(c, e, 0) + YN(c, e, 5) * YN(c, e, 1) - 1.09 * (YN(c, e, 8) + YN(c, e, 2) ** 2 * YN(c, e, 7) / 4) if k == 36 else YN(c, e, 3) if k == 37 else -(2 * YN(c, e, 3) * YN(c, e, 1) + YN(c, e, 5)) if k == 38 else -1.09 * YN(c, e, 2) ** 2 if k == 39 else 2 * YN(c, e, 3) * YN(c, e, 0) + YN(c, e, 4) if k == 40 else 21.3 * YN(c, e, 2) ** 2 if k == 41 else 4.26 * YN(c, e, 2) if k == 42 else YN(c, e, 6) if k == 43 else YN(c, e, 4) + YN(c, e, 3) * YN(c, e, 0) / 6 if k == 44 else YN(c, e, 0) if k == 45 else YN(c, e, 5) + YN(c, e, 3) * YN(c, e, 1) / 6 if k == 46 else YN(c, e, 1)
def YF(c: Nat, e: Nat, k: Nat) -> Real:
    return zPW(c, 1) * XF(e, k) * 4 if k < 32 else 1 if k == 32 else 1 if k == 33 else YN(c, e, 1) if k == 34 else YN(c, e, 0) if k == 35 else 1 if k == 36 else YN(c, e, 0) ** 2 + YN(c, e, 1) ** 2 if k == 37 else YN(c, e, 1) if k == 38 else YN(c, e, 7) / 4 if k == 39 else YN(c, e, 0) if k == 40 else 1 if k == 41 else 5 * YN(c, e, 2) if k == 42 else 1 if k == 43 else 1 if k == 44 else YN(c, e, 3) / 6 if k == 45 else 1 if k == 46 else YN(c, e, 3) / 6
@table(35)
def zP2(f: Nat) -> Real:
    return real(2 ** f)
def zfx(f: Nat, x: Real) -> Nat:
    return 0 if f == 0 else 2 ** (f - 1) + zfx(f - 1, x - zP2(f - 1)) if zP2(f - 1) < x else zfx(f - 1, x)
@table(nE)
def zcl(e: Nat) -> Nat:
    return sum(1 if 41.0001 * 16 ** j < XN(e, 0) ** 2 + XN(e, 1) ** 2 else 0 for j in range(7))
def zdg(k: Nat) -> Nat:
    return 1 if k < 32 else 8 if k == 36 else 6 if k == 38 or k == 40 or k == 44 or k == 46 else 4 if k == 33 or k == 37 or k == 39 or k == 41 or k == 43 else 2
def zdf(k: Nat) -> Nat:
    return 1 if k < 32 else 2 if k == 34 or k == 35 or k == 38 or k == 40 or k == 42 else 4 if k == 37 or k == 39 or k == 45 or k == 47 else 0
@table(nE, 96)
def zB(e: Nat, k: Nat) -> Nat:
    return zfx(34, 4294967296 * (YF(zcl(e), e, k) if k < 48 else YG(zcl(e), e, k - 48)) + 8589934592.4999123)
def zsh(b: Nat, p: Nat) -> Nat:
    return (b + 1152921496016912384 + p // 2) // p + 536870912 - 1152921504606846976 // p
def zT(c: Nat, e: Nat, k: Nat) -> Nat:
    return 0 if c < zcl(e) else zsh(zB(e, k), 2 ** (4 + zdf(k) * (c - zcl(e)))) + 4294967296 * zsh(zB(e, k + 48), 2 ** (4 + zdg(k) * (c - zcl(e))))
@table(384 * nE)
def zU(i: Nat) -> Nat:
    return zT(i // 48 // nE, i // 48 % nE, i % 48)
def zof(c: Nat, e: Nat) -> Nat:
    return (c * nE + e) * 48
def zgd(a: Nat, x: Real) -> Nat:
    return 0 if abs(x) <= 1.99 and abs(real(a) - (268435456 * x + 536870912)) <= 0.6 else 1
def zmu(a: Nat, b: Nat, u: Nat, v: Nat) -> Nat:
    return (a // 4294967296 * (b % 4294967296) + u // 4294967296 * (v % 4294967296) + 1152921504606846976 - 536870912 * (a // 4294967296 + b % 4294967296 + u // 4294967296 + v % 4294967296)) // 268435456
def zps(a: Nat, b: Nat) -> Nat:
    return (a // 4294967296 * (b % 4294967296) + b // 4294967296 * (a % 4294967296) + 1152921504606846976 - 536870912 * (a // 4294967296 + b % 4294967296 + b // 4294967296 + a % 4294967296)) // 268435456
def zsm(p: Nat, q: Nat, l: Nat) -> Nat:
    return sum(zps(zU(p + k), zU(q + k)) for k in range(l))
def zhf(p: Nat, q: Nat) -> Nat:
    return zmu(zU(p), zU(q), zU(p + 1), zU(q + 1))
def znw(s: Nat, g: Nat) -> Nat:
    x = s * 16777216
    y = (g + x // g) // 2
    return (y + x // y) // 2 + 1
@table(16384)
def zSQ(i: Nat) -> Nat:
    return zfx(30, sqrt(i + 0.5) * 1048576)
def zsq(s: Nat) -> Nat:
    return znw(s, zSQ(min(s // 65536, 16383)))
def zq3(s: Nat, t: Nat) -> Nat:
    return s * t // 33554432 + 1
def zbe(c0: Nat, c1: Nat, c2: Nat, c3: Nat, c4: Nat, n0: Nat, n1: Nat, q0: Nat, q1: Nat) -> Nat:
    return 0 if c4 * q0 + 4 * c3 * q1 <= n0 + 4 * n1 and 2 * c3 * q0 + 3 * c2 * q1 <= 2 * n0 + 3 * n1 and 3 * c2 * q0 + 2 * c1 * q1 <= 3 * n0 + 2 * n1 and 4 * c1 * q0 + c0 * q1 <= 4 * n0 + n1 and c0 * q0 <= n0 and c4 * q1 <= n1 else 1
def zlf(b0: Nat, b1: Nat, b2: Nat, b3: Nat, b4: Nat, n0: Nat, n1: Nat, s0: Nat, s1: Nat, t0: Nat, t1: Nat) -> Nat:
    return 0 if zbe(b0 - 1073741824, b1 - 1073741824, b2 - 1073741824, b3 - 1073741824, b4 - 1073741824, n0, n1, zq3(s0, t0), zq3(s1, t1)) == 0 and s0 * 16777216 <= t0 * t0 and s1 * 16777216 <= t1 * t1 else 1
def zrc(f: Nat, b0: Nat, b1: Nat, b2: Nat, b3: Nat, b4: Nat, n0: Nat, n1: Nat, s0: Nat, s1: Nat, t0: Nat, t1: Nat) -> Nat:
    l1 = (b0 + b1 + 1) // 2
    l2 = (b0 + 2 * b1 + b2 + 3) // 4
    l3 = (b0 + 3 * (b1 + b2) + b3 + 7) // 8
    bm = (b0 + 4 * (b1 + b3) + 6 * b2 + b4 + 15) // 16
    g1 = (b1 + 3 * (b2 + b3) + b4 + 7) // 8
    g2 = (b2 + 2 * b3 + b4 + 3) // 4
    g3 = (b3 + b4 + 1) // 2
    nm = (n0 + n1) // 2
    sm = (s0 + s1 + 1) // 2
    tm = znw(sm, (11 * t0 + 5 * t1) // 16)
    return 1 if f == 0 else 0 if (zlf(b0, l1, l2, l3, bm, n0, nm, s0, sm, t0, tm) == 0 or zrc(f - 1, b0, l1, l2, l3, bm, n0, nm, s0, sm, t0, tm) == 0) and (zlf(bm, g1, g2, g3, b4, nm, n1, sm, s1, tm, t1) == 0 or zrc(f - 1, bm, g1, g2, g3, b4, nm, n1, sm, s1, tm, t1) == 0) else 1
def zla(l: Nat, s: Nat, u: Nat, e: Nat) -> Nat:
    return 0 if 16 * (u * u + e * e) <= l * l // 16777216 * s else 1
def zfd(b0: Nat, b1: Nat, b2: Nat, b3: Nat, b4: Nat, n0: Nat, n1: Nat, s0: Nat, s1: Nat, h: Nat, l: Nat, u0: Nat, u1: Nat, e: Nat) -> Nat:
    return 0 if h < s1 and h < s0 and 0 < n0 and 0 < n1 and 0 < l and zla(l, s0, u0, e) == 0 and zla(l, s1, u1, e) == 0 and zrc(20, b0, b1, b2, b3, b4, n0 * 16777216, n1 * 16777216, s0 + 48, s1 + 48, zsq(s0 + 48), zsq(s1 + 48)) == 0 else 1
def zub(a: Nat, b: Nat) -> Nat:
    return (a + 2400 - b) // 192 + 1
def zds(a: Nat, b: Nat) -> Nat:
    return (a - b) + (b - a) + 16
def zfc(a: Nat, B0: Nat, B1: Nat, B2: Nat, B3: Nat, B4: Nat, S0: Nat, S1: Nat, N0: Nat, N1: Nat, H: Nat, L: Nat, x: Nat, y: Nat, e0: Nat, e1: Nat) -> Nat:
    return zfd(zub(6 * (a + B0 + B2 + B4) + 141733920768, 6 * (B1 + B3)), zub(6 * (a + B0) + 21 * B3 + 206158430208, 3 * B1 + 6 * B2 + 42 * B4), zub(6 * (a + B0) + 70 * B4, 10 * B2 + 107374182400), zub(6 * (a + B0) + 3 * B1 + 438086664192, 6 * B2 + 21 * B3 + 42 * B4), zub(6 * (a + B0 + B2 + B4 + B1 + B3), 219043332096), N0 + N1 - 10737418280, N0 - (N1 + 6442450984), S0 + S1 - 6442450968, S0 - (S1 + 2147483672), H - 4294967280, L - 2147483656, zds(x + y, 4294967296), zds(x, y), zds(e0, e1))
def zpr(p: Nat, q: Nat) -> Nat:
    return zfc(zsm(p + 32, q + 32, 1), zsm(p + 0, q + 0, 10), zsm(p + 10, q + 10, 10), zsm(p + 20, q + 20, 6), zsm(p + 26, q + 26, 4), zsm(p + 30, q + 30, 2), zsm(p + 33, q + 33, 2), zsm(p + 35, q + 35, 1), zsm(p + 36, q + 36, 4), zsm(p + 40, q + 40, 1), zsm(p + 41, q + 41, 2), zsm(p + 43, q + 43, 1), zhf(p + 44, q + 44), zhf(q + 44, p + 44), zhf(p + 46, q + 46), zhf(q + 46, p + 46))
def pairf(n: Nat, m: Nat) -> Nat:
    c = max(zcl(n), zcl(m))
    return 0 if (c < 8 and n < nE and m < nE and zpr(zof(c, n), zof(c, m)) == 0) or pairc(n, m) == 0 else 1
assert all(m < n or pairf(n, m) == 0 for n in range(nN()) for m in range(nN() + nS * Lv(n)))
assert 6.9 <= Zm()
assert all(c < zcl(e) or (zgd(zU(zof(c, e) + k) // 4294967296, YG(c, e, k)) == 0 and zgd(zU(zof(c, e) + k) % 4294967296, YF(c, e, k)) == 0) for e in range(nE) for c in range(8) for k in range(48))
```

The certificate's arrays, by value or by size: nN = 34218; nI = 32181; nC = 32442; nd: 34218 × 10; nf: 34218 × 32; ng: 34218 × 32; cn: 32442 × 4; dcv: 32442; zcd: 56; iRd: 56; cod: 101 × 56; Gn = [0.1909309099627886, 0.25698362598150337, 6.985740673324925, 4.040529808681696]; ang: 16; Lv: 34218; CH = 2.8403633853757366; Zm = 6.900000001.

## Proof

Comments that start with `-->` or `/->` are Lean's own output: what is new in the first goal and its hypotheses before the next tactic, apart from very long entries. In them, … is a subterm that hasn't changed since that goal or hypothesis was last shown.

```lean
/-
Upper bound: ten electrons are bound for every Z > 9 (Zhislin's argument).
Lower bound: a weighted energy and virial identity, together with a sum-of-squares certificate
(checked in numerics.py), shows that ten electrons are not bound for any 0 < Z ≤ Zm.
-/
set_option maxHeartbeats 2000000
noncomputable section
namespace BB
open MeasureTheory Finset Filter Topology

@[fun_prop] def Cc {E : Type*} [TopologicalSpace E] (f : E → ℝ) : Prop := Continuous f ∧ HasCompactSupport f
section
variable {E : Type*} [TopologicalSpace E] {f g : E → ℝ}
@[fun_prop] lemma Cc.cont (h : Cc f) : Continuous f := h.1
@[fun_prop] lemma Cc.zero : Cc (fun _ : E => 0) := ⟨continuous_const, HasCompactSupport.zero⟩
@[fun_prop] lemma Cc.add (h : Cc f) (k : Cc g) : Cc (fun x => f x + g x) := ⟨h.1.add k.1, h.2.add k.2⟩
@[fun_prop] lemma Cc.neg (h : Cc f) : Cc (fun x => -f x) := ⟨h.1.neg, h.2.neg⟩
@[fun_prop] lemma Cc.sub (h : Cc f) (k : Cc g) : Cc (fun x => f x - g x) := ⟨h.1.sub k.1, h.2.sub k.2⟩
@[fun_prop] lemma Cc.mull (k : Cc g) (h : Continuous f) : Cc (fun x => f x * g x) := ⟨h.mul k.1, k.2.mul_left⟩
@[fun_prop] lemma Cc.mulr (h : Cc f) (k : Continuous g) : Cc (fun x => f x * g x) := ⟨h.1.mul k, h.2.mul_right⟩
@[fun_prop] lemma Cc.pow (h : Cc f) (n : ℕ) [NeZero n] : Cc (fun x => f x ^ n) :=
  ⟨h.1.pow n, h.2.comp_left (g := fun t : ℝ => t ^ n) (by simp [NeZero.ne])⟩
@[fun_prop] lemma Cc.div (h : Cc f) (c : ℝ) : Cc (fun x => f x / c) := h.mulr continuous_const
@[fun_prop] lemma Cc.sum {ι : Type*} (s : Finset ι) {f : ι → E → ℝ} (h : ∀ i, Cc (f i)) : Cc (fun x => ∑ i ∈ s, f i x) := by
  classical
  induction s using Finset.induction with
  --> ⊢ Cc fun x => ∑ i ∈ ∅, f i x
  | empty => simpa using Cc.zero
  --> a : ι;  ha : a ∉ s;  ih : Cc fun x => ∑ i ∈ s, f i x  ⊢ Cc fun x => ∑ i ∈ insert a s, f i x
  | insert a s ha ih => simpa [sum_insert ha] using (h a).add ih
lemma Cc.bdd (h : Cc f) : ∃ C, 0 < C ∧ ∀ x, |f x| ≤ C := by
  obtain ⟨C, hC⟩ := h.1.bounded_above_of_compact_support h.2
  --> C : ℝ;  hC : ∀ (x : E), ‖f x‖ ≤ C
  exact ⟨max C 1, by positivity, fun x => (hC x).trans (le_max_left _ _)⟩
lemma Cc.int [MeasurableSpace E] [OpensMeasurableSpace E] {μ : Measure E} [IsFiniteMeasureOnCompacts μ] (h : Cc f) : Integrable f μ :=
  h.1.integrable_of_hasCompactSupport h.2
end
macro "cci" : tactic => `(tactic| (apply Cc.int; fun_prop))

/-- `f` is integrable with integral `a`. -/
def HI {E : Type*} [MeasurableSpace E] (μ : Measure E) (f : E → ℝ) (a : ℝ) : Prop := Integrable f μ ∧ ∫ x, f x ∂μ = a

-- Left out here: 12 repetitive declarations (hi, add, sub, …, Test).
section
variable {E F : Type*} [NormedAddCommGroup E] [NormedSpace ℝ E] [NormedAddCommGroup F] [NormedSpace ℝ F] {f g : E → ℝ}
lemma Test.cc (h : Test f) : Cc f := ⟨h.1.continuous, h.2⟩
lemma Dv_fd (h : Sm f) (v x : E) : Dv v f x = fderiv ℝ f x v := (h.differentiable (by simp) x).lineDeriv_eq_fderiv
lemma hasDv (h : Sm f) (v x : E) : HasDerivAt (fun t : ℝ => f (x + t • v)) (Dv v f x) 0 := by
  rw [Dv_fd h]; /-> ⊢ HasDerivAt (fun t => f (x + t • v)) ((fderiv ℝ f x) v) 0 -/ exact (h.differentiable (by simp) x).hasFDerivAt.hasLineDerivAt v
lemma Dv_sm (h : Sm f) (v : E) : Sm (Dv v f) := by
  rw [funext (Dv_fd h v)]; /-> ⊢ ContDiff ℝ ↑⊤ fun x => (fderiv ℝ f x) v -/ exact (h.fderiv_right (by simp)).clm_apply contDiff_const
lemma Test.dv (h : Test f) (v : E) : Test (Dv v f) := ⟨Dv_sm h.1 v, by rw [funext (Dv_fd h.1 v)]; exact h.2.fderiv_apply ℝ v⟩
lemma Test.dc (h : Test f) (v : E) : Cc (fun x => Dv v f x) := (h.dv v).cc
lemma Test.mul (k : Test g) (h : Sm f) : Test (fun x => f x * g x) := ⟨h.mul k.1, k.2.mul_left⟩
lemma Dv_mul (h : Sm f) (k : Sm g) (v x : E) : Dv v (fun x => f x * g x) x = Dv v f x * g x + f x * Dv v g x :=
  ((hasDv h v x).mul (hasDv k v x)).deriv.trans (by simp)
lemma Dv_add (h : Sm f) (k : Sm g) (v x : E) : Dv v (fun x => f x + g x) x = Dv v f x + Dv v g x := ((hasDv h v x).add (hasDv k v x)).deriv
lemma Dv_cmul (c : ℝ) (v x : E) : Dv v (fun x => c * f x) x = c * Dv v f x := by simp [Dv]
lemma Dv_csub (c : ℝ) (v x : E) : Dv v (fun x => c - f x) x = - Dv v f x := by simp [Dv]
lemma Dv_cadd (c : ℝ) (v x : E) : Dv v (fun x => c + f x) x = Dv v f x := by simp [Dv]
lemma Dv_sum {ι : Type*} (s : Finset ι) {f : ι → E → ℝ} (h : ∀ i ∈ s, Sm (f i)) (v x : E) : Dv v (fun x => ∑ i ∈ s, f i x) x = ∑ i ∈ s, Dv v (f i) x :=
  (HasDerivAt.fun_sum fun i hi => hasDv (h i hi) v x).deriv
lemma Dv_aff (f : F → ℝ) (L : E → F) (v x : E) (u : F) (h : ∀ t : ℝ, L (x + t • v) = L x + t • u) : Dv v (fun x => f (L x)) x = Dv u f (L x) := by simp only [Dv, h]
lemma Dv_scale (h : Sm f) (c : ℝ) (v x : E) : Dv v (fun x => f (c • x)) x = c * Dv v f (c • x) := by
  rw [Dv_aff f (c • ·) v x (c • v) (fun t => by module), Dv_fd h, Dv_fd h]; /-> ⊢ (fderiv ℝ f (c • x)) (c • v) = c * (fderiv ℝ f (c • x)) v -/ simp
lemma int_Dv [FiniteDimensional ℝ E] [MeasurableSpace E] [BorelSpace E] (μ : Measure E) [μ.IsAddHaarMeasure] (h : Test f) (v : E) : HI μ (Dv v f) 0 := by
  refine ⟨(h.dc v).int, ?_⟩
  --> ⊢ ∫ (x : E), Dv v f x ∂μ = 0
  have := integral_mul_fderiv_eq_neg_fderiv_mul_of_integrable (μ := μ) (f := fun _ => (1:ℝ)) (g := f) (v := v) (by simp)
    (by simpa [Dv_fd h.1] using (h.dc v).int) (by simpa using h.cc.int) (by simp) (fun x _ => h.1.differentiable (by simp) x)
  --> this : ∫ (x : E), 1 * (fderiv ℝ f x) v ∂μ = -∫ (x : E), (fderiv ℝ (fun x => 1) x) v * f x ∂μ
  simpa [Dv_fd h.1] using this
lemma ibp [FiniteDimensional ℝ E] [MeasurableSpace E] [BorelSpace E] (μ : Measure E) [μ.IsAddHaarMeasure] (h : Test f) (k : Sm g) (v : E) :
    HI μ (fun x => Dv v g x * f x ^ 2 + 2 * g x * f x * Dv v f x) 0 :=
  (int_Dv μ ((h.mul h.1).mul k) v).cg (fun x => by rw [Dv_mul k (h.1.mul h.1), Dv_mul h.1 h.1]; ring) rfl
end

abbrev Cfg (N : ℕ) := Fin N → Space
def e3 (k : Fin 3) : Space := EuclideanSpace.single k 1
def ev {N : ℕ} (i : Fin N) (k : Fin 3) : Cfg N := Pi.single i (e3 k)
lemma nsq (y : Space) : ‖y‖ ^ 2 = ∑ k, y k ^ 2 := by simp [EuclideanSpace.norm_sq_eq]
def sr (a : ℝ) (y : Space) : ℝ := √(‖y‖ ^ 2 + a)
lemma sr_pos {a : ℝ} (h : 0 < a) (y : Space) : 0 < sr a y := by unfold sr; positivity
lemma sr_sq {a : ℝ} (h : 0 < a) (y : Space) : sr a y ^ 2 = ‖y‖ ^ 2 + a := Real.sq_sqrt (by positivity)
lemma sr_sm {a : ℝ} (h : 0 < a) : Sm (sr a) := ((contDiff_norm_sq ℝ).add contDiff_const).sqrt fun x => by positivity
lemma sx_sm {a : ℝ} (h : 0 < a) (k : Fin 3) : Sm (fun y : Space => y k / sr a y) := ContDiff.div (by fun_prop) (sr_sm h) fun y => (sr_pos h y).ne'
lemma Dv_sr {a : ℝ} (h : 0 < a) (k : Fin 3) (y : Space) : Dv (e3 k) (sr a) y = y k / sr a y := by
  have := ((((hasDerivAt_id (0:ℝ)).smul_const (e3 k)).const_add y).norm_sq.add_const a).sqrt (by positivity)
  --> this : HasDerivAt (fun y_1 => √(‖y + id y_1 • e3 k‖ ^ 2 + a)) (2 * inner ℝ (y + id 0 • e3 k) (1 • e3 k) / (2 * √(‖y + id 0 • e3 k‖ ^ 2 + a))) 0
  refine this.deriv.trans ?_
  --> ⊢ 2 * inner ℝ (y + id 0 • e3 k) (1 • e3 k) / (2 * √(‖y + id 0 • e3 k‖ ^ 2 + a)) = y.ofLp k / sr a y
  simp [e3, sr, EuclideanSpace.inner_single_right, mul_div_mul_left]
lemma Dv_sx {a : ℝ} (h : 0 < a) (k : Fin 3) (y : Space) : Dv (e3 k) (fun y : Space => y k / sr a y) y = 1 / sr a y - y k ^ 2 / sr a y ^ 3 := by
  have h1 : HasDerivAt (fun t : ℝ => (y + t • e3 k) k) 1 0 := by simpa [e3] using (hasDerivAt_id' (0:ℝ)).const_add (y k)
  refine (h1.div (hasDv (sr_sm h) (e3 k) y) (sr_pos h _).ne').deriv.trans ?_
  --> ⊢ (1 * sr a (y + 0 • e3 k) - (y + 0 • e3 k).ofLp k * Dv (e3 k) (sr a) y) / sr a (y + 0 • e3 k) ^ 2 = …
  have := sr_pos h y
  --> this : 0 < sr a y
  simp only [zero_smul, add_zero, Dv_sr h]; /-> ⊢ (1 * sr a y - y.ofLp k * (y.ofLp k / sr a y)) / sr a y ^ 2 = 1 / sr a y - y.ofLp k ^ 2 / sr a y ^ 3 -/ field_simp
lemma div_sx {a : ℝ} (h : 0 < a) (y : Space) : ∑ k, Dv (e3 k) (fun y : Space => y k / sr a y) y = 2 / sr a y + a / sr a y ^ 3 := by
  have := sr_pos h y
  --> this : 0 < sr a y
  simp only [Dv_sx h, sum_sub_distrib, ← sum_div, ← nsq]
  --> ⊢ (∑ i, 1) / sr a y - ‖y‖ ^ 2 / sr a y ^ 3 = 2 / sr a y + a / sr a y ^ 3
  rw [show ‖y‖ ^ 2 = sr a y ^ 2 - a by rw [sr_sq h]; ring]; simp; field_simp; /-> ⊢ 3 * sr a y ^ 2 - (sr a y ^ 2 - a) = sr a y ^ 2 * 2 + a -/ ring

section
variable {E : Type*} [NormedAddCommGroup E] [NormedSpace ℝ E] [FiniteDimensional ℝ E] [MeasurableSpace E] [BorelSpace E] (μ : Measure E) [μ.IsAddHaarMeasure]
  {L : E → Space} (hL : Sm L) {v : Fin 3 → E} (hv : ∀ k x (t : ℝ), L (x + t • v k) = L x + t • e3 k)
include hL hv
lemma hardy {f : E → ℝ} (hf : Test f) {c : ℝ} (hc : 0 < c) : Integrable (fun x => 1 / ‖L x‖ * f x ^ 2) μ ∧
    ∫ x, 1 / ‖L x‖ * f x ^ 2 ∂μ ≤ ∫ x, (∑ k, Dv (v k) f x ^ 2 / 2) / c + c / 2 * f x ^ 2 ∂μ := by
  have c1 := hf.cc; have c2 := hf.dc; have c3 := hL.continuous
  --> c1 : Cc f;  c2 : ∀ (v : E), Cc fun x => Dv v f x
  --> c3 : Continuous[PseudoMetricSpace.toUniformSpace.toTopologicalSpace, _] L
  have I : Integrable (fun x => (∑ k, Dv (v k) f x ^ 2 / 2) / c + c / 2 * f x ^ 2) μ := by cci
  have J (a : ℝ) (ha : 0 < a) : Integrable (fun x => ‖L x‖ / (‖L x‖ ^ 2 + a) * f x ^ 2) μ :=
    ((c1.pow 2).mull (Continuous.div (by fun_prop) (by fun_prop) fun x => by positivity)).int
  have K (a : ℝ) (ha : 0 < a) := (hi (J a ha)).le ((hi I).add ((HI.sum univ fun k _ => ibp μ hf ((sx_sm ha k).comp hL) (v k)).mul (1/2))) (fun x => by
    --> a : ℝ;  ha : 0 < a;  x : E
    --> ⊢ ‖L x‖ / (‖L x‖ ^ 2 + a) * f x ^ 2 ≤ … + 1 / 2 * ∑ i, (Dv (v i) ((fun y => y.ofLp i / sr a y) ∘ L) x * f x ^ 2 + 2 * ((fun y => y.ofLp i / sr a y) ∘ L) x * f x * Dv (v i) f x)
    have s0 := sr_pos ha (L x); have s1 := sr_sq ha (L x)
    --> s0 : 0 < sr a (L x);  s1 : sr a (L x) ^ 2 = ‖L x‖ ^ 2 + a
    simp only [Function.comp_def, fun k => Dv_aff (fun y : Space => y k / sr a y) L (v k) x _ (hv k x), sum_add_distrib, ← sum_mul, div_sx ha]
    --> ⊢ ‖L x‖ / (‖L x‖ ^ 2 + a) * f x ^ 2 ≤ … + 1 / 2 * ((2 / sr a (L x) + a / sr a (L x) ^ 3) * f x ^ 2 + ∑ x_1, 2 * ((L x).ofLp x_1 / sr a (L x)) * f x * Dv (v x_1) f x)
    have s2 : ‖L x‖ ≤ sr a (L x) := by nlinarith [norm_nonneg (L x)]
    have h1 : ‖L x‖ / (‖L x‖ ^ 2 + a) ≤ 1 / sr a (L x) := by rw [← s1, div_le_div_iff₀ (by positivity) s0]; /-> ⊢ ‖L x‖ * sr a (L x) ≤ 1 * sr a (L x) ^ 2 -/ nlinarith
    have h2 : ∑ k, (L x k / sr a (L x)) ^ 2 ≤ 1 := by simp only [div_pow, ← sum_div, ← nsq]; rw [div_le_one (by positivity)]; /-> ⊢ ‖L x‖ ^ 2 ≤ sr a (L x) ^ 2 -/ linarith
    have h3 : 0 ≤ ∑ k, (Dv (v k) f x + c * (L x k / sr a (L x)) * f x) ^ 2 / (2 * c) := by positivity
    have h4 : 0 ≤ a / sr a (L x) ^ 3 * f x ^ 2 := by positivity
    have e (p q : ℝ) : (p + c * q * f x) ^ 2 / (2 * c) = p ^ 2 / 2 / c + p * q * f x + c / 2 * q ^ 2 * f x ^ 2 := by field_simp; /-> ⊢ (p + c * q * f x) ^ 2 = p * (p + c * q * f x * 2) + c ^ 2 * q ^ 2 * f x ^ 2 -/ ring
    simp only [e, Fin.sum_univ_three] at h2 h3 ⊢
    --> h2 : ((L x).ofLp 0 / sr a (L x)) ^ 2 + ((L x).ofLp 1 / sr a (L x)) ^ 2 + ((L x).ofLp 2 / sr a (L x)) ^ 2 ≤ 1
    --> h3 : 0 ≤ Dv (v 0) f x ^ 2 / 2 / c + Dv (v 0) f x * ((L x).ofLp 0 / sr a (L x)) * f x + c / 2 * ((L x).ofLp 0 / sr a (L x)) ^ 2 * f x ^ 2 + (Dv (v 1) f x ^ 2 / 2 / c + Dv (v 1) f x * ((L x).ofLp 1 / sr a (L x)) * f x + c / 2 * ((L x).ofLp 1 / sr a (L x)) ^ 2 * f x ^ 2) + (Dv (v 2) f x ^ 2 / 2 / c + Dv (v 2) f x * ((L x).ofLp 2 / sr a (L x)) * f x + c / 2 * ((L x).ofLp 2 / sr a (L x)) ^ 2 * f x ^ 2)
    --> ⊢ ‖L x‖ / (‖L x‖ ^ 2 + a) * f x ^ 2 ≤ (Dv (v 0) f x ^ 2 / 2 + Dv (v 1) f x ^ 2 / 2 + Dv (v 2) f x ^ 2 / 2) / c + c / 2 * f x ^ 2 + 1 / 2 * (… + (2 * ((L x).ofLp 0 / sr a (L x)) * f x * Dv (v 0) f x + 2 * ((L x).ofLp 1 / sr a (L x)) * f x * Dv (v 1) f x + 2 * ((L x).ofLp 2 / sr a (L x)) * f x * Dv (v 2) f x))
    linear_combination f x ^ 2 * h1 + (c / 2 * f x ^ 2) * h2 + h3 + h4 / 2)
  --> K : ∀ (a : ℝ), 0 < a → ∫ (x : E), ‖L x‖ / (‖L x‖ ^ 2 + a) * f x ^ 2 ∂μ ≤ ∫ (x : E), (∑ k, Dv (v k) f x ^ 2 / 2) / c + c / 2 * f x ^ 2 ∂μ + 1 / 2 * ∑ i, 0
  simp only [sum_const_zero, mul_zero, add_zero] at K
  --> K : ∀ (a : ℝ), 0 < a → … ≤ …
  set B := ∫ x, (∑ k, Dv (v k) f x ^ 2 / 2) / c + c / 2 * f x ^ 2 ∂μ
  --> ⊢ Integrable (fun x => 1 / ‖L x‖ * f x ^ 2) μ ∧ ∫ (x : E), 1 / ‖L x‖ * f x ^ 2 ∂μ ≤ B
  have M : Measurable (fun x => 1 / ‖L x‖ * f x ^ 2) := by have := c1.1; /-> this : Continuous[PseudoMetricSpace.toUniformSpace.toTopologicalSpace, _] f -/ fun_prop
  have P : 0 ≤ᵐ[μ] (fun x => 1 / ‖L x‖ * f x ^ 2) := ae_of_all _ fun x => by positivity
  have T (x : E) : Tendsto (fun n : ℕ => ENNReal.ofReal (‖L x‖ / (‖L x‖ ^ 2 + 1 / (n + 1)) * f x ^ 2)) atTop (𝓝 (ENNReal.ofReal (1 / ‖L x‖ * f x ^ 2))) := by
    by_cases h : ‖L x‖ = 0
    --> h : ‖L x‖ = 0
    · simp [h]
    --> h : ¬‖L x‖ = 0
    refine ENNReal.tendsto_ofReal (Tendsto.mul_const _ ?_)
    --> ⊢ Tendsto (fun n => ‖L x‖ / (‖L x‖ ^ 2 + 1 / (↑n + 1))) atTop (𝓝 (1 / ‖L x‖))
    rw [show 1 / ‖L x‖ = ‖L x‖ / (‖L x‖ ^ 2 + 0) by rw [add_zero]; /-> ⊢ 1 / ‖L x‖ = ‖L x‖ / ‖L x‖ ^ 2 -/ field_simp]
    --> ⊢ Tendsto (fun n => ‖L x‖ / (‖L x‖ ^ 2 + 1 / (↑n + 1))) atTop (𝓝 (‖L x‖ / (‖L x‖ ^ 2 + 0)))
    exact tendsto_const_nhds.div (tendsto_one_div_add_atTop_nhds_zero_nat.const_add _) (by simpa using h)
  have F : ∫⁻ x, ENNReal.ofReal (1 / ‖L x‖ * f x ^ 2) ∂μ ≤ ENNReal.ofReal B := by
    simp only [fun x => (T x).liminf_eq.symm]
    --> ⊢ ∫⁻ (x : E), liminf (fun n => ENNReal.ofReal (‖L x‖ / (‖L x‖ ^ 2 + 1 / (↑n + 1)) * f x ^ 2)) atTop ∂μ ≤ ENNReal.ofReal B
    refine (lintegral_liminf_le (fun n => by have := c1.1; fun_prop)).trans (liminf_le_of_frequently_le' (Frequently.of_forall fun n => ?_))
    --> n : ℕ
    --> ⊢ ∫⁻ (a : E), ENNReal.ofReal (‖L a‖ / (‖L a‖ ^ 2 + 1 / (↑n + 1)) * f a ^ 2) ∂μ ≤ ENNReal.ofReal B
    rw [← ofReal_integral_eq_lintegral_ofReal (J _ (by positivity)) (ae_of_all _ fun x => by positivity)]
    --> ⊢ ENNReal.ofReal (∫ (x : E), ‖L x‖ / (‖L x‖ ^ 2 + 1 / (↑n + 1)) * f x ^ 2 ∂μ) ≤ ENNReal.ofReal B
    exact ENNReal.ofReal_le_ofReal (K _ (by positivity))
  refine ⟨⟨M.aestronglyMeasurable, (hasFiniteIntegral_iff_ofReal P).2 (F.trans_lt ENNReal.ofReal_lt_top)⟩, ?_⟩
  --> ⊢ ∫ (x : E), 1 / ‖L x‖ * f x ^ 2 ∂μ ≤ B
  rw [integral_eq_lintegral_of_nonneg_ae P M.aestronglyMeasurable]
  --> ⊢ (∫⁻ (a : E), ENNReal.ofReal (1 / ‖L a‖ * f a ^ 2) ∂μ).toReal ≤ B
  exact ENNReal.toReal_le_of_le_ofReal (integral_nonneg fun x => by positivity) F
lemma coul_int {f : E → ℝ} (hf : Cc f) : Integrable (fun x => 1 / ‖L x‖ * f x) μ := by
  obtain ⟨R, R0, hR⟩ := hf.2.exists_pos_le_norm
  --> R : ℝ;  R0 : 0 < R;  hR : ∀ (x : E), R ≤ ‖x‖ → f x = 0
  obtain ⟨C, _, hC⟩ := hf.bdd
  --> C : ℝ;  left✝ : 0 < C;  hC : ∀ (x : E), |f x| ≤ C
  let b : ContDiffBump (0 : E) := ⟨R, R + 1, R0, by linarith⟩
  refine ((hardy μ hL hv ⟨b.contDiff, b.hasCompactSupport⟩ one_pos).1.mul_bdd hf.1.aestronglyMeasurable (ae_of_all _ hC)).congr (ae_of_all _ fun x => ?_)
  --> x : E  ⊢ (fun x => 1 / ‖L x‖ * ↑b x ^ 2 * f x) x = (fun x => 1 / ‖L x‖ * f x) x
  rcases le_total R ‖x‖ with h | h
  --> h : R ≤ ‖x‖
  · simp [hR x h]
  --> h : ‖x‖ ≤ R
  · simp [b.one_of_mem_closedBall (mem_closedBall_zero_iff.2 h)]
end

variable {N : ℕ}
def qn : Fin 4 → ℝ := ![4/9, 3/9, 1/9, 1/9]
def zn : Fin 4 → ℝ := ![2.266, -2.683, -5.932, 4.916]
def ax (z : ℝ) : Space := !₂[0, 0, z]
lemma qn_pos (k : Fin 4) : 0 < qn k := by fin_cases k <;> simp [qn]
lemma qn_sum : ∑ k, qn k = 1 := by simp [qn, Fin.sum_univ_four]; /-> ⊢ 4 / 9 + 3 / 9 + 9⁻¹ + 9⁻¹ = 1 -/ norm_num
lemma ax_norm (z : ℝ) : ‖ax z‖ = |z| := by simp [ax, EuclideanSpace.norm_eq, Fin.sum_univ_three, Real.sqrt_sq_eq_abs]
lemma zn_le (k : Fin 4) : ‖ax (zn k)‖ ≤ 6 := by rw [ax_norm, abs_le]; /-> ⊢ -6 ≤ zn k ∧ zn k ≤ 6 -/ fin_cases k <;> simp [zn] <;> norm_num
def V1 (x : Space) : ℝ := ∑ k, qn k * (1 / ‖x - ax (zn k)‖)
lemma V1_nn (x : Space) : 0 ≤ V1 x := sum_nonneg fun k _ => by have := qn_pos k; /-> this : 0 < qn k  ⊢ 0 ≤ qn k * (1 / ‖x - ax (zn k)‖) -/ positivity
def Rp (i : Fin N) (x : Cfg N) : ℝ := ∑ j, 1 / ‖x i - x j‖
def Pot (Z : ℝ) (x : Cfg N) : ℝ := ∑ i, (Rp i x / 2 - Z * V1 (x i))
def Ki (i : Fin N) (ψ : Cfg N → ℝ) (x : Cfg N) : ℝ := ∑ k, Dv (ev i k) ψ x ^ 2 / 2
def K1 (f : Space → ℝ) (x : Space) : ℝ := ∑ k, Dv (e3 k) f x ^ 2 / 2
def Kin (ψ : Cfg N → ℝ) (x : Cfg N) : ℝ := ∑ i, Ki i ψ x
def ed (Z : ℝ) (ψ : Cfg N → ℝ) (x : Cfg N) : ℝ := Kin ψ x + Pot Z x * ψ x ^ 2
def QQ (Z : ℝ) (ψ : Cfg N → ℝ) : ℝ := ∫ x, ed Z ψ x
def NN (ψ : Cfg N → ℝ) : ℝ := ∫ x, ψ x ^ 2
variable {ψ f F : Cfg N → ℝ}
lemma Ki_nn (i : Fin N) (ψ x) : 0 ≤ Ki i ψ x := by unfold Ki; /-> ⊢ 0 ≤ ∑ k, Dv (ev i k) ψ x ^ 2 / 2 -/ positivity
lemma Kin_nn (ψ : Cfg N → ℝ) (x) : 0 ≤ Kin ψ x := sum_nonneg fun i _ => Ki_nn i ψ x
lemma Rp_nn (i : Fin N) (x) : 0 ≤ Rp i x := by unfold Rp; /-> ⊢ 0 ≤ ∑ j, 1 / ‖x i - x j‖ -/ positivity
lemma NN_nn (ψ : Cfg N → ℝ) : 0 ≤ NN ψ := integral_nonneg fun _ => sq_nonneg _
lemma Test.ki (h : Test ψ) (i : Fin N) : Cc (fun x => Ki i ψ x) := by have := h.dc; unfold Ki; /-> this : ∀ (v : Cfg N), Cc fun x => Dv v ψ x  ⊢ Cc fun x => ∑ k, Dv (ev i k) ψ x ^ 2 / 2 -/ fun_prop
lemma Test.k1 {f : Space → ℝ} (h : Test f) : Cc (fun x => K1 f x) := by have := h.dc; unfold K1; /-> this : ∀ (v : Space), Cc fun x => Dv v f x  ⊢ Cc fun x => ∑ k, Dv (e3 k) f x ^ 2 / 2 -/ fun_prop
lemma Test.kin (h : Test ψ) : Cc (fun x => Kin ψ x) := Cc.sum _ h.ki
lemma Test.nn (h : Test ψ) : HI volume (fun x => ψ x ^ 2) (NN ψ) := hi (h.cc.pow 2).int
lemma ev_aff (i : Fin N) (R : Space) (k : Fin 3) (x : Cfg N) (t : ℝ) : (x + t • ev i k) i - R = x i - R + t • e3 k := by simp [ev]; /-> ⊢ x i + t • e3 k - R = x i - R + t • e3 k -/ abel
lemma V1_int (i : Fin N) (h : Cc f) : Integrable (fun x => V1 (x i) * f x) := by
  simp only [V1, sum_mul, mul_assoc]
  --> ⊢ Integrable (fun x => ∑ x_1, qn x_1 * (1 / ‖x i - ax (zn x_1)‖ * f x)) volume
  exact integrable_finsetSum _ fun k _ => (coul_int volume (L := fun x : Cfg N => x i - ax (zn k)) (by fun_prop) (ev_aff i _) h).const_mul _
lemma V1_int1 {f : Space → ℝ} (h : Cc f) : Integrable (fun x => V1 x * f x) := by
  simp only [V1, sum_mul, mul_assoc]
  --> ⊢ Integrable (fun x => ∑ x_1, qn x_1 * (1 / ‖x - ax (zn x_1)‖ * f x)) volume
  exact integrable_finsetSum _ fun k _ => (coul_int volume (L := fun x : Space => x - ax (zn k)) (by fun_prop) (v := e3) (fun _ _ _ => by abel) h).const_mul _
lemma rij_int (i j : Fin N) (h : Cc f) : Integrable (fun x => 1 / ‖x i - x j‖ * f x) := by
  by_cases e : j = i
  --> e : j = i
  · simp [e]
  --> e : ¬j = i
  exact coul_int volume (L := fun x : Cfg N => x i - x j) (by fun_prop) (v := ev i) (fun k x t => by simp [ev, e]; abel) h
lemma Rp_int (i : Fin N) (h : Cc f) : Integrable (fun x => Rp i x * f x) := by
  simp only [Rp, sum_mul]; /-> ⊢ Integrable (fun x => ∑ i_1, 1 / ‖x i - x i_1‖ * f x) volume -/ exact integrable_finsetSum _ fun j _ => rij_int i j h
lemma Pot_int (Z : ℝ) (h : Cc f) : Integrable (fun x => Pot Z x * f x) := by
  simp only [Pot, sum_mul]
  --> ⊢ Integrable (fun x => ∑ i, (Rp i x / 2 - Z * V1 (x i)) * f x) volume
  exact integrable_finsetSum _ fun i _ => (((Rp_int i h).div_const 2).sub ((V1_int i h).const_mul Z)).congr (ae_of_all _ fun x => by simp; /-> i : Fin N;  x✝ : i ∈ univ;  x : Cfg N  ⊢ Rp i x * f x / 2 - Z * (V1 (x i) * f x) = (Rp i x / 2 - Z * V1 (x i)) * f x -/ ring)
lemma Test.edF (h : Test ψ) (Z : ℝ) (hF : Continuous F) : Integrable (fun x => F x * ed Z ψ x) :=
  ((h.kin.mull hF).int.add (Pot_int Z ((h.cc.pow 2).mull hF))).congr (ae_of_all _ fun x => by simp [ed]; /-> ⊢ F x * Kin ψ x + Pot Z x * (F x * ψ x ^ 2) = F x * (Kin ψ x + Pot Z x * ψ x ^ 2) -/ ring)
lemma Test.qq (h : Test ψ) (Z : ℝ) : HI volume (ed Z ψ) (QQ Z ψ) := hi (h.kin.int.add (Pot_int Z (h.cc.pow 2)))
lemma stab (h : Test ψ) {Z : ℝ} (hZ : 0 < Z) : -(N * Z ^ 2 / 2) * NN ψ ≤ QQ Z ψ := by
  have c1 := h.cc; have c2 := h.ki
  --> c1 : Cc ψ;  c2 : ∀ (i : Fin N), Cc fun x => Ki i ψ x
  have A (i : Fin N) (k : Fin 4) := hardy volume (L := fun x : Cfg N => x i - ax (zn k)) (by fun_prop) (ev_aff i _) h hZ
  --> A : ∀ (i : Fin N) (k : Fin 4), Integrable (fun x => 1 / ‖x i - ax (zn k)‖ * ψ x ^ 2) volume ∧ ∫ (x : Cfg N), 1 / ‖x i - ax (zn k)‖ * ψ x ^ 2 ≤ ∫ (x : Cfg N), (∑ k, Dv (ev i k) ψ x ^ 2 / 2) / Z + Z / 2 * ψ x ^ 2
  have I (i : Fin N) : Integrable (fun x => Ki i ψ x / Z + Z / 2 * ψ x ^ 2) := by cci
  have B := HI.sum univ fun i _ => (HI.sum univ fun k _ => ((hi (I i)).sub (hi (A i k).1)).mul (qn k)).mul Z
  --> B : HI volume (fun x => ∑ i, Z * ∑ i_1, qn i_1 * (Ki i ψ x / Z + Z / 2 * ψ x ^ 2 - 1 / ‖x i - ax (zn i_1)‖ * ψ x ^ 2)) (∑ i, Z * ∑ i_1, qn i_1 * ((∫ (x : Cfg N), Ki i ψ x / Z + Z / 2 * ψ x ^ 2) - ∫ (x : Cfg N), 1 / ‖x i - ax (zn i_1)‖ * ψ x ^ 2))
  refine le_trans ?_ (((h.nn.mul (-(N * Z ^ 2 / 2))).add B).le (h.qq Z) fun x => ?_)
  --> ⊢ -(↑N * Z ^ 2 / 2) * NN ψ ≤ -(↑N * Z ^ 2 / 2) * NN ψ + ∑ i, Z * ∑ i_1, qn i_1 * ((∫ (x : Cfg N), Ki i ψ x / Z + Z / 2 * ψ x ^ 2) - ∫ (x : Cfg N), 1 / ‖x i - ax (zn i_1)‖ * ψ x ^ 2)
  · exact le_add_of_nonneg_right (sum_nonneg fun i _ => mul_nonneg hZ.le (sum_nonneg fun k _ => mul_nonneg (qn_pos k).le (sub_nonneg.2 (A i k).2)))
  --> x : Cfg N
  --> ⊢ -(↑N * Z ^ 2 / 2) * ψ x ^ 2 + ∑ i, Z * ∑ i_1, qn i_1 * (Ki i ψ x / Z + Z / 2 * ψ x ^ 2 - 1 / ‖x i - ax (zn i_1)‖ * ψ x ^ 2) ≤ ed Z ψ x
  · rw [show -(N * Z ^ 2 / 2) * ψ x ^ 2 = ∑ _i : Fin N, -(Z ^ 2 / 2) * ψ x ^ 2 by simp; /-> ⊢ ↑N * Z ^ 2 / 2 * ψ x ^ 2 = ↑N * (Z ^ 2 / 2 * ψ x ^ 2) -/ ring]
    --> ⊢ ∑ _i, -(Z ^ 2 / 2) * ψ x ^ 2 + … ≤ ed Z ψ x
    simp only [ed, Kin, Pot, sum_mul, ← sum_add_distrib]
    --> ⊢ ∑ x_1, (-(Z ^ 2 / 2) * ψ x ^ 2 + Z * ∑ i, qn i * (Ki x_1 ψ x / Z + Z / 2 * ψ x ^ 2 - 1 / ‖x x_1 - ax (zn i)‖ * ψ x ^ 2)) ≤ ∑ x_1, (Ki x_1 ψ x + (Rp x_1 x / 2 - Z * V1 (x x_1)) * ψ x ^ 2)
    refine sum_le_sum fun i _ => ?_
    --> i : Fin N;  x✝ : i ∈ univ
    --> ⊢ -(Z ^ 2 / 2) * ψ x ^ 2 + Z * ∑ i_1, qn i_1 * (Ki i ψ x / Z + Z / 2 * ψ x ^ 2 - 1 / ‖x i - ax (zn i_1)‖ * ψ x ^ 2) ≤ Ki i ψ x + (Rp i x / 2 - Z * V1 (x i)) * ψ x ^ 2
    simp only [mul_sub, sum_sub_distrib, ← mul_assoc, ← sum_mul, qn_sum, V1]
    --> ⊢ -(Z ^ 2 / 2) * ψ x ^ 2 + (Z * 1 * (Ki i ψ x / Z + Z / 2 * ψ x ^ 2) - (Z * ∑ i_1, qn i_1 * (1 / ‖x i - ax (zn i_1)‖)) * ψ x ^ 2) ≤ Ki i ψ x + (Rp i x / 2 - Z * ∑ k, qn k * (1 / ‖x i - ax (zn k)‖)) * ψ x ^ 2
    have : Z * (Ki i ψ x / Z) = Ki i ψ x := by field_simp
    nlinarith [mul_nonneg (Rp_nn i x) (sq_nonneg (ψ x))]
lemma Q0_le (h : Test ψ) {Z : ℝ} (hZ : 0 < Z) : QQ 0 ψ ≤ 2 * QQ Z ψ + 2 * N * Z ^ 2 * NN ψ := by
  have := ((h.qq 0).add (h.qq (2 * Z))).le ((h.qq Z).mul 2) fun x => by simp only [ed, Pot, sum_sub_distrib, ← mul_sum]; /-> x : Cfg N  ⊢ Kin ψ x + (∑ x_1, Rp x_1 x / 2 - 0 * ∑ i, V1 (x i)) * ψ x ^ 2 + (Kin ψ x + (∑ x_1, Rp x_1 x / 2 - 2 * Z * ∑ i, V1 (x i)) * ψ x ^ 2) ≤ 2 * (Kin ψ x + (∑ x_1, Rp x_1 x / 2 - Z * ∑ i, V1 (x i)) * ψ x ^ 2) -/ linarith
  --> this : QQ 0 ψ + QQ (2 * Z) ψ ≤ 2 * QQ Z ψ
  linarith [stab h (show 0 < 2 * Z by linarith)]
lemma Pot0_nn (x : Cfg N) : 0 ≤ Pot 0 x := sum_nonneg fun i _ => by linarith [Rp_nn i x]
lemma Pot_le {Z Y : ℝ} (h : Y ≤ Z) (x : Cfg N) : Pot Z x ≤ Pot Y x := sum_le_sum fun i _ => by nlinarith [V1_nn (x i)]

def ins (i : Fin (N + 1)) (t : Space) (y : Cfg N) : Cfg (N + 1) := Fin.insertNth i t y
@[simp] lemma ins_same (i : Fin (N + 1)) (t y) : ins i t y i = t := by simp [ins]
@[simp] lemma ins_sa (i : Fin (N + 1)) (t y j) : ins i t y (i.succAbove j) = y j := by simp [ins]
lemma ins_ext {i : Fin (N + 1)} {x y : Cfg (N + 1)} (h : x i = y i) (k : ∀ j, x (i.succAbove j) = y (i.succAbove j)) : x = y :=
  funext ((Fin.forall_iff_succAbove i).2 ⟨h, k⟩)
lemma ins_mp (i : Fin (N + 1)) : MeasurePreserving (MeasurableEquiv.piFinSuccAbove (fun _ : Fin (N + 1) => Space) i).symm (volume.prod volume) volume :=
  (volume_preserving_piFinSuccAbove (fun _ : Fin (N + 1) => Space) i).symm
lemma ins_int (i : Fin (N + 1)) (f : Cfg (N + 1) → ℝ) : ∫ x, f x = ∫ p : Space × Cfg N, f (ins i p.1 p.2) ∂(volume.prod volume) :=
  ((ins_mp i).integral_comp' f).symm
lemma ins_nn1 (i : Fin (N + 1)) {f : Cfg (N + 1) → ℝ} (h : ∀ t, 0 ≤ ∫ y, f (ins i t y)) : 0 ≤ ∫ x, f x := by
  rw [ins_int i]
  --> ⊢ 0 ≤ ∫ (p : Space × Cfg N), f (ins i p.1 p.2) ∂volume.prod volume
  by_cases I : Integrable (fun p : Space × Cfg N => f (ins i p.1 p.2)) (volume.prod volume)
  --> I : Integrable (fun p => f (ins i p.1 p.2)) (volume.prod volume)
  · rw [integral_prod _ I]; /-> ⊢ 0 ≤ ∫ (x : Space) (y : Cfg N), f (ins i (x, y).1 (x, y).2) -/ exact integral_nonneg h
  --> I : ¬Integrable (fun p => f (ins i p.1 p.2)) (volume.prod volume)
  · rw [integral_undef I]
lemma ins_nn2 (i : Fin (N + 1)) {f : Cfg (N + 1) → ℝ} (h : ∀ y, 0 ≤ ∫ t, f (ins i t y)) : 0 ≤ ∫ x, f x := by
  rw [ins_int i]
  --> ⊢ 0 ≤ ∫ (p : Space × Cfg N), f (ins i p.1 p.2) ∂volume.prod volume
  by_cases I : Integrable (fun p : Space × Cfg N => f (ins i p.1 p.2)) (volume.prod volume)
  --> I : Integrable (fun p => f (ins i p.1 p.2)) (volume.prod volume)
  · rw [integral_prod_symm _ I]; /-> ⊢ 0 ≤ ∫ (y : Cfg N) (x : Space), f (ins i (x, y).1 (x, y).2) -/ exact integral_nonneg h
  --> I : ¬Integrable (fun p => f (ins i p.1 p.2)) (volume.prod volume)
  · rw [integral_undef I]
lemma ins_sm (i : Fin (N + 1)) : Sm (fun p : Space × Cfg N => ins i p.1 p.2) :=
  contDiff_pi.2 ((Fin.forall_iff_succAbove i).2 ⟨by simp; fun_prop, fun j => by simp; fun_prop⟩)
lemma cs_comp {E F : Type*} [TopologicalSpace E] [T2Space E] [TopologicalSpace F] {f : F → ℝ} (h : HasCompactSupport f) (L : E → F) (M : F → E) (hM : Continuous M) (e : ∀ x, M (L x) = x) :
    HasCompactSupport (fun x => f (L x)) :=
  HasCompactSupport.intro (h.image hM) fun x hx => image_eq_zero_of_notMem_tsupport fun k => hx ⟨_, k, e x⟩
lemma Test.sl1 {ψ : Cfg (N + 1) → ℝ} (h : Test ψ) (i t) : Test (fun y => ψ (ins i t y)) :=
  ⟨h.1.comp ((ins_sm i).comp (contDiff_prodMk_right t)), cs_comp h.2 _ (fun x j => x (i.succAbove j)) (by fun_prop) (by simp)⟩
lemma Test.sl2 {ψ : Cfg (N + 1) → ℝ} (h : Test ψ) (i y) : Test (fun t => ψ (ins i t y)) :=
  ⟨h.1.comp ((ins_sm i).comp (contDiff_prodMk_left y)), cs_comp h.2 _ (fun x => x i) (by fun_prop) (by simp)⟩
lemma Ki_ins (ψ : Cfg (N + 1) → ℝ) (i t y) : Ki i ψ (ins i t y) = K1 (fun t => ψ (ins i t y)) t :=
  sum_congr rfl fun k _ => by rw [Dv_aff ψ (fun t => ins i t y) _ _ (ev i k) fun s => ins_ext (i := i) (by simp [ev]) (by simp [ev])]
lemma ed_ins (Z : ℝ) (ψ : Cfg (N + 1) → ℝ) (i t y) : ed Z ψ (ins i t y) = ed Z (fun y => ψ (ins i t y)) y + Ki i ψ (ins i t y) + (Rp i (ins i t y) - Z * V1 t) * ψ (ins i t y) ^ 2 := by
  have h (j) : Ki (i.succAbove j) ψ (ins i t y) = Ki j (fun y => ψ (ins i t y)) y :=
    sum_congr rfl fun k _ => by rw [Dv_aff ψ (ins i t) _ _ (ev (i.succAbove j) k) fun s => ins_ext (i := i) (by simp [ev]) (by simp [ev, Pi.single_apply])]
  simp only [ed, Kin, Pot, Rp, Fin.sum_univ_succAbove _ i, h, ins_same, ins_sa, sub_self, norm_zero, div_zero, add_div, sum_sub_distrib, sum_add_distrib, ← sum_div, norm_sub_rev _ t]
  --> ⊢ Ki i ψ (ins i t y) + ∑ x, Ki x (fun y => ψ (ins i t y)) y + (0 / 2 + (∑ x, 1 / ‖t - y x‖) / 2 - Z * V1 t + ((∑ i, 1 / ‖t - y i‖) / 2 + (∑ i, ∑ x, 1 / ‖y i - y x‖) / 2 - ∑ x, Z * V1 (y x))) * ψ (ins i t y) ^ 2 = ∑ x, Ki x (fun y => ψ (ins i t y)) y + ((∑ i, ∑ x, 1 / ‖y i - y x‖) / 2 - ∑ x, Z * V1 (y x)) * ψ (ins i t y) ^ 2 + Ki i ψ (ins i t y) + (0 + ∑ x, 1 / ‖t - y x‖ - Z * V1 t) * ψ (ins i t y) ^ 2
  ring
end BB
end

noncomputable section
namespace BB
open MeasureTheory Finset Filter Topology
variable {N : ℕ} {Z E : ℝ}

def Anti (σ : Fin N → Bool) (ψ : Cfg N → ℝ) : Prop := ∀ i j, i ≠ j → σ i = σ j → ∀ x, ψ (x ∘ Equiv.swap i j) = -ψ x
def Sym (F : Cfg N → ℝ) : Prop := ∀ (p : Equiv.Perm (Fin N)) x, F (x ∘ p) = F x
structure St (σ : Fin N → Bool) (S : Set (Cfg N)) (ψ : Cfg N → ℝ) : Prop where
  t : Test ψ
  a : Anti σ ψ
  s : ∀ x ∉ S, ψ x = 0
def LB (Z : ℝ) (σ : Fin N → Bool) (S : Set (Cfg N)) (E : ℝ) : Prop := ∀ ψ, St σ S ψ → E * NN ψ ≤ QQ Z ψ
def EE (Z : ℝ) (σ : Fin N → Bool) (S : Set (Cfg N)) : ℝ := sInf (QQ Z '' {ψ | St σ S ψ ∧ NN ψ = 1})
def BF (Z : ℝ) (F ψ : Cfg N → ℝ) : ℝ := ∫ x, F x * ed Z ψ x + ∑ i, ∑ k, Dv (ev i k) F x * ψ x * Dv (ev i k) ψ x / 2
section
variable {σ : Fin N → Bool} {S : Set (Cfg N)} {ψ F : Cfg N → ℝ}
lemma St.mul (h : St σ S ψ) (hF : Sm F) (sF : Sym F) : St σ S (fun x => F x * ψ x) :=
  ⟨h.t.mul hF, fun i j a b x => by simp [sF _ x, h.a i j a b], fun x hx => by simp [h.s x hx]⟩
lemma St.univ (h : St σ S ψ) : St σ Set.univ ψ := ⟨h.t, h.a, by simp⟩
lemma NN_mul (c : ℝ) : NN (fun x => c * ψ x) = c ^ 2 * NN ψ := by simp only [NN, mul_pow, integral_const_mul]
lemma QQ_mul (c : ℝ) : QQ Z (fun x => c * ψ x) = c ^ 2 * QQ Z ψ := by
  simp only [QQ, ← integral_const_mul, ed, Kin, Ki, Dv_cmul, mul_pow, mul_div_assoc, ← mul_sum]; congr 1; ext x; /-> x : Cfg N  ⊢ c ^ 2 * ∑ i, ∑ i_1, Dv (ev i i_1) ψ x ^ 2 / 2 + Pot Z x * (c ^ 2 * ψ x ^ 2) = c ^ 2 * (∑ i, ∑ k, Dv (ev i k) ψ x ^ 2 / 2 + Pot Z x * ψ x ^ 2) -/ ring
lemma St.norm (h : St σ S ψ) (p : 0 < NN ψ) : ∃ φ, St σ S φ ∧ NN φ = 1 ∧ QQ Z φ = QQ Z ψ / NN ψ :=
  ⟨fun x => (√(NN ψ))⁻¹ * ψ x, h.mul contDiff_const fun _ _ => rfl, by simp [NN_mul, p.le, p.ne'], by rw [QQ_mul]; /-> ⊢ (√(NN ψ))⁻¹ ^ 2 * QQ Z ψ = QQ Z ψ / NN ψ -/ simp [p.le, inv_mul_eq_div]⟩
lemma EE_le (hZ : 0 < Z) (h : St σ S ψ) (n : NN ψ = 1) : EE Z σ S ≤ QQ Z ψ :=
  csInf_le ⟨-(N * Z ^ 2 / 2), by rintro _ ⟨φ, ⟨a, b⟩, rfl⟩; simpa [b] using stab a.t hZ⟩ ⟨ψ, ⟨h, n⟩, rfl⟩
lemma EE_lb (hZ : 0 < Z) : LB Z σ S (EE Z σ S) := by
  intro ψ h
  --> ψ : Cfg N → ℝ;  h : St σ S ψ  ⊢ EE Z σ S * NN ψ ≤ QQ Z ψ
  rcases (NN_nn ψ).eq_or_lt with e | p
  --> e : 0 = NN ψ
  · have := (Continuous.ae_eq_iff_eq volume (h.t.cc.pow 2).1 continuous_zero).1 ((integral_eq_zero_iff_of_nonneg (fun x => sq_nonneg (ψ x)) h.t.nn.1).1 e.symm)
    --> this : (fun x => ψ x ^ 2) = 0
    have z (x) : ψ x = 0 := by simpa using congrFun this x
    simp [← e, QQ, ed, Kin, Ki, Dv, z]
  --> p : 0 < NN ψ
  obtain ⟨φ, a, b, c⟩ := h.norm (Z := Z) p
  --> φ : Cfg N → ℝ;  a : St σ S φ;  b : NN φ = 1;  c : QQ Z φ = QQ Z ψ / NN ψ
  rw [← le_div_iff₀ p, ← c]; /-> ⊢ EE Z σ S ≤ QQ Z φ -/ exact EE_le hZ a b
lemma EE_ap (ne : ∃ ψ, St σ S ψ ∧ NN ψ = 1) (h : EE Z σ S < E) : ∃ ψ, St σ S ψ ∧ NN ψ = 1 ∧ QQ Z ψ < E := by
  obtain ⟨_, ⟨ψ, a, rfl⟩, b⟩ := exists_lt_of_csInf_lt (Set.Nonempty.image _ ne) h
  --> ψ : Cfg N → ℝ;  a : ψ ∈ fun x => St σ S x ∧ NN x = 1;  b : QQ Z ψ < E
  exact ⟨ψ, a.1, a.2, b⟩
lemma Test.bf (h : Test ψ) (Z : ℝ) (hF : Sm F) : HI volume (fun x => F x * ed Z ψ x + ∑ i, ∑ k, Dv (ev i k) F x * ψ x * Dv (ev i k) ψ x / 2) (BF Z F ψ) :=
  hi ((h.edF Z hF.continuous).add (Cc.sum _ fun i => Cc.sum _ fun k => ((h.dc _).mull ((Dv_sm hF _).mul h.1).continuous).div 2).int)
lemma Kin_cont (hF : Sm F) : Continuous (Kin F) := by
  have h (v) : Continuous (fun x => Dv v F x) := (Dv_sm hF v).continuous
  unfold Kin Ki; /-> ⊢ Continuous fun x => ∑ i, ∑ k, Dv (ev i k) F x ^ 2 / 2 -/ fun_prop
lemma ims (h : Test ψ) (hF : Sm F) : QQ Z (fun x => F x * ψ x) = BF Z (fun x => F x * F x) ψ + ∫ x, Kin F x * ψ x ^ 2 :=
  ((h.bf Z (hF.mul hF)).add (hi ((h.cc.pow 2).mull (Kin_cont hF)).int)).eq fun x => by
    --> ⊢ ed Z (fun x => F x * ψ x) x = F x * F x * ed Z ψ x + ∑ i, ∑ k, Dv (ev i k) (fun x => F x * F x) x * ψ x * Dv (ev i k) ψ x / 2 + Kin F x * ψ x ^ 2
    have : Kin (fun x => F x * ψ x) x = F x * F x * Kin ψ x + ∑ i, ∑ k, Dv (ev i k) (fun x => F x * F x) x * ψ x * Dv (ev i k) ψ x / 2 + Kin F x * ψ x ^ 2 := by
      simp only [Kin, Ki, mul_sum, sum_mul, ← sum_add_distrib, Dv_mul hF hF, Dv_mul hF h.1]
      --> ⊢ ∑ i, ∑ x_1, (Dv (ev i x_1) F x * ψ x + F x * Dv (ev i x_1) ψ x) ^ 2 / 2 = ∑ x_1, ∑ x_2, (F x * F x * (Dv (ev x_1 x_2) ψ x ^ 2 / 2) + (Dv (ev x_1 x_2) F x * F x + F x * Dv (ev x_1 x_2) F x) * ψ x * Dv (ev x_1 x_2) ψ x / 2 + Dv (ev x_1 x_2) F x ^ 2 / 2 * ψ x ^ 2)
      exact sum_congr rfl fun _ _ => sum_congr rfl fun _ _ => by ring
    simp only [ed, this]; /-> ⊢ F x * F x * Kin ψ x + … + Kin F x * ψ x ^ 2 + Pot Z x * (F x * ψ x) ^ 2 = F x * F x * (Kin ψ x + Pot Z x * ψ x ^ 2) + ∑ i, ∑ k, Dv (ev i k) (fun x => F x * F x) x * ψ x * Dv (ev i k) ψ x / 2 + Kin F x * ψ x ^ 2 -/ ring
lemma Dv_zero {X : Type*} [NormedAddCommGroup X] [NormedSpace ℝ X] {f : X → ℝ} {S : Set X} (h : Sm f) (c : IsClosed S) (s : ∀ x ∉ S, f x = 0) (v) {x} (hx : x ∉ S) : Dv v f x = 0 := by
  have : f =ᶠ[𝓝 x] fun _ => 0 := eventually_of_mem (c.compl_mem_nhds hx) s
  --> this : f =ᶠ[𝓝 x] fun x => 0
  simp [Dv_fd h, this.fderiv_eq]
lemma apmin (hZ : 0 < Z) (c : IsClosed S) (l : LB Z σ S E) (hF : Sm F) (sF : Sym F) (b : ∃ M, 0 ≤ M ∧ ∀ x ∈ S, F x ^ 2 + Kin F x ≤ M) {ε : ℝ} (hε : 0 < ε) :
    ∃ δ > E, ∀ ψ, St σ S ψ → NN ψ = 1 → QQ Z ψ < δ → BF Z F ψ ≤ E * (∫ x, F x * ψ x ^ 2) + ε := by
  obtain ⟨M, M0, hM⟩ := b
  --> M : ℝ;  M0 : 0 ≤ M;  hM : ∀ x ∈ S, F x ^ 2 + Kin F x ≤ M
  set C := 2 * M * (2 * (|E| + 1) + 2 * N * Z ^ 2) + (2 + |E|) * M + 1 with hC
  have C0 : 0 < C := by positivity
  obtain ⟨t, t0, rfl⟩ : ∃ t, 0 < t ∧ ε = t * C := ⟨ε / C, by positivity, by field_simp⟩
  --> ⊢ ∃ δ > E, ∀ (ψ : Cfg N → ℝ), St σ S ψ → NN ψ = 1 → QQ Z ψ < δ → BF Z F ψ ≤ (E * ∫ (x : Cfg N), F x * ψ x ^ 2) + t * C
  refine ⟨E + min 1 (t * t * C), by simp; positivity, fun ψ h n q => ?_⟩
  --> ψ : Cfg N → ℝ;  h : St σ S ψ;  n : NN ψ = 1;  q : QQ Z ψ < E + min 1 (t * t * C)
  have T := h.t.mul hF
  --> T : Test fun x => F x * ψ x
  have h1 := ((T.qq Z).sub (T.nn.mul E)).le (((h.t.qq 0).mul (2 * M)).add (h.t.nn.mul ((2 + |E|) * M))) fun x => by
    --> x : Cfg N
    --> ⊢ ed Z (fun x => F x * ψ x) x - E * (F x * ψ x) ^ 2 ≤ 2 * M * ed 0 ψ x + (2 + |E|) * M * ψ x ^ 2
    by_cases hx : x ∈ S
    --> hx : x ∈ S
    · have a : Kin (fun x => F x * ψ x) x ≤ 2 * F x ^ 2 * Kin ψ x + 2 * ψ x ^ 2 * Kin F x := by
        simp only [Kin, Ki, mul_sum, ← sum_add_distrib, Dv_mul hF h.t.1]
        --> ⊢ ∑ i, ∑ x_1, (Dv (ev i x_1) F x * ψ x + F x * Dv (ev i x_1) ψ x) ^ 2 / 2 ≤ ∑ x_1, ∑ x_2, (2 * F x ^ 2 * (Dv (ev x_1 x_2) ψ x ^ 2 / 2) + 2 * ψ x ^ 2 * (Dv (ev x_1 x_2) F x ^ 2 / 2))
        exact sum_le_sum fun i _ => sum_le_sum fun k _ => by nlinarith [sq_nonneg (Dv (ev i k) F x * ψ x - F x * Dv (ev i k) ψ x)]
      have b1 : F x ^ 2 ≤ M := by linarith [hM x hx, Kin_nn F x]
      have b2 : Kin F x ≤ M := by linarith [hM x hx, sq_nonneg (F x)]
      have k0 := Kin_nn ψ x; have p0 := Pot0_nn x
      --> k0 : 0 ≤ Kin ψ x;  p0 : 0 ≤ Pot 0 x
      have p1 : 0 ≤ M * Pot 0 x * ψ x ^ 2 := by positivity
      simp only [ed]
      --> ⊢ Kin (fun x => F x * ψ x) x + Pot Z x * (F x * ψ x) ^ 2 - E * (F x * ψ x) ^ 2 ≤ 2 * M * (Kin ψ x + Pot 0 x * ψ x ^ 2) + (2 + |E|) * M * ψ x ^ 2
      linear_combination a + (2 * Kin ψ x + (Pot 0 x + |E|) * ψ x ^ 2) * b1 + (2 * ψ x ^ 2) * b2 + (F x * ψ x) ^ 2 * (Pot_le hZ.le x + neg_le_abs E) + p1
    --> hx : x ∉ S
    · simp [ed, Kin, Ki, Dv_mul hF h.t.1, h.s x hx, Dv_zero h.t.1 c h.s _ hx]
  --> h1 : ((QQ Z fun x => F x * ψ x) - E * NN fun x => F x * ψ x) ≤ 2 * M * QQ 0 ψ + (2 + |E|) * M * NN ψ
  have hG : Sm (fun x => 1 - t * F x) := by fun_prop
  have G := h.mul hG (fun p x => by simp [sF p x])
  --> G : St σ S fun x => (1 - t * F x) * ψ x
  have h2 := (((G.t.qq Z).sub (G.t.nn.mul E)).add (((h.t.bf Z hF).sub ((hi ((h.t.cc.pow 2).mull hF.continuous).int).mul E)).mul (2 * t))).le
    (((h.t.qq Z).sub (h.t.nn.mul E)).add (((T.qq Z).sub (T.nn.mul E)).mul (t ^ 2))) fun x => by
      --> x : Cfg N
      --> ⊢ ed Z (fun x => (1 - t * F x) * ψ x) x - E * ((1 - t * F x) * ψ x) ^ 2 + 2 * t * (F x * ed Z ψ x + ∑ i, ∑ k, Dv (ev i k) F x * ψ x * Dv (ev i k) ψ x / 2 - E * (F x * ψ x ^ 2)) ≤ ed Z ψ x - E * ψ x ^ 2 + t ^ 2 * (ed Z (fun x => F x * ψ x) x - E * (F x * ψ x) ^ 2)
      have : Kin (fun x => (1 - t * F x) * ψ x) x + 2 * t * F x * Kin ψ x + 2 * t * ∑ i, ∑ k, Dv (ev i k) F x * ψ x * Dv (ev i k) ψ x / 2 = Kin ψ x + t ^ 2 * Kin (fun x => F x * ψ x) x := by
        simp only [Kin, Ki, mul_sum, ← sum_add_distrib, Dv_mul hG h.t.1, Dv_mul hF h.t.1, Dv_csub, Dv_cmul]
        --> ⊢ ∑ x_1, ∑ x_2, ((-(t * Dv (ev x_1 x_2) F x) * ψ x + (1 - t * F x) * Dv (ev x_1 x_2) ψ x) ^ 2 / 2 + 2 * t * F x * (Dv (ev x_1 x_2) ψ x ^ 2 / 2) + 2 * t * (Dv (ev x_1 x_2) F x * ψ x * Dv (ev x_1 x_2) ψ x / 2)) = ∑ x_1, ∑ x_2, (Dv (ev x_1 x_2) ψ x ^ 2 / 2 + t ^ 2 * ((Dv (ev x_1 x_2) F x * ψ x + F x * Dv (ev x_1 x_2) ψ x) ^ 2 / 2))
        exact sum_congr rfl fun _ _ => sum_congr rfl fun _ _ => by ring
      simp only [ed]; /-> ⊢ Kin (fun x => (1 - t * F x) * ψ x) x + Pot Z x * ((1 - t * F x) * ψ x) ^ 2 - E * ((1 - t * F x) * ψ x) ^ 2 + 2 * t * (F x * (Kin ψ x + Pot Z x * ψ x ^ 2) + … - E * (F x * ψ x ^ 2)) ≤ Kin ψ x + Pot Z x * ψ x ^ 2 - E * ψ x ^ 2 + t ^ 2 * (Kin (fun x => F x * ψ x) x + Pot Z x * (F x * ψ x) ^ 2 - E * (F x * ψ x) ^ 2) -/ linarith
  --> h2 : ((QQ Z fun x => (1 - t * F x) * ψ x) - E * NN fun x => (1 - t * F x) * ψ x) + 2 * t * (BF Z F ψ - E * ∫ (x : Cfg N), F x * ψ x ^ 2 ∂volume) ≤ QQ Z ψ - E * NN ψ + t ^ 2 * ((QQ Z fun x => F x * ψ x) - E * NN fun x => F x * ψ x)
  have h3 := l _ G; have h4 := Q0_le h.t hZ
  --> h3 : (E * NN fun x => (1 - t * F x) * ψ x) ≤ QQ Z fun x => (1 - t * F x) * ψ x
  --> h4 : QQ 0 ψ ≤ 2 * QQ Z ψ + 2 * ↑N * Z ^ 2 * NN ψ
  have q1 : QQ Z ψ ≤ |E| + 1 := by linarith [min_le_left 1 (t * t * C), le_abs_self E]
  rw [n] at h1 h2 h4
  --> h1 : ((QQ Z fun x => F x * ψ x) - E * NN fun x => F x * ψ x) ≤ 2 * M * QQ 0 ψ + (2 + |E|) * M * 1
  --> h2 : … ≤ QQ Z ψ - E * 1 + …;  h4 : QQ 0 ψ ≤ 2 * QQ Z ψ + 2 * ↑N * Z ^ 2 * 1
  have h5 : QQ Z (fun x => F x * ψ x) - E * NN (fun x => F x * ψ x) ≤ C := by rw [hC]; /-> ⊢ … ≤ 2 * M * (2 * (|E| + 1) + 2 * ↑N * Z ^ 2) + (2 + |E|) * M + 1 -/ linear_combination h1 + 2 * M * h4 + 4 * M * q1
  refine le_of_mul_le_mul_left ?_ t0
  --> ⊢ t * BF Z F ψ ≤ t * ((E * ∫ (x : Cfg N), F x * ψ x ^ 2) + t * C)
  linear_combination (h2 + h3 + t ^ 2 * h5 + q.le + min_le_right 1 (t * t * C)) / 2

lemma Test.perm (h : Test ψ) (p : Equiv.Perm (Fin N)) : Test (fun x : Cfg N => ψ (x ∘ p)) :=
  ⟨h.1.comp (contDiff_pi.2 fun i => by simp only [Function.comp]; fun_prop), cs_comp h.2 _ (fun x i => x (p.symm i)) (by fun_prop) (by simp)⟩
lemma int_perm (f : Cfg N → ℝ) (p : Equiv.Perm (Fin N)) : ∫ x : Cfg N, f (x ∘ p) = ∫ x, f x :=
  (volume_measurePreserving_piCongrLeft (fun _ : Fin N => Space) p).symm.integral_comp' f
lemma NN_perm (p : Equiv.Perm (Fin N)) : NN (fun x => ψ (x ∘ p)) = NN ψ := int_perm (fun x => ψ x ^ 2) p
lemma Dv_perm (p : Equiv.Perm (Fin N)) (i k) (x : Cfg N) : Dv (ev (p i) k) (fun x : Cfg N => ψ (x ∘ p)) x = Dv (ev i k) ψ (x ∘ p) :=
  Dv_aff ψ (fun x : Cfg N => x ∘ p) _ _ _ fun t => funext fun j => by simp [ev, Pi.single_apply]
lemma Pot_perm (p : Equiv.Perm (Fin N)) (x : Cfg N) : Pot Z (x ∘ p) = Pot Z x :=
  Fintype.sum_equiv p _ _ fun i => by simp only [Rp, Function.comp, Equiv.sum_comp p (fun j => 1 / ‖x (p i) - x j‖)]
lemma QQ_perm (p : Equiv.Perm (Fin N)) : QQ Z (fun x => ψ (x ∘ p)) = QQ Z ψ := by
  rw [QQ, QQ, ← int_perm (ed Z ψ) p]; congr 1; ext x
  --> x : Cfg N  ⊢ ed Z (fun x => ψ (x ∘ ⇑p)) x = ed Z ψ (x ∘ ⇑p)
  simp only [ed, Pot_perm, Kin]; rw [← Equiv.sum_comp p]; /-> ⊢ ∑ i, Ki (p i) (fun x => ψ (x ∘ ⇑p)) x + Pot Z x * ψ (x ∘ ⇑p) ^ 2 = ∑ i, Ki i ψ (x ∘ ⇑p) + Pot Z x * ψ (x ∘ ⇑p) ^ 2 -/ simp only [Ki, Dv_perm]
lemma LB.perm {τ : Fin N → Bool} (l : LB Z σ Set.univ E) (p : Equiv.Perm (Fin N)) (hp : ∀ i j, σ (p i) = σ (p j) → τ i = τ j) : LB Z τ Set.univ E := by
  intro ψ h
  --> ψ : Cfg N → ℝ;  h : St τ Set.univ ψ  ⊢ E * NN ψ ≤ QQ Z ψ
  rw [← NN_perm p, ← QQ_perm p]
  --> ⊢ (E * NN fun x => ψ (x ∘ ⇑p)) ≤ QQ Z fun x => ψ (x ∘ ⇑p)
  refine l _ ⟨h.t.perm p, p.surjective.forall₂.2 fun i j a b x => ?_, by simp⟩
  --> i j : Fin N;  a : p i ≠ p j;  b : σ (p i) = σ (p j);  x : Fin N → Space
  --> ⊢ (fun x => ψ (x ∘ ⇑p)) (x ∘ ⇑(Equiv.swap (p i) (p j))) = -(fun x => ψ (x ∘ ⇑p)) x
  simp only [← h.a i j (by simpa using a) (hp i j b)]; congr 1; funext k; /-> k : Fin N  ⊢ ((x ∘ ⇑(Equiv.swap (p i) (p j))) ∘ ⇑p) k = ((x ∘ ⇑p) ∘ ⇑(Equiv.swap i j)) k -/ simp [p.injective.swap_apply]
end

def Rw (Z : ℝ) (w : Space → ℝ) (ψ : Cfg N → ℝ) (x : Cfg N) : ℝ :=
  ∑ i, (w (x i) * (Ki i ψ x + (Rp i x - Z * V1 (x i)) * ψ x ^ 2) + ∑ k, Dv (e3 k) w (x i) * ψ x * Dv (ev i k) ψ x / 2)
def SW (w : Space → ℝ) (x : Cfg N) : ℝ := ∑ i, w (x i)
variable {w : Space → ℝ}
lemma SW_sm (h : Sm w) : Sm (SW (N := N) w) := by unfold SW; /-> ⊢ ContDiff ℝ ↑⊤ fun x => ∑ i, w (x i) -/ fun_prop
lemma SW_sym : Sym (SW (N := N) w) := fun p x => Equiv.sum_comp p fun i => w (x i)
lemma Dv_one (w : Space → ℝ) (i : Fin N) (k x) : Dv (ev i k) (fun x : Cfg N => w (x i)) x = Dv (e3 k) w (x i) := by simp [Dv, ev]
lemma Dv_SW (h : Sm w) (i : Fin N) (k x) : Dv (ev i k) (SW w) x = Dv (e3 k) w (x i) := by
  unfold SW; rw [Dv_sum _ (fun _ _ => by fun_prop), Fintype.sum_eq_single i, Dv_one]
  --> ⊢ ∀ (x_1 : Fin N), x_1 ≠ i → Dv (ev i k) (fun x => w (x x_1)) x = 0
  intro j hj; /-> j : Fin N;  hj : j ≠ i  ⊢ Dv (ev i k) (fun x => w (x j)) x = 0 -/ simp [Dv, ev, hj]
lemma Rw_int0 {ψ : Cfg N → ℝ} (h : Test ψ) (hw : Sm w) (Z : ℝ) (i) : Integrable (fun x : Cfg N => w (x i) * (Ki i ψ x + (Rp i x - Z * V1 (x i)) * ψ x ^ 2)) := by
  have c : Continuous fun x : Cfg N => w (x i) := by fun_prop
  exact ((((h.ki i).mull c).int.add (Rp_int i ((h.cc.pow 2).mull c))).sub ((V1_int i ((h.cc.pow 2).mull c)).const_mul Z)).congr (ae_of_all _ fun x => by simp; /-> x : Cfg N  ⊢ w (x i) * Ki i ψ x + Rp i x * (w (x i) * ψ x ^ 2) - Z * (V1 (x i) * (w (x i) * ψ x ^ 2)) = … -/ ring)
lemma Rw_int {ψ : Cfg N → ℝ} (h : Test ψ) (hw : Sm w) (Z : ℝ) : Integrable (Rw Z w ψ) :=
  integrable_finsetSum _ fun i _ => (Rw_int0 h hw Z i).add (Cc.sum _ fun k => ((h.dc _).mull (((Dv_sm hw _).continuous.comp (continuous_apply i)).mul h.cc.1)).div 2).int
lemma removal {σ : Fin (N + 1) → Bool} {S ψ} (h : St σ S ψ) (l : ∀ i : Fin (N + 1), LB Z (σ ∘ i.succAbove) Set.univ E) (hw : Sm w) (w0 : ∀ x, 0 ≤ w x) :
    (∫ x, Rw Z w ψ x) + E * ∫ x, SW w x * ψ x ^ 2 ≤ BF Z (SW w) ψ := by
  have c (i) : Continuous fun x : Cfg (N + 1) => w (x i) := by fun_prop
  have A (i) : 0 ≤ ∫ x, w (x i) * ed Z ψ x - E * (w (x i) * ψ x ^ 2) - w (x i) * (Ki i ψ x + (Rp i x - Z * V1 (x i)) * ψ x ^ 2) := ins_nn1 i fun t => by
    --> i : Fin (N + 1);  t : Space
    --> ⊢ 0 ≤ ∫ (y : Cfg N), w (ins i t y i) * ed Z ψ (ins i t y) - E * (w (ins i t y i) * ψ (ins i t y) ^ 2) - w (ins i t y i) * (Ki i ψ (ins i t y) + (Rp i (ins i t y) - Z * V1 (ins i t y i)) * ψ (ins i t y) ^ 2)
    have T := h.t.sl1 i t
    --> T : Test fun y => ψ (ins i t y)
    rw [(((T.qq Z).sub (T.nn.mul E)).mul (w t)).eq fun y => by simp only [ed_ins, ins_same]; /-> y : Cfg N  ⊢ w t * (ed Z (fun y => ψ (ins i t y)) y + Ki i ψ (ins i t y) + (Rp i (ins i t y) - Z * V1 t) * ψ (ins i t y) ^ 2) - E * (w t * ψ (ins i t y) ^ 2) - w t * (Ki i ψ (ins i t y) + (Rp i (ins i t y) - Z * V1 t) * ψ (ins i t y) ^ 2) = w t * (ed Z (fun y => ψ (ins i t y)) y - E * ψ (ins i t y) ^ 2) -/ ring]
    --> ⊢ 0 ≤ w t * ((QQ Z fun y => ψ (ins i t y)) - E * NN fun y => ψ (ins i t y))
    refine mul_nonneg (w0 t) (sub_nonneg.2 (l i _ ⟨T, fun a b n e y => ?_, by simp⟩))
    --> a b : Fin N;  n : a ≠ b;  e : (σ ∘ i.succAbove) a = (σ ∘ i.succAbove) b;  y : Fin N → Space
    --> ⊢ ψ (ins i t (y ∘ ⇑(Equiv.swap a b))) = -ψ (ins i t y)
    simp only [← h.a (i.succAbove a) (i.succAbove b) (by simpa) e]; congr 1
    --> ⊢ ins i t (y ∘ ⇑(Equiv.swap a b)) = ins i t y ∘ ⇑(Equiv.swap (i.succAbove a) (i.succAbove b))
    exact ins_ext (i := i) (by simp [Equiv.swap_apply_of_ne_of_ne]) fun j => by simp [Fin.succAbove_right_injective.swap_apply]
  have := (((hi (Rw_int h.t hw Z)).add ((hi ((h.t.cc.pow 2).mull (SW_sm hw).continuous).int).mul E)).add
    (HI.sum univ fun i _ => hi (((hi (h.t.edF Z (c i))).sub ((hi ((h.t.cc.pow 2).mull (c i)).int).mul E)).sub (hi (Rw_int0 h.t hw Z i))).1)).le (h.t.bf Z (SW_sm hw)) fun x => by
      --> x : Cfg (N + 1)
      --> ⊢ Rw Z w ψ x + E * (SW w x * ψ x ^ 2) + ∑ i, (w (x i) * ed Z ψ x - E * (w (x i) * ψ x ^ 2) - w (x i) * (Ki i ψ x + (Rp i x - Z * V1 (x i)) * ψ x ^ 2)) ≤ SW w x * ed Z ψ x + ∑ i, ∑ k, Dv (ev i k) (SW w) x * ψ x * Dv (ev i k) ψ x / 2
      simp only [Dv_SW hw, Rw, SW, sum_add_distrib, sum_sub_distrib, ← mul_sum, ← sum_mul]; /-> ⊢ ∑ x_1, w (x x_1) * (Ki x_1 ψ x + (Rp x_1 x - Z * V1 (x x_1)) * ψ x ^ 2) + ∑ x_1, ∑ k, Dv (e3 k) w (x x_1) * ψ x * Dv (ev x_1 k) ψ x / 2 + E * ((∑ i, w (x i)) * ψ x ^ 2) + ((∑ i, w (x i)) * ed Z ψ x - E * ((∑ i, w (x i)) * ψ x ^ 2) - ∑ x_1, w (x x_1) * (Ki x_1 ψ x + (Rp x_1 x - Z * V1 (x x_1)) * ψ x ^ 2)) ≤ (∑ i, w (x i)) * ed Z ψ x + ∑ x_1, ∑ x_2, Dv (e3 x_2) w (x x_1) * ψ x * Dv (ev x_1 x_2) ψ x / 2 -/ linarith
  --> this : (∫ (x : Cfg (N + 1)), Rw Z w ψ x) + E * ∫ (x : Cfg (N + 1)), SW w x * ψ x ^ 2 ∂volume + ∑ i, ∫ (x : Cfg (N + 1)), w (x i) * ed Z ψ x - E * (w (x i) * ψ x ^ 2) - w (x i) * (Ki i ψ x + (Rp i x - Z * V1 (x i)) * ψ x ^ 2) ≤ BF Z (SW w) ψ
  linarith [sum_nonneg fun i (_ : i ∈ univ) => A i]

def Ball (R : ℝ) : Set (Cfg N) := {x | ∀ i, ‖x i‖ ≤ R}
lemma Ball_cpt (R : ℝ) : IsCompact (Ball (N := N) R) := by
  convert isCompact_univ_pi fun _ : Fin N => isCompact_closedBall (0 : Space) R; ext; /-> x✝ : Cfg N  ⊢ x✝ ∈ Ball R ↔ x✝ ∈ Set.univ.pi fun x => Metric.closedBall 0 R -/ simp [Ball]
lemma Test.ball {ψ : Cfg N → ℝ} (h : Test ψ) : ∃ R, ∀ x ∉ Ball R, ψ x = 0 := by
  obtain ⟨R, _, hR⟩ := h.2.exists_pos_le_norm
  --> R : ℝ;  left✝ : 0 < R;  hR : ∀ (x : Cfg N), R ≤ ‖x‖ → ψ x = 0
  exact ⟨R, fun x hx => hR x (le_of_not_ge fun k => hx fun i => (norm_le_pi_norm x i).trans k)⟩

/-- If the weighted Hamiltonian lies above the threshold, nothing binds. -/
lemma nobind (hZ : 0 < Z) {σ : Fin (N + 1) → Bool} (ne : ∃ ψ, St σ Set.univ ψ ∧ NN ψ = 1) (l : ∀ i : Fin (N + 1), LB Z (σ ∘ i.succAbove) Set.univ E)
    (hw : Sm w) (w0 : ∀ x, 0 ≤ w x) {U c : ℝ} (c0 : 0 ≤ c) (hU : c * E < U) (H : ∀ ψ, Test ψ → Anti σ ψ → NN ψ = 1 → U ≤ c * QQ Z ψ + ∫ x, Rw Z w ψ x) : E ≤ EE Z σ Set.univ := by
  by_contra! b
  --> b : EE Z σ Set.univ < E  ⊢ False
  obtain ⟨φ, s, n, q⟩ := EE_ap ne b
  --> φ : Cfg (N + 1) → ℝ;  s : St σ Set.univ φ;  n : NN φ = 1;  q : QQ Z φ < E
  obtain ⟨R, hR⟩ := s.t.ball
  --> R : ℝ;  hR : ∀ x ∉ Ball R, φ x = 0
  have s' : St σ (Ball R) φ := ⟨s.t, s.a, hR⟩
  have e := (EE_le hZ s' n).trans_lt q
  --> e : EE Z σ (Ball R) < E
  obtain ⟨M, hM⟩ := (Ball_cpt R).bddAbove_image (((SW_sm (N := N + 1) hw).continuous.pow 2).add (Kin_cont (SW_sm hw))).continuousOn
  --> M : ℝ;  hM : M ∈ upperBounds ((SW w ^ 2 + Kin (SW w)) '' Ball R)
  obtain ⟨δ, d, hδ⟩ := apmin hZ (Ball_cpt R).isClosed (EE_lb (σ := σ) hZ) (SW_sm hw) SW_sym ⟨|M|, abs_nonneg _, fun x hx => (hM ⟨x, hx, rfl⟩).trans (le_abs_self _)⟩ (half_pos (sub_pos.2 hU))
  --> δ : ℝ;  d : δ > EE Z σ (Ball R)
  --> hδ : ∀ (ψ : Cfg (N + 1) → ℝ), St σ (Ball R) ψ → NN ψ = 1 → QQ Z ψ < δ → BF Z (SW w) ψ ≤ (EE Z σ (Ball R) * ∫ (x : Cfg (N + 1)), SW w x * ψ x ^ 2) + (U - c * E) / 2
  obtain ⟨ψ, s, n, q⟩ := EE_ap ⟨φ, s', n⟩ (lt_min d e)
  --> ψ : Cfg (N + 1) → ℝ;  s : St σ (Ball R) ψ;  n : NN ψ = 1;  q : QQ Z ψ < min δ E
  rw [lt_min_iff] at q
  --> q : QQ Z ψ < δ ∧ QQ Z ψ < E
  have p : 0 ≤ ∫ x, SW w x * ψ x ^ 2 := integral_nonneg fun x => mul_nonneg (sum_nonneg fun _ _ => w0 _) (sq_nonneg _)
  nlinarith [hδ ψ s n q.1, removal s l hw w0, H ψ s.t s.a n, mul_le_mul_of_nonneg_left q.2.le c0]

lemma sq_disj {ι : Type*} (s : Finset ι) (a : ι → ℝ) (h : ∀ i j, i ≠ j → a i = 0 ∨ a j = 0) : (∑ i ∈ s, a i) ^ 2 = ∑ i ∈ s, a i ^ 2 := by
  rw [sq, sum_mul_sum]; /-> ⊢ ∑ i ∈ s, ∑ j ∈ s, a i * a j = ∑ i ∈ s, a i ^ 2 -/ exact sum_congr rfl fun i hi => by rw [sum_eq_single_of_mem i hi fun j _ n => mul_eq_zero.2 (h i j n.symm), sq]
lemma antisym {σ : Fin N → Bool} {i : Fin N} {Ψ : Cfg N → ℝ} (T : Test Ψ) {R : ℝ}
    (A : ∀ a b, a ≠ i → b ≠ i → a ≠ b → σ a = σ b → ∀ x, Ψ (x ∘ Equiv.swap a b) = -Ψ x)
    (s : ∀ x, Ψ x ≠ 0 → R + 1 ≤ ‖x i‖ ∧ ∀ j ≠ i, ‖x j‖ ≤ R) (p : 0 < NN Ψ) : ∃ φ, St σ Set.univ φ ∧ NN φ = 1 ∧ QQ Z φ = QQ Z Ψ / NN Ψ := by
  let J := univ.filter fun j => σ j = σ i
  let f (j : Fin N) (x : Cfg N) : ℝ := (if j = i then 1 else -1) * Ψ (x ∘ Equiv.swap i j)
  have Tf (j) : Test (f j) := (T.perm _).mul contDiff_const
  let S (j : Fin N) : Set (Cfg N) := {x | R + 1 ≤ ‖x j‖ ∧ ∀ k ≠ j, ‖x k‖ ≤ R}
  have cS (j) : IsClosed (S j) := by
    simp only [S, Set.setOf_and, Set.setOf_forall]
    --> ⊢ IsClosed ({a | R + 1 ≤ ‖a j‖} ∩ ⋂ i, ⋂ (_ : i ≠ j), {x | ‖x i‖ ≤ R})
    exact (isClosed_le (by fun_prop) (by fun_prop)).inter (isClosed_iInter fun _ => isClosed_iInter fun _ => isClosed_le (by fun_prop) (by fun_prop))
  have z (j) (x) (hx : x ∉ S j) : f j x = 0 := by
    by_contra n
    --> n : ¬f j x = 0  ⊢ False
    have := s _ (right_ne_zero_of_mul n)
    --> this : R + 1 ≤ ‖(x ∘ ⇑(Equiv.swap i j)) i‖ ∧ ∀ (j_1 : Fin N), j_1 ≠ i → ‖(x ∘ ⇑(Equiv.swap i j)) j_1‖ ≤ R
    exact hx ⟨by simpa using this.1, fun k hk => by simpa using this.2 (Equiv.swap i j k) (by grind)⟩
  have dj (x j k) (n : j ≠ k) : x ∉ S j ∨ x ∉ S k := by by_contra! h; /-> h : x ∈ S j ∧ x ∈ S k  ⊢ False -/ linarith [h.1.1, h.2.2 j n]
  have e1 (x) := sq_disj J (f · x) fun j k n => (dj x j k n).imp (z _ _) (z _ _)
  --> e1 : ∀ (x : Cfg N), (∑ i ∈ J, f i x) ^ 2 = ∑ i ∈ J, f i x ^ 2
  have e2 (v x) := sq_disj J (fun j => Dv v (f j) x) fun j k n => (dj x j k n).imp (Dv_zero (Tf _).1 (cS _) (z _) v) (Dv_zero (Tf _).1 (cS _) (z _) v)
  --> e2 : ∀ (v x : Cfg N), (∑ i ∈ J, Dv v (f i) x) ^ 2 = ∑ i ∈ J, Dv v (f i) x ^ 2
  have n1 : NN (fun x => ∑ j ∈ J, f j x) = J.card * NN Ψ := ((HI.sum J fun j _ => (Tf j).nn).eq e1).trans (by simp only [f, NN_mul, NN_perm]; /-> ⊢ ∑ x ∈ J, (if x = i then 1 else -1) ^ 2 * NN Ψ = ↑(#J) * NN Ψ -/ simp)
  have n2 : QQ Z (fun x => ∑ j ∈ J, f j x) = J.card * QQ Z Ψ := ((HI.sum J fun j _ => (Tf j).qq Z).eq fun x => by
    --> x : Cfg N  ⊢ ed Z (fun x => ∑ j ∈ J, f j x) x = ∑ i ∈ J, ed Z (f i) x
    simp only [ed, Kin, Ki, Dv_sum J fun j _ => (Tf j).1, e1, e2, sum_add_distrib, mul_sum, sum_div, sum_comm (t := J)]).trans (by simp only [f, QQ_mul, QQ_perm]; /-> ⊢ ∑ x ∈ J, (if x = i then 1 else -1) ^ 2 * QQ Z Ψ = ↑(#J) * QQ Z Ψ -/ simp)
  have J0 : (0:ℝ) < J.card := by exact_mod_cast card_pos.2 ⟨i, by simp [J]⟩
  have key (a b) (n : a ≠ b) (e : σ a = σ b) (bi : b ≠ i) (x : Cfg N) (j) (hj : σ j = σ i) : f j (x ∘ Equiv.swap a b) = -f (Equiv.swap a b j) x := by
    have B (c d) (h1 : c ≠ i) (h2 : d ≠ i) (h3 : c ≠ d) (h4 : σ c = σ d) (h5 : Equiv.swap a b j = i ↔ j = i)
        (h6 : ∀ k, Equiv.swap a b (Equiv.swap i j k) = Equiv.swap i (Equiv.swap a b j) (Equiv.swap c d k)) : f j (x ∘ Equiv.swap a b) = -f (Equiv.swap a b j) x := by
      simp only [f, h5, ← mul_neg, ← A c d h1 h2 h3 h4]; congr 2; funext k; /-> k : Fin N  ⊢ ((x ∘ ⇑(Equiv.swap a b)) ∘ ⇑(Equiv.swap i j)) k = ((x ∘ ⇑(Equiv.swap i ((Equiv.swap a b) j))) ∘ ⇑(Equiv.swap c d)) k -/ simp [h6]
    clear n1 n2 e1 e2 dj z cS Tf J0 p s A T
    by_cases ai : a = i
    --> ai : a = i
    · subst ai
      --> bi : b ≠ a;  hj : σ j = σ a
      --> B : ∀ (c d : Fin N), c ≠ a → d ≠ a → c ≠ d → σ c = σ d → ((Equiv.swap a b) j = a ↔ j = a) → (∀ (k : Fin N), (Equiv.swap a b) ((Equiv.swap a j) k) = (Equiv.swap a ((Equiv.swap a b) j)) ((Equiv.swap c d) k)) → …
      by_cases ja : j = a
      --> ja : j = a
      · subst ja; /-> n : j ≠ b;  e : σ j = σ b;  bi : b ≠ j;  hj : σ j = σ j;  B : ∀ (c d : Fin N), c ≠ j → d ≠ j → c ≠ d → σ c = σ d → ((Equiv.swap j b) j = j ↔ j = j) → (∀ (k : Fin N), (Equiv.swap j b) ((Equiv.swap j j) k) = (Equiv.swap j ((Equiv.swap j b) j)) ((Equiv.swap c d) k)) → f j (x ∘ ⇑(Equiv.swap j b)) = -f ((Equiv.swap j b) j) x  ⊢ f j (x ∘ ⇑(Equiv.swap j b)) = -f ((Equiv.swap j b) j) x -/ simp [f, bi]
      --> ja : ¬j = a
      by_cases jb : j = b
      --> jb : j = b
      · subst jb; /-> n : a ≠ j;  e : σ a = σ j;  bi : j ≠ a;  B : ∀ (c d : Fin N), c ≠ a → d ≠ a → c ≠ d → σ c = σ d → ((Equiv.swap a j) j = a ↔ j = a) → (∀ (k : Fin N), (Equiv.swap a j) ((Equiv.swap a j) k) = (Equiv.swap a ((Equiv.swap a j) j)) ((Equiv.swap c d) k)) → f j (x ∘ ⇑(Equiv.swap a j)) = -f ((Equiv.swap a j) j) x  ⊢ f j (x ∘ ⇑(Equiv.swap a j)) = -f ((Equiv.swap a j) j) x -/ simp [f, bi, Function.comp_def]
      --> jb : ¬j = b
      exact B b j bi ja (Ne.symm jb) (by rw [hj, e]) (by clear B; grind) (by clear B; /-> ⊢ ∀ (k : Fin N), (Equiv.swap a b) ((Equiv.swap a j) k) = (Equiv.swap a ((Equiv.swap a b) j)) ((Equiv.swap b j) k) -/ grind)
    --> ai : ¬a = i
    by_cases ja : j = a
    --> ja : j = a
    · exact B a b ai bi n e (by clear B; grind) (by clear B; /-> ⊢ ∀ (k : Fin N), (Equiv.swap a b) ((Equiv.swap i j) k) = (Equiv.swap i ((Equiv.swap a b) j)) ((Equiv.swap a b) k) -/ grind)
    --> ja : ¬j = a
    by_cases jb : j = b
    --> jb : j = b
    · exact B a b ai bi n e (by clear B; grind) (by clear B; grind)
    --> jb : ¬j = b
    exact B a b ai bi n e (by clear B; grind) (by clear B; grind)
  have st : St σ Set.univ (fun x => ∑ j ∈ J, f j x) := by
    refine ⟨⟨ContDiff.sum fun j _ => (Tf j).1, (Cc.sum J fun j => (Tf j).cc).2⟩, fun a b n e x => ?_, by simp⟩
    --> a b : Fin N;  n : a ≠ b;  e : σ a = σ b;  x : Fin N → Space
    --> ⊢ ∑ j ∈ J, f j (x ∘ ⇑(Equiv.swap a b)) = -∑ j ∈ J, f j x
    simp only [← sum_neg_distrib]
    --> ⊢ ∑ j ∈ J, f j (x ∘ ⇑(Equiv.swap a b)) = ∑ x_1 ∈ J, -f x_1 x
    refine sum_equiv (Equiv.swap a b) (fun j => by simp [J, Equiv.apply_swap_eq_self e]) fun j hj => ?_
    --> j : Fin N;  hj : j ∈ J  ⊢ f j (x ∘ ⇑(Equiv.swap a b)) = -f ((Equiv.swap a b) j) x
    by_cases bi : b = i
    --> bi : b = i
    · rw [Equiv.swap_comm]; /-> ⊢ f j (x ∘ ⇑(Equiv.swap b a)) = -f ((Equiv.swap b a) j) x -/ exact key b a n.symm e.symm (bi ▸ n) x j (by simpa [J] using hj)
    --> bi : ¬b = i
    · exact key a b n e bi x j (by simpa [J] using hj)
  simpa only [n1, n2, mul_div_mul_left _ _ J0.ne'] using st.norm (Z := Z) (by rw [n1]; /-> ⊢ 0 < ↑(#J) * NN Ψ -/ positivity)

def bp : ContDiffBump (0 : Space) := ⟨1 / 2, 1, by norm_num, by norm_num⟩
def ch (R : ℝ) (x : Space) : ℝ := bp (R⁻¹ • x)
lemma bp_t : Test bp := ⟨bp.contDiff, bp.hasCompactSupport⟩
lemma ch_t {R : ℝ} (h : 0 < R) : Test (ch R) := ⟨bp.contDiff.comp (by fun_prop), bp.hasCompactSupport.comp_smul (by positivity)⟩
lemma ch_0 {R : ℝ} (h : 0 < R) {x : Space} (k : R ≤ ‖x‖) : ch R x = 0 := bp.zero_of_le_dist (by simp [bp, norm_smul, abs_of_pos h]; /-> ⊢ 1 ≤ R⁻¹ * ‖x‖ -/ rwa [one_le_inv_mul₀ h])
lemma ch_1 {R : ℝ} (h : 0 < R) {x : Space} (k : ‖x‖ ≤ R / 2) : ch R x = 1 := bp.one_of_mem_closedBall (by simp [bp, norm_smul, abs_of_pos h]; rw [inv_mul_le_iff₀ h]; /-> ⊢ ‖x‖ ≤ R * 2⁻¹ -/ linarith)
lemma ch_K (R : ℝ) (x) : K1 (ch R) x = K1 bp (R⁻¹ • x) / R ^ 2 := by
  unfold ch; simp only [K1, Dv_scale bp_t.1, sum_div]; /-> ⊢ ∑ x_1, (R⁻¹ * Dv (e3 x_1) (↑bp) (R⁻¹ • x)) ^ 2 / 2 = ∑ i, Dv (e3 i) (↑bp) (R⁻¹ • x) ^ 2 / 2 / R ^ 2 -/ exact sum_congr rfl fun _ _ => by ring
lemma V1_le {x : Space} {r : ℝ} (r0 : 0 < r) (h : r + 6 ≤ ‖x‖) : V1 x ≤ 1 / r := by
  rw [← one_mul (1 / r)]; nth_rw 1 [← qn_sum]; rw [sum_mul]
  --> ⊢ V1 x ≤ ∑ i, qn i * (1 / r)
  exact sum_le_sum fun k _ => by have := qn_pos k; gcongr; /-> k : Fin 4;  x✝ : k ∈ univ;  this : 0 < qn k  ⊢ r ≤ ‖x - ax (zn k)‖ -/ linarith [norm_sub_norm_le x (ax (zn k)), zn_le k]
lemma V1_ge {x : Space} {r : ℝ} (r0 : 6 < ‖x‖) (h : ‖x‖ + 6 ≤ r) : 1 / r ≤ V1 x := by
  rw [← one_mul (1 / r)]; nth_rw 1 [← qn_sum]; rw [sum_mul]
  --> ⊢ ∑ i, qn i * (1 / r) ≤ V1 x
  exact sum_le_sum fun k _ => by have := qn_pos k; /-> k : Fin 4;  x✝ : k ∈ univ;  this : 0 < qn k  ⊢ qn k * (1 / r) ≤ qn k * (1 / ‖x - ax (zn k)‖) -/ gcongr <;> linarith [norm_sub_norm_le x (ax (zn k)), norm_sub_le x (ax (zn k)), zn_le k]

def Good (Z : ℝ) (σ : Fin N → Bool) : Prop := ∃ C : ℝ, ∀ᶠ R : ℝ in atTop, ∃ ψ, St σ (Ball R) ψ ∧ NN ψ = 1 ∧ QQ Z ψ ≤ EE Z σ Set.univ + C / R ^ 2
lemma add_el (hZ : N < Z) (σ : Fin (N + 1) → Bool) (i : Fin (N + 1)) (g : Good Z (σ ∘ i.succAbove)) :
    ∃ ψ, St σ Set.univ ψ ∧ NN ψ = 1 ∧ QQ Z ψ < EE Z (σ ∘ i.succAbove) Set.univ := by
  have Z0 : 0 < Z := lt_of_le_of_lt (Nat.cast_nonneg _) hZ
  obtain ⟨C, g⟩ := g
  --> C : ℝ
  --> g : ∀ᶠ (R : ℝ) in atTop, ∃ ψ, St (σ ∘ i.succAbove) (Ball R) ψ ∧ NN ψ = 1 ∧ QQ Z ψ ≤ EE Z (σ ∘ i.succAbove) Set.univ + C / R ^ 2
  obtain ⟨K, K4, hK⟩ := ((eventually_gt_atTop (4:ℝ)).and (eventually_gt_atTop (2 * (N + Z) / (Z - N)))).exists
  --> K : ℝ;  K4 : 4 < K;  hK : 2 * (↑N + Z) / (Z - ↑N) < K
  have K2 : 0 < K - 2 := by linarith
  have c0 : 0 < Z / (K + 2) - N / (K - 2) := by rw [div_lt_iff₀ (by linarith)] at hK; /-> hK : 2 * (↑N + Z) < K * (Z - ↑N) -/ rw [sub_pos, div_lt_div_iff₀] <;> linarith
  set m := ∫ x, bp x ^ 2; set k := ∫ x, K1 bp x
  have m0 : 0 < m := (bp_t.cc.pow 2).1.integral_pos_of_hasCompactSupport_nonneg_nonzero (bp_t.cc.pow 2).2 (fun x => sq_nonneg _) (x := 0) (by simp [bp.one_of_mem_closedBall (x := 0) (by simp [bp])])
  obtain ⟨R, ⟨φ, s, n, q⟩, R6, hR⟩ := (g.and ((eventually_gt_atTop 6).and (eventually_gt_atTop ((C + k / m) / (Z / (K + 2) - N / (K - 2)))))).exists
  --> R : ℝ;  φ : Cfg N → ℝ;  s : St (σ ∘ i.succAbove) (Ball R) φ;  n : NN φ = 1
  --> q : QQ Z φ ≤ EE Z (σ ∘ i.succAbove) Set.univ + C / R ^ 2;  R6 : 6 < R
  --> hR : (C + k / m) / (Z / (K + 2) - ↑N / (K - 2)) < R
  have R0 : 0 < R := by linarith
  let η (t : Space) := ch R (t - ax (K * R))
  have Tη : Test η := ⟨(ch_t R0).1.comp (by fun_prop), cs_comp (ch_t R0).2 _ (· + ax (K * R)) (by fun_prop) (by simp)⟩
  have sc (f : Space → ℝ) : ∫ t, f (R⁻¹ • (t - ax (K * R))) = R ^ 3 * ∫ t, f t := by
    rw [integral_sub_right_eq_self (fun t => f (R⁻¹ • t)), Measure.integral_comp_inv_smul_of_nonneg _ _ R0.le]; /-> ⊢ R ^ Module.finrank ℝ Space • ∫ (x : Space), f x ∂volume = R ^ 3 * ∫ (t : Space), f t -/ simp
  have i1 : HI volume (fun t => η t ^ 2) (R ^ 3 * m) := ⟨(Tη.cc.pow 2).int, sc (fun x => bp x ^ 2)⟩
  have i2 : HI volume (K1 η) (R ^ 3 * k / R ^ 2) := ⟨Tη.k1.int, by
    --> ⊢ ∫ (x : Space), K1 η x = R ^ 3 * k / R ^ 2
    rw [← sc, ← integral_div]; congr 1; ext t; rw [← ch_K]; /-> t : Space  ⊢ K1 η t = K1 (ch R) (t - ax (K * R)) -/ simp only [K1, Dv, η, add_sub_right_comm]⟩
  have sη (t) (h : η t ≠ 0) : K * R - R ≤ ‖t‖ ∧ ‖t‖ ≤ K * R + R := by
    have := abs_le.1 ((abs_norm_sub_norm_le _ _).trans (le_of_not_ge fun k => h (ch_0 R0 k)))
    --> this : -R ≤ ‖t‖ - ‖ax (K * R)‖ ∧ ‖t‖ - ‖ax (K * R)‖ ≤ R
    rw [ax_norm, abs_of_pos (by positivity)] at this; /-> this : -R ≤ ‖t‖ - K * R ∧ ‖t‖ - K * R ≤ R -/ constructor <;> linarith
  have sφ (y) (h : φ y ≠ 0) : ∀ j, ‖y j‖ ≤ R := by_contra fun k => h (s.s y k)
  let Ψ (x : Cfg (N + 1)) := η (x i) * φ (fun j => x (i.succAbove j))
  have eΨ (t y) : Ψ (ins i t y) = η t * φ y := by simp [Ψ]
  have T : Test Ψ := ⟨(Tη.1.comp (by fun_prop)).mul (s.t.1.comp (by fun_prop)), HasCompactSupport.intro (Ball_cpt (K * R + R)) fun x hx => by_contra fun h =>
    hx ((Fin.forall_iff_succAbove i).2 ⟨(sη _ (left_ne_zero_of_mul h)).2, fun j => (sφ _ (right_ne_zero_of_mul h) j).trans (by nlinarith)⟩)⟩
  have pr {f : Space → ℝ} {g : Cfg N → ℝ} {a b} (h : HI volume f a) (k : HI volume g b) : HI (volume.prod volume) (fun p : Space × Cfg N => f p.1 * g p.2) (a * b) :=
    ⟨h.1.mul_prod k.1, by rw [integral_prod_mul, h.2, k.2]⟩
  have n1 : NN Ψ = R ^ 3 * m := by rw [NN, ins_int i, (pr i1 s.t.nn).eq (fun p => by rw [eΨ]; ring), n, mul_one]
  have n2 := HI.le ⟨((ins_mp i).integrable_comp_emb (MeasurableEquiv.measurableEmbedding _)).2 (T.qq Z).1, (ins_int i _).symm⟩
    ((pr i1 (s.t.qq Z)).add (pr (i2.add (i1.mul (N * (1 / ((K - 2) * R)) - Z * (1 / ((K + 2) * R))))) s.t.nn)) fun ⟨t, y⟩ => by
      --> x✝ : Space × (Fin N → Space);  t : Space;  y : Fin N → Space
      --> ⊢ (ed Z Ψ ∘ ⇑(MeasurableEquiv.piFinSuccAbove (fun x => Space) i).symm) (t, y) ≤ η (t, y).1 ^ 2 * ed Z φ (t, y).2 + (K1 η (t, y).1 + (↑N * (1 / ((K - 2) * R)) - Z * (1 / ((K + 2) * R))) * η (t, y).1 ^ 2) * φ (t, y).2 ^ 2
      show ed Z Ψ (ins i t y) ≤ _
      --> ⊢ ed Z Ψ (ins i t y) ≤ …
      have e1 : ed Z (fun y => η t * φ y) y = η t ^ 2 * ed Z φ y := by simp only [ed, Kin, Ki, Dv_cmul, mul_pow, mul_div_assoc, ← mul_sum]; /-> ⊢ η t ^ 2 * ∑ i, ∑ i_1, Dv (ev i i_1) φ y ^ 2 / 2 + Pot Z y * (η t ^ 2 * φ y ^ 2) = η t ^ 2 * (∑ i, ∑ k, Dv (ev i k) φ y ^ 2 / 2 + Pot Z y * φ y ^ 2) -/ ring
      have e2 : K1 (fun t => η t * φ y) t = φ y ^ 2 * K1 η t := by simp only [mul_comm _ (φ y), K1, Dv_cmul, mul_pow, mul_div_assoc, ← mul_sum]
      simp only [ed_ins, Ki_ins, eΨ, e1, e2]
      --> ⊢ η t ^ 2 * ed Z φ y + φ y ^ 2 * K1 η t + (Rp i (ins i t y) - Z * V1 t) * (η t * φ y) ^ 2 ≤ η t ^ 2 * ed Z φ y + (K1 η t + … * η t ^ 2) * φ y ^ 2
      by_cases h1 : η t = 0
      --> h1 : η t = 0
      · simp [h1, mul_comm]
      --> h1 : ¬η t = 0
      by_cases h2 : φ y = 0
      --> h2 : φ y = 0
      · simp [h2]
      --> h2 : ¬φ y = 0
      obtain ⟨a, b⟩ := sη t h1
      --> a : K * R - R ≤ ‖t‖;  b : ‖t‖ ≤ K * R + R
      have v := V1_ge (x := t) (r := (K + 2) * R) (by nlinarith) (by linarith)
      --> v : 1 / ((K + 2) * R) ≤ V1 t
      have r : Rp i (ins i t y) ≤ N * (1 / ((K - 2) * R)) := by
        simp only [Rp, Fin.sum_univ_succAbove _ i, ins_same, ins_sa, sub_self, norm_zero, div_zero, zero_add]
        --> ⊢ ∑ x, 1 / ‖t - y x‖ ≤ ↑N * (1 / ((K - 2) * R))
        refine (sum_le_card_nsmul _ _ (1 / ((K - 2) * R)) fun j _ => ?_).trans (by simp)
        --> j : Fin N;  x✝ : j ∈ univ  ⊢ 1 / ‖t - y j‖ ≤ 1 / ((K - 2) * R)
        gcongr; /-> ⊢ (K - 2) * R ≤ ‖t - y j‖ -/ linarith [norm_sub_norm_le t (y j), sφ y h2 j]
      linear_combination (η t * φ y) ^ 2 * (r + Z * v)
  --> n2 : ∫ (x : Cfg (N + 1)), ed Z Ψ x ≤ R ^ 3 * m * QQ Z φ + (R ^ 3 * k / R ^ 2 + (↑N * (1 / ((K - 2) * R)) - Z * (1 / ((K + 2) * R))) * (R ^ 3 * m)) * NN φ
  obtain ⟨ψ, a, b, c⟩ := antisym (Z := Z) (σ := σ) (i := i) T (R := R) (fun a b ai bi ab e x => by
    --> a b : Fin (N + 1);  ai : a ≠ i;  bi : b ≠ i;  ab : a ≠ b;  e : σ a = σ b;  x : Fin (N + 1) → Space
    --> ⊢ Ψ (x ∘ ⇑(Equiv.swap a b)) = -Ψ x
    obtain ⟨a, rfl⟩ := Fin.exists_succAbove_eq ai; obtain ⟨b, rfl⟩ := Fin.exists_succAbove_eq bi
    --> a : Fin N;  ai : i.succAbove a ≠ i;  b : Fin N;  bi : i.succAbove b ≠ i
    --> ab : i.succAbove a ≠ i.succAbove b;  e : σ (i.succAbove a) = σ (i.succAbove b)
    --> ⊢ Ψ (x ∘ ⇑(Equiv.swap (i.succAbove a) (i.succAbove b))) = -Ψ x
    simp only [Ψ, ← mul_neg, ← s.a a b (by simpa using ab) e]
    --> ⊢ (η (… i) * φ fun j => (x ∘ ⇑(Equiv.swap (i.succAbove a) (i.succAbove b))) (i.succAbove j)) = η (x i) * φ ((fun j => x (i.succAbove j)) ∘ ⇑(Equiv.swap a b))
    simp [Function.comp_def, Equiv.swap_apply_of_ne_of_ne, Fin.succAbove_right_injective.swap_apply]) (fun x h =>
      ⟨by nlinarith [(sη _ (left_ne_zero_of_mul h)).1], fun j hj => by obtain ⟨a, rfl⟩ := Fin.exists_succAbove_eq hj; exact sφ _ (right_ne_zero_of_mul h) a⟩) (by rw [n1]; /-> ⊢ 0 < R ^ 3 * m -/ positivity)
  --> ψ : Cfg (N + 1) → ℝ;  a : St σ Set.univ ψ;  b : NN ψ = 1;  c : QQ Z ψ = QQ Z Ψ / NN Ψ
  refine ⟨ψ, a, b, ?_⟩
  --> ⊢ QQ Z ψ < EE Z (σ ∘ i.succAbove) Set.univ
  rw [c, n1, QQ]; rw [n] at n2; rw [div_lt_iff₀ c0] at hR
  --> hR : C + k / m < R * (Z / (K + 2) - ↑N / (K - 2))
  --> n2 : ∫ (x : Cfg (N + 1)), ed Z Ψ x ≤ R ^ 3 * m * QQ Z φ + … * 1
  --> ⊢ (∫ (x : Cfg (N + 1)), ed Z Ψ x) / (R ^ 3 * m) < EE Z (σ ∘ i.succAbove) Set.univ
  calc _ ≤ _ / (R ^ 3 * m) := div_le_div_of_nonneg_right n2 (by positivity)
    _ = QQ Z φ - C / R ^ 2 + (C + k / m - R * (Z / (K + 2) - N / (K - 2))) / R ^ 2 := by field_simp; /-> ⊢ R ^ 2 * m * QQ Z φ * (K - 2) * (K + 2) + (k * (K - 2) * (K + 2) + R * m * (↑N * (K + 2) - (K - 2) * Z)) = m * (K - 2) * (K + 2) * (R ^ 2 * QQ Z φ - C) + ((K - 2) * (K + 2) * (m * C + k) - R * m * ((K - 2) * Z - ↑N * (K + 2))) -/ ring
    _ < _ := by linarith [div_neg_of_neg_of_pos (sub_neg.2 hR) (pow_pos R0 2)]

def cut (R : ℝ) (x : Cfg N) : ℝ := ∏ i, ch R (x i)
lemma cut_0 {R : ℝ} (h : 0 < R) (x : Cfg N) (k : x ∉ Ball R) : cut R x = 0 := by
  obtain ⟨i, hi⟩ := not_forall.1 k; /-> i : Fin N;  hi : ¬‖x i‖ ≤ R -/ exact prod_eq_zero (mem_univ i) (ch_0 h (le_of_not_ge hi))
lemma cut_t {R : ℝ} (h : 0 < R) : Test (cut (N := N) R) := ⟨contDiff_prod fun i _ => (ch_t h).1.comp (by fun_prop), HasCompactSupport.intro (Ball_cpt R) (cut_0 h)⟩
lemma cut_sym (R : ℝ) : Sym (cut (N := N) R) := fun p x => Equiv.prod_comp p fun i => ch R (x i)
lemma cut_K : ∃ C, 0 < C ∧ ∀ R (x : Cfg N), Kin (cut R) x ≤ C / R ^ 2 := by
  obtain ⟨C, C0, h⟩ := (cut_t (N := N) one_pos).kin.bdd
  --> C : ℝ;  C0 : 0 < C;  h : ∀ (x : Cfg N), |Kin (cut 1) x| ≤ C
  refine ⟨C, C0, fun R x => ?_⟩
  --> R : ℝ;  x : Cfg N
  rw [show cut R = fun x : Cfg N => cut 1 (R⁻¹ • x) by ext; simp [cut, ch], div_eq_inv_mul]
  --> ⊢ Kin (fun x => cut 1 (R⁻¹ • x)) x ≤ (R ^ 2)⁻¹ * C
  simp only [Kin, Ki, Dv_scale (cut_t one_pos).1, mul_pow, mul_div_assoc, ← mul_sum, inv_pow]
  --> ⊢ (R ^ 2)⁻¹ * ∑ i, ∑ i_1, Dv (ev i i_1) (cut 1) (R⁻¹ • x) ^ 2 / 2 ≤ (R ^ 2)⁻¹ * C
  gcongr; /-> ⊢ ∑ i, ∑ i_1, Dv (ev i i_1) (cut 1) (R⁻¹ • x) ^ 2 / 2 ≤ C -/ exact le_of_abs_le (h _)
lemma good_of (hZ : 0 < Z) {σ : Fin (N + 1) → Bool} (ne : ∃ ψ, St σ Set.univ ψ ∧ NN ψ = 1) (l : ∀ i : Fin (N + 1), LB Z (σ ∘ i.succAbove) Set.univ E)
    (b : EE Z σ Set.univ < E) : Good Z σ := by
  obtain ⟨C, C0, hC⟩ := cut_K (N := N + 1)
  --> C : ℝ;  C0 : 0 < C;  hC : ∀ (R : ℝ) (x : Cfg (N + 1)), Kin (cut R) x ≤ C / R ^ 2
  obtain ⟨D, D0, hD⟩ := bp_t.k1.bdd
  --> D : ℝ;  D0 : 0 < D;  hD : ∀ (x : Space), |K1 (↑bp) x| ≤ D
  have l0 := EE_lb (σ := σ) (S := Set.univ) hZ
  --> l0 : LB Z σ Set.univ (EE Z σ Set.univ)
  refine ⟨4 * C, ?_⟩
  --> ⊢ ∀ᶠ (R : ℝ) in atTop, ∃ ψ, St σ (Ball R) ψ ∧ NN ψ = 1 ∧ QQ Z ψ ≤ EE Z σ Set.univ + 4 * C / R ^ 2
  filter_upwards [eventually_gt_atTop 24, eventually_gt_atTop (4 * (2 * E + 2 * (N + 1) * Z ^ 2 + (N + 1) * (4 * Z + D)) / (E - EE Z σ Set.univ))] with R R1 R2
  --> R : ℝ;  R1 : 24 < R
  --> R2 : 4 * (2 * E + 2 * (↑N + 1) * Z ^ 2 + (↑N + 1) * (4 * Z + D)) / (E - EE Z σ Set.univ) < R
  have R0 : 0 < R := by linarith
  let w (x : Space) := 1 - ch R x
  have hw : Sm w := contDiff_const.sub (ch_t R0).1
  have w0 (x) : 0 ≤ w x := sub_nonneg.2 bp.le_one
  have w1 (x) : w x ≤ 1 := sub_le_self _ bp.nonneg
  have wK (x) : K1 w x ≤ D / R ^ 2 := by
    rw [show K1 w x = K1 (ch R) x by simp [K1, w, Dv_csub], ch_K]; gcongr; /-> ⊢ K1 (↑bp) (R⁻¹ • x) ≤ D -/ exact le_of_abs_le (hD _)
  have T := cut_t (N := N + 1) R0; have T2 := T.mul T.1
  --> T : Test (cut R);  T2 : Test fun x => cut R x * cut R x
  obtain ⟨d1, p1, h1⟩ := apmin hZ isClosed_univ l0 (SW_sm hw) SW_sym ⟨(∑ _i : Fin (N + 1), 1) ^ 2 + ∑ _i : Fin (N + 1), D / R ^ 2, by positivity, fun x _ =>
    add_le_add (pow_le_pow_left₀ (sum_nonneg fun _ _ => w0 _) (sum_le_sum fun _ _ => w1 _) 2) (sum_le_sum fun i _ => by simp only [Ki, Dv_SW hw]; exact wK _)⟩ (show 0 < (E - EE Z σ Set.univ) / 20 by linarith)
  --> d1 : ℝ;  p1 : d1 > EE Z σ Set.univ
  --> h1 : ∀ (ψ : Cfg (N + 1) → ℝ), St σ Set.univ ψ → NN ψ = 1 → QQ Z ψ < d1 → BF Z (SW w) ψ ≤ (EE Z σ Set.univ * ∫ (x : Cfg (N + 1)), SW w x * ψ x ^ 2) + (E - EE Z σ Set.univ) / 20
  obtain ⟨M, M0, hM⟩ := ((T2.cc.pow 2).add T2.kin).bdd
  --> M : ℝ;  M0 : 0 < M
  --> hM : ∀ (x : Cfg (N + 1)), |(cut R x * cut R x) ^ 2 + Kin (fun x => cut R x * cut R x) x| ≤ M
  obtain ⟨d2, p2, h2⟩ := apmin hZ isClosed_univ l0 T2.1 (fun p x => by simp [cut_sym R p x]) ⟨M, M0.le, fun x _ => le_of_abs_le (hM x)⟩ (show 0 < C / R ^ 2 / 2 by positivity)
  --> d2 : ℝ;  p2 : d2 > EE Z σ Set.univ
  --> h2 : ∀ (ψ : Cfg (N + 1) → ℝ), St σ Set.univ ψ → NN ψ = 1 → QQ Z ψ < d2 → BF Z (fun x => cut R x * cut R x) ψ ≤ (EE Z σ Set.univ * ∫ (x : Cfg (N + 1)), cut R x * cut R x * ψ x ^ 2) + C / R ^ 2 / 2
  obtain ⟨ψ, s, n, q⟩ := EE_ap ne (lt_min b (lt_min p1 p2))
  --> ψ : Cfg (N + 1) → ℝ;  s : St σ Set.univ ψ;  n : NN ψ = 1;  q : QQ Z ψ < min E (min d1 d2)
  simp only [lt_min_iff] at q
  --> q : QQ Z ψ < E ∧ QQ Z ψ < d1 ∧ QQ Z ψ < d2
  have r := ((((s.t.qq 0).add (s.t.nn.mul ((N + 1) * (4 * Z + D)))).mul (-1 / R))).le (hi (Rw_int s.t hw Z)) fun x => by
    --> x : Cfg (N + 1)  ⊢ -1 / R * (ed 0 ψ x + (↑N + 1) * (4 * Z + D) * ψ x ^ 2) ≤ Rw Z w ψ x
    refine le_trans ?_ (sum_le_sum (f := fun i => -1 / R * (Ki i ψ x + (4 * Z + D) * ψ x ^ 2)) fun i _ => ?_)
    --> ⊢ -1 / R * (ed 0 ψ x + (↑N + 1) * (4 * Z + D) * ψ x ^ 2) ≤ ∑ i, -1 / R * (Ki i ψ x + (4 * Z + D) * ψ x ^ 2)
    · rw [← mul_sum]; refine mul_le_mul_of_nonpos_left ?_ (div_nonpos_of_nonpos_of_nonneg (by simp) R0.le)
      --> ⊢ ∑ i, (Ki i ψ x + (4 * Z + D) * ψ x ^ 2) ≤ ed 0 ψ x + (↑N + 1) * (4 * Z + D) * ψ x ^ 2
      simp [sum_add_distrib, ed, Kin]; /-> ⊢ ∑ x_1, Ki x_1 ψ x + (↑N + 1) * ((4 * Z + D) * ψ x ^ 2) ≤ ∑ x_1, Ki x_1 ψ x + Pot 0 x * ψ x ^ 2 + (↑N + 1) * (4 * Z + D) * ψ x ^ 2 -/ nlinarith [mul_nonneg (Pot0_nn x) (sq_nonneg (ψ x))]
    --> i : Fin (N + 1);  x✝ : i ∈ univ
    --> ⊢ -1 / R * (Ki i ψ x + (4 * Z + D) * ψ x ^ 2) ≤ w (x i) * (Ki i ψ x + (Rp i x - Z * V1 (x i)) * ψ x ^ 2) + ∑ k, Dv (e3 k) w (x i) * ψ x * Dv (ev i k) ψ x / 2
    have a : w (x i) * V1 (x i) ≤ 1 / (R / 4) := by
      rcases le_total ‖x i‖ (R / 2) with h | h
      --> h : ‖x i‖ ≤ R / 2
      · simp only [w, ch_1 R0 h, sub_self, zero_mul]; /-> ⊢ 0 ≤ 1 / (R / 4) -/ positivity
      --> h : R / 2 ≤ ‖x i‖
      · exact (mul_le_of_le_one_left (V1_nn _) (w1 _)).trans (V1_le (by positivity) (by linarith))
    have c : 0 ≤ w (x i) * (Ki i ψ x + Rp i x * ψ x ^ 2) := by have := w0 (x i); have := Ki_nn i ψ x; have := Rp_nn i x; /-> this✝¹ : 0 ≤ w (x i);  this✝ : 0 ≤ Ki i ψ x;  this : 0 ≤ Rp i x -/ positivity
    have d : -1 / R * (Ki i ψ x + R ^ 2 * K1 w (x i) * ψ x ^ 2) ≤ ∑ k, Dv (e3 k) w (x i) * ψ x * Dv (ev i k) ψ x / 2 := by
      simp only [Ki, K1, mul_sum, sum_mul, ← sum_add_distrib]
      --> ⊢ ∑ i_1, -1 / R * (Dv (ev i i_1) ψ x ^ 2 / 2 + R ^ 2 * (Dv (e3 i_1) w (x i) ^ 2 / 2) * ψ x ^ 2) ≤ …
      refine sum_le_sum fun k _ => ?_
      --> k : Fin 3;  x✝ : k ∈ univ
      --> ⊢ -1 / R * (Dv (ev i k) ψ x ^ 2 / 2 + R ^ 2 * (Dv (e3 k) w (x i) ^ 2 / 2) * ψ x ^ 2) ≤ …
      rw [div_mul_eq_mul_div, div_le_iff₀ R0]
      --> ⊢ -1 * … ≤ … * R
      nlinarith [sq_nonneg (Dv (ev i k) ψ x + R * Dv (e3 k) w (x i) * ψ x), sq_nonneg (Dv (ev i k) ψ x - R * Dv (e3 k) w (x i) * ψ x)]
    have e := (le_div_iff₀ (by positivity)).1 (wK (x i))
    --> e : K1 w (x i) * R ^ 2 ≤ D
    rw [one_div_div] at a
    --> a : w (x i) * V1 (x i) ≤ 4 / R
    linear_combination (Z * ψ x ^ 2) * a + c + d + (ψ x ^ 2 / R) * e
  --> r : -1 / R * (QQ 0 ψ + (↑N + 1) * (4 * Z + D) * NN ψ) ≤ ∫ (x : Cfg (N + 1)), Rw Z w ψ x
  have q0 := Q0_le s.t hZ
  --> q0 : QQ 0 ψ ≤ 2 * QQ Z ψ + 2 * ↑(N + 1) * Z ^ 2 * NN ψ
  rw [n] at r q0; rw [div_lt_iff₀ (by linarith)] at R2; push_cast at q0
  --> R2 : 4 * (2 * E + 2 * (↑N + 1) * Z ^ 2 + (↑N + 1) * (4 * Z + D)) < R * (E - EE Z σ Set.univ)
  --> r : -1 / R * (QQ 0 ψ + (↑N + 1) * (4 * Z + D) * 1) ≤ ∫ (x : Cfg (N + 1)), Rw Z w ψ x
  --> q0 : QQ 0 ψ ≤ 2 * QQ Z ψ + 2 * (↑N + 1) * Z ^ 2 * 1
  have r2 : -(E - EE Z σ Set.univ) / 4 ≤ ∫ x, Rw Z w ψ x := le_trans (by rw [div_mul_eq_mul_div, le_div_iff₀ R0]; linarith) r
  have t : ∫ x, SW w x * ψ x ^ 2 ≤ 3 / 10 := by nlinarith [h1 ψ s n q.2.1, removal s l hw w0]
  have s2 := s.mul T.1 (cut_sym R)
  --> s2 : St σ Set.univ fun x => cut R x * ψ x
  have nn := (s.t.nn.sub ((hi ((s.t.cc.pow 2).mull (SW_sm hw).continuous).int).mul 2)).le s2.t.nn fun x => by
    --> x : Cfg (N + 1)  ⊢ ψ x ^ 2 - 2 * (SW w x * ψ x ^ 2) ≤ (cut R x * ψ x) ^ 2
    have : 1 - SW w x ≤ cut R x := by
      unfold SW cut
      --> ⊢ 1 - ∑ i, w (x i) ≤ ∏ i, ch R (x i)
      induction (univ : Finset (Fin (N + 1))) using Finset.induction with
      --> ⊢ 1 - ∑ i ∈ ∅, w (x i) ≤ ∏ i ∈ ∅, ch R (x i)
      | empty => simp
      --> a : Fin (N + 1);  s : Finset (Fin (N + 1));  ha : a ∉ s
      --> ih : 1 - ∑ i ∈ s, w (x i) ≤ ∏ i ∈ s, ch R (x i)
      --> ⊢ 1 - ∑ i ∈ insert a s, w (x i) ≤ ∏ i ∈ insert a s, ch R (x i)
      | insert a s ha ih => rw [sum_insert ha, prod_insert ha, show ch R (x a) = 1 - w (x a) by simp [w]]; /-> ⊢ 1 - (w (x a) + ∑ x_1 ∈ s, w (x x_1)) ≤ (1 - w (x a)) * ∏ x_1 ∈ s, ch R (x x_1) -/ nlinarith [w0 (x a), w1 (x a), sum_nonneg fun i (_ : i ∈ s) => w0 (x i)]
    linear_combination (2 * ψ x ^ 2) * this + sq_nonneg ((cut R x - 1) * ψ x)
  --> nn : NN ψ - 2 * ∫ (x : Cfg (N + 1)), SW w x * ψ x ^ 2 ∂volume ≤ NN fun x => cut R x * ψ x
  have kk := (hi ((s.t.cc.pow 2).mull (Kin_cont T.1)).int).le (s.t.nn.mul (C / R ^ 2)) fun x => by gcongr; /-> x : Cfg (N + 1)  ⊢ Kin (cut R) x ≤ C / R ^ 2 -/ exact hC R x
  --> kk : ∫ (x : Cfg (N + 1)), Kin (cut R) x * ψ x ^ 2 ∂volume ≤ C / R ^ 2 * NN ψ
  rw [n] at nn kk
  --> nn : 1 - 2 * ∫ (x : Cfg (N + 1)), SW w x * ψ x ^ 2 ∂volume ≤ NN fun x => cut R x * ψ x
  --> kk : ∫ (x : Cfg (N + 1)), Kin (cut R) x * ψ x ^ 2 ∂volume ≤ C / R ^ 2 * 1
  obtain ⟨φ, a, b, c⟩ := St.norm (Z := Z) (S := Ball R) ⟨s2.t, s2.a, fun x hx => by simp [cut_0 R0 x hx]⟩ (by linarith)
  --> φ : Cfg (N + 1) → ℝ;  a : St σ (Ball R) φ;  b : NN φ = 1
  --> c : QQ Z φ = (QQ Z fun x => cut R x * ψ x) / NN fun x => cut R x * ψ x
  refine ⟨φ, a, b, ?_⟩
  --> ⊢ QQ Z φ ≤ EE Z σ Set.univ + 4 * C / R ^ 2
  have h3 := h2 ψ s n q.2.2
  --> h3 : BF Z (fun x => cut R x * cut R x) ψ ≤ (EE Z σ Set.univ * ∫ (x : Cfg (N + 1)), cut R x * cut R x * ψ x ^ 2) + C / R ^ 2 / 2
  rw [s2.t.nn.eq fun x => by ring] at h3
  --> h3 : BF Z (fun x => cut R x * cut R x) ψ ≤ (EE Z σ Set.univ * NN fun x => cut R x * ψ x) + C / R ^ 2 / 2
  rw [c, div_le_iff₀ (by linarith), ims s.t T.1, mul_div_assoc]
  --> ⊢ BF Z (fun x => cut R x * cut R x) ψ + ∫ (x : Cfg (N + 1)), Kin (cut R) x * ψ x ^ 2 ≤ (EE Z σ Set.univ + 4 * (C / R ^ 2)) * NN fun x => cut R x * ψ x
  nlinarith [show 0 < C / R ^ 2 by positivity]
lemma good_all (hZ : 0 < Z) : ∀ N : ℕ, N < Z + 1 → ∀ σ : Fin N → Bool, Good Z σ
  | 0, _, σ => ⟨0, Eventually.of_forall fun R => by
    --> ⊢ ∃ ψ, St σ (Ball R) ψ ∧ NN ψ = 1 ∧ QQ Z ψ ≤ EE Z σ Set.univ + 0 / R ^ 2
    have s : St σ (Ball R) (fun _ => 1) := ⟨⟨contDiff_const, HasCompactSupport.of_compactSpace _⟩, fun i => i.elim0, by simp [Ball]⟩
    --> s : St σ (Ball R) fun x => 1
    have z (ψ : Cfg 0 → ℝ) : QQ Z ψ = 0 := by simp [QQ, ed, Kin, Pot]
    refine ⟨_, s, by simp [NN, Measure.real, volume_pi], ?_⟩
    --> ⊢ (QQ Z fun x => 1) ≤ EE Z σ Set.univ + 0 / R ^ 2
    simp only [z, zero_div, add_zero]; /-> ⊢ 0 ≤ EE Z σ Set.univ -/ exact Real.sInf_nonneg (by simp +contextual [z, eq_comm])⟩
  | N + 1, h, σ => by
    --> ⊢ Good Z σ
    push_cast at h
    --> h : ↑N + 1 < Z + 1
    have A (i) := add_el (Z := Z) (by linarith) σ i (good_all hZ N (by linarith) _)
    --> A : ∀ (i : Fin (N + 1)), ∃ ψ, St σ Set.univ ψ ∧ NN ψ = 1 ∧ QQ Z ψ < EE Z (σ ∘ i.succAbove) Set.univ
    obtain ⟨i, hi⟩ := Finite.exists_min fun i : Fin (N + 1) => EE Z (σ ∘ i.succAbove) Set.univ
    --> i : Fin (N + 1)
    --> hi : ∀ (x : Fin (N + 1)), EE Z (σ ∘ i.succAbove) Set.univ ≤ EE Z (σ ∘ x.succAbove) Set.univ
    obtain ⟨ψ, a, b, c⟩ := A i
    --> ψ : Cfg (N + 1) → ℝ;  a : St σ Set.univ ψ;  b : NN ψ = 1
    --> c : QQ Z ψ < EE Z (σ ∘ i.succAbove) Set.univ
    exact good_of hZ ⟨ψ, a, b⟩ (fun j φ s => (mul_le_mul_of_nonneg_right (hi j) (NN_nn _)).trans (EE_lb hZ φ s)) ((EE_le hZ a b).trans_lt c)

def sg (N : ℕ) (i : Fin N) : Bool := decide (i.val < 5)
lemma bind (h : N < Z) : ∃ ψ, St (sg (N + 1)) Set.univ ψ ∧ NN ψ = 1 ∧ QQ Z ψ < EE Z (sg N) Set.univ := by
  have := add_el h (sg (N + 1)) (Fin.last N) (good_all (lt_of_le_of_lt (Nat.cast_nonneg _) h) N (by linarith) _)
  --> this : ∃ ψ, St (sg (N + 1)) Set.univ ψ ∧ NN ψ = 1 ∧ QQ Z ψ < EE Z (sg (N + 1) ∘ (Fin.last N).succAbove) Set.univ
  rwa [show sg (N + 1) ∘ (Fin.last N).succAbove = sg N by ext; simp [sg]] at this
lemma st_ne (N : ℕ) : ∃ ψ, St (sg (N + 1)) Set.univ ψ ∧ NN ψ = 1 := (bind (lt_add_one (N:ℝ))).imp fun _ h => ⟨h.1, h.2.1⟩
lemma coul_eq (x : Cfg N) : coulomb (scaled Z) x = Pot Z x := by
  have a : ∑ i, ∑ j ∈ Iio i, 1 / ‖x i - x j‖ = ∑ i, ∑ j ∈ Ioi i, 1 / ‖x i - x j‖ := by
    rw [sum_comm' (t' := univ) (s' := Ioi) (by simp)]; /-> ⊢ ∑ y, ∑ x_1 > y, 1 / ‖x x_1 - x y‖ = ∑ i, ∑ j > i, 1 / ‖x i - x j‖ -/ simp only [norm_sub_rev]
  have b (i) : Rp i x = ∑ j ∈ Iio i, 1 / ‖x i - x j‖ + ∑ j ∈ Ioi i, 1 / ‖x i - x j‖ := by
    rw [Rp, ← sum_union (disjoint_Ioi_Iio i).symm]
    --> ⊢ ∑ j, 1 / ‖x i - x j‖ = ∑ x_1 ∈ Iio i ∪ Ioi i, 1 / ‖x i - x x_1‖
    exact (sum_subset (subset_univ _) fun j _ h => by simp [show j = i by simp at h; omega]).symm
  simp only [coulomb, Pot, sum_sub_distrib]; congr 1
  --> ⊢ ∑ x_1, ∑ j < x_1, 1 / ‖x x_1 - x j‖ = ∑ x_1, Rp x_1 x / 2
  · simp only [← sum_div, b, sum_add_distrib]; /-> ⊢ ∑ x_1, ∑ j < x_1, 1 / ‖x x_1 - x j‖ = (∑ x_1, ∑ j < x_1, 1 / ‖x x_1 - x j‖ + ∑ x_1, ∑ j > x_1, 1 / ‖x x_1 - x j‖) / 2 -/ linarith
  --> ⊢ ∑ x_1, (List.map (fun n => n.1 / ‖x x_1 - n.2‖) (scaled Z)).sum = ∑ x_1, Z * V1 (x x_1)
  · refine sum_congr rfl fun i _ => ?_
    --> i : Fin N;  x✝ : i ∈ univ  ⊢ (List.map (fun n => n.1 / ‖x i - n.2‖) (scaled Z)).sum = Z * V1 (x i)
    simp [scaled, nuclei, V1, Fin.sum_univ_four, qn, zn, ax]; /-> ⊢ Z * 4 / 9 / ‖x i - !₂[0, 0, 2.266]‖ + (Z * 3 / 9 / ‖x i - !₂[0, 0, -2.683]‖ + (Z / 9 / ‖x i - !₂[0, 0, -5.932]‖ + Z / 9 / ‖x i - !₂[0, 0, 4.916]‖)) = Z * (4 / 9 * ‖x i - !₂[0, 0, 2.266]‖⁻¹ + 3 / 9 * ‖x i - !₂[0, 0, -2.683]‖⁻¹ + 9⁻¹ * ‖x i - !₂[0, 0, -5.932]‖⁻¹ + 9⁻¹ * ‖x i - !₂[0, 0, 4.916]‖⁻¹) -/ ring
lemma ground_eq (hZ : 0 < Z) : (molecule (N + 1) 5 (scaled Z)).groundEnergy = EE Z (sg (N + 1)) Set.univ + nuclearRepulsion (scaled Z) := by
  have a (ψ) : (molecule (N + 1) 5 (scaled Z)).IsState ψ ↔ St (sg (N + 1)) Set.univ ψ ∧ NN ψ = 1 := by
    have : Pauli 5 ψ ↔ Anti (sg _) ψ := by simp [Pauli, Anti, sg]
    --> this : Pauli 5 ψ ↔ Anti (sg (N + 1)) ψ
    exact ⟨fun ⟨a, b, c, d⟩ => ⟨⟨⟨a, b⟩, this.1 c, by simp⟩, d⟩, fun ⟨a, d⟩ => ⟨a.t.1, a.t.2, this.2 a.a, d⟩⟩
  refine Eq.trans ?_ ((OrderIso.addRight (nuclearRepulsion (scaled Z))).map_csInf' (Set.Nonempty.image _ (st_ne N)) ⟨_, by rintro _ ⟨φ, ⟨a, b⟩, rfl⟩; exact EE_le hZ a b⟩).symm
  --> ⊢ … = sInf (⇑(OrderIso.addRight (nuclearRepulsion (scaled Z))) '' QQ Z '' fun x => St (sg (N + 1)) Set.univ x ∧ NN x = 1)
  simp only [Particles.groundEnergy, a]; congr 1; refine Eq.trans ?_ (Set.image_image _ _ _).symm
  --> ⊢ (molecule (N + 1) 5 (scaled Z)).energy '' {ψ | St (sg (N + 1)) Set.univ ψ ∧ NN ψ = 1} = (fun x => … (QQ Z x)) '' …
  apply Set.image_congr; intro ψ h
  --> ψ : (Fin (N + 1) → Space) → ℝ;  h : ψ ∈ {ψ | St (sg (N + 1)) Set.univ ψ ∧ NN ψ = 1}
  --> ⊢ (molecule (N + 1) 5 (scaled Z)).energy ψ = (OrderIso.addRight (nuclearRepulsion (scaled Z))) (QQ Z ψ)
  refine (((h.1.t.qq Z).add (h.1.t.nn.mul (nuclearRepulsion (scaled Z)))).eq (fun x => ?_)).trans (by simp [h.2])
  --> x : Cfg (N + 1)
  --> ⊢ kinetic (molecule (N + 1) 5 (scaled Z)).mass ψ x + (molecule (N + 1) 5 (scaled Z)).potential x * ψ x ^ 2 = ed Z ψ x + nuclearRepulsion (scaled Z) * ψ x ^ 2
  simp only [molecule, kinetic, coul_eq, ed, Kin, Ki, Dv_fd h.1.t.1, ev, e3, mul_one]; /-> ⊢ ∑ x_1, ∑ x_2, (fderiv ℝ ψ x) (Pi.single x_1 (EuclideanSpace.single x_2 1)) ^ 2 / 2 + (Pot Z x + nuclearRepulsion (scaled Z)) * ψ x ^ 2 = ∑ i, ∑ x_1, (fderiv ℝ ψ x) (Pi.single i (EuclideanSpace.single x_1 1)) ^ 2 / 2 + Pot Z x * ψ x ^ 2 + … -/ ring
theorem zhislin (h : 9 < Z) : (molecule 10 5 (scaled Z)).groundEnergy < (molecule 9 5 (scaled Z)).groundEnergy := by
  have hZ : 0 < Z := by linarith
  obtain ⟨ψ, a, b, c⟩ := bind (N := 9) (Z := Z) (by simpa)
  --> ψ : Cfg (9 + 1) → ℝ;  a : St (sg (9 + 1)) Set.univ ψ;  b : NN ψ = 1
  --> c : QQ Z ψ < EE Z (sg 9) Set.univ
  rw [ground_eq hZ, ground_eq hZ]; /-> ⊢ EE Z (sg (9 + 1)) Set.univ + nuclearRepulsion (scaled Z) < EE Z (sg (8 + 1)) Set.univ + nuclearRepulsion (scaled Z) -/ linarith [EE_le hZ a b]
lemma lb9 (l : LB Z (sg 9) Set.univ E) (i : Fin 10) : LB Z (sg 10 ∘ i.succAbove) Set.univ E :=
  l.perm (if i.val < 5 then Fin.revPerm else 1) (by revert i; /-> ⊢ ∀ (i : Fin 10) (i_1 j : Fin 9), sg 9 ((if ↑i < 5 then Fin.revPerm else 1) i_1) = sg 9 ((if ↑i < 5 then Fin.revPerm else 1) j) → (sg 10 ∘ i.succAbove) i_1 = (sg 10 ∘ i.succAbove) j -/ decide +kernel)
def NoBind (Z : ℝ) : Prop := EE Z (sg 9) Set.univ ≤ EE Z (sg 10) Set.univ
theorem final {a b : ℝ} (hb : 9 < b) (h : ∀ Z, 0 < Z → Z ≤ a → NoBind Z) : Claim a ∧ ¬Claim b := by
  have m : (9 + b) / 2 ∈ {Z : ℝ | 0 < Z ∧ (molecule 10 5 (scaled Z)).groundEnergy < (molecule 9 5 (scaled Z)).groundEnergy} := ⟨by linarith, zhislin (by linarith)⟩
  refine ⟨le_csInf ⟨_, m⟩ fun Z ⟨hZ, k⟩ => le_of_not_ge fun n => ?_, not_le.2 ((csInf_le ⟨0, fun _ h => h.1.le⟩ m).trans_lt (by linarith))⟩
  --> Z : ℝ
  --> x✝ : Z ∈ {Z | 0 < Z ∧ (molecule 10 5 (scaled Z)).groundEnergy < (molecule 9 5 (scaled Z)).groundEnergy}
  --> hZ : 0 < Z;  k : (molecule 10 5 (scaled Z)).groundEnergy < (molecule 9 5 (scaled Z)).groundEnergy
  --> n : Z ≤ a  ⊢ False
  rw [ground_eq hZ, ground_eq hZ] at k; have := h Z hZ n; unfold NoBind at this; /-> k : EE Z (sg (9 + 1)) Set.univ + nuclearRepulsion (scaled Z) < EE Z (sg (8 + 1)) Set.univ + nuclearRepulsion (scaled Z);  this : EE Z (sg 9) Set.univ ≤ EE Z (sg 10) Set.univ -/ linarith
end BB
end

noncomputable section
namespace BB
open MeasureTheory Finset Filter Topology

def Ex (t C f a b : ℝ) : Prop := |a| ≤ C ∧ |b| ≤ C ∧ ∃ r, |r| ≤ C ∧ f = a + t * b + t ^ 2 * r
lemma aadd {a b A B : ℝ} (h : |a| ≤ A) (k : |b| ≤ B) : |a + b| ≤ A + B := (abs_add_le _ _).trans (add_le_add h k)
lemma amul {a b A B : ℝ} (h : |a| ≤ A) (k : |b| ≤ B) : |a * b| ≤ A * B := by
  rw [abs_mul]; exact mul_le_mul h k (abs_nonneg _) ((abs_nonneg _).trans h)
section
variable {t C D f g a b c d M : ℝ}
lemma Ex.cg (h : Ex t C f a b) (l : C ≤ D) (e : g = f) (e1 : c = a) (e2 : d = b) : Ex t D g c d := by
  obtain ⟨h1, h2, r, h3, h4⟩ := h; subst e e1 e2; /-> r : ℝ;  h3 : |r| ≤ C;  h1 : |c| ≤ C;  h2 : |d| ≤ C;  h4 : g = c + t * d + t ^ 2 * r -/ exact ⟨h1.trans l, h2.trans l, r, h3.trans l, h4⟩
lemma Ex.add (h : Ex t C f a b) (k : Ex t D g c d) : Ex t (C + D) (f + g) (a + c) (b + d) := by
  obtain ⟨h1, h2, r, h3, rfl⟩ := h; obtain ⟨k1, k2, s, k3, rfl⟩ := k
  --> h1 : |a| ≤ C;  h2 : |b| ≤ C;  r : ℝ;  h3 : |r| ≤ C;  k1 : |c| ≤ D;  k2 : |d| ≤ D;  s : ℝ
  --> k3 : |s| ≤ D  ⊢ Ex t (C + D) (a + t * b + t ^ 2 * r + (c + t * d + t ^ 2 * s)) (a + c) (b + d)
  exact ⟨aadd h1 k1, aadd h2 k2, _, aadd h3 k3, by ring⟩
lemma Ex.cm (h : Ex t C f a b) (k : |c| ≤ D) : Ex t (D * C) (c * f) (c * a) (c * b) := by
  obtain ⟨h1, h2, r, h3, rfl⟩ := h
  --> h1 : |a| ≤ C;  h2 : |b| ≤ C;  r : ℝ;  h3 : |r| ≤ C
  --> ⊢ Ex t (D * C) (c * (a + t * b + t ^ 2 * r)) (c * a) (c * b)
  exact ⟨amul k h1, amul k h2, _, amul k h3, by ring⟩
lemma Ex.pm (h : Ex t C f a b) (k : 0 ≤ c) : Ex t (c * C) (c * f) (c * a) (c * b) := h.cm (abs_of_nonneg k).le
lemma Ex.sub (h : Ex t C f a b) (k : Ex t D g c d) : Ex t (C + D) (f - g) (a - c) (b - d) :=
  (h.add (k.cm (c := -1) (D := 1) (by simp))).cg (by simp) (by ring) (by ring) (by ring)
lemma Ex.mul (h : Ex t C f a b) (k : Ex t D g c d) (t1 : |t| ≤ 1) : Ex t (6 * C * D) (f * g) (a * c) (a * d + b * c) := by
  obtain ⟨h1, h2, r, h3, rfl⟩ := h; obtain ⟨k1, k2, s, k3, rfl⟩ := k
  --> h1 : |a| ≤ C;  h2 : |b| ≤ C;  r : ℝ;  h3 : |r| ≤ C;  k1 : |c| ≤ D;  k2 : |d| ≤ D;  s : ℝ
  --> k3 : |s| ≤ D
  --> ⊢ Ex t (6 * C * D) ((a + t * b + t ^ 2 * r) * (c + t * d + t ^ 2 * s)) (a * c) (a * d + b * c)
  have := (abs_nonneg _).trans (amul h1 k1)
  --> this : 0 ≤ C * D
  exact ⟨(amul h1 k1).trans (by linarith), (aadd (amul h1 k2) (amul h2 k1)).trans (by linarith), _,
    (aadd (aadd (amul h1 k3) (aadd (amul h2 k2) (amul h3 k1))) (amul t1 (aadd (aadd (amul h2 k3) (amul h3 k2)) (amul t1 (amul h3 k3))))).trans (by linarith), by ring⟩
lemma Ex.sum {ι : Type*} (s : Finset ι) {C f a b : ι → ℝ} (h : ∀ i, Ex t (C i) (f i) (a i) (b i)) : Ex t (∑ i ∈ s, C i) (∑ i ∈ s, f i) (∑ i ∈ s, a i) (∑ i ∈ s, b i) := by
  classical
  induction s using Finset.induction with
  --> ⊢ Ex t (∑ i ∈ ∅, C i) (∑ i ∈ ∅, f i) (∑ i ∈ ∅, a i) (∑ i ∈ ∅, b i)
  | empty => simp [Ex]
  --> i : ι;  ha : i ∉ s;  ih : Ex t (∑ i ∈ s, C i) (∑ i ∈ s, f i) (∑ i ∈ s, a i) (∑ i ∈ s, b i)
  --> ⊢ Ex t (∑ i ∈ insert i s, C i) (∑ i ∈ insert i s, f i) (∑ i ∈ insert i s, a i) (∑ i ∈ insert i s, b i)
  | insert i s ha ih => simpa [sum_insert ha] using (h i).add ih
lemma Ex.prod {ι : Type*} (s : Finset ι) {f b : ι → ℝ} (h : ∀ i, Ex t C (f i) 1 (b i)) (t1 : |t| ≤ 1) : Ex t ((6 * C) ^ s.card) (∏ i ∈ s, f i) 1 (∑ i ∈ s, b i) := by
  classical
  induction s using Finset.induction with
  --> ⊢ Ex t ((6 * C) ^ #∅) (∏ i ∈ ∅, f i) 1 (∑ i ∈ ∅, b i)
  | empty => exact ⟨by simp, by simp, 0, by simp⟩
  --> i : ι;  ha : i ∉ s;  ih : Ex t ((6 * C) ^ #s) (∏ i ∈ s, f i) 1 (∑ i ∈ s, b i)
  --> ⊢ Ex t ((6 * C) ^ #(insert i s)) (∏ i ∈ insert i s, f i) 1 (∑ i ∈ insert i s, b i)
  | insert i s ha ih => exact ((h i).mul ih t1).cg (by simp [ha, pow_succ']) (by simp [ha]) (by simp) (by simp [ha, add_comm])
lemma Ex.det (L : Space →L[ℝ] Space) (A : Fin 3 → Fin 3 → ℝ) (h : ∀ k l, L (e3 l) k = e3 l k + t * A k l) (b : ∀ k l, |A k l| ≤ M) (m : 1 ≤ M) (t1 : |t| ≤ 1) :
    Ex t (216 * M ^ 3) L.det 1 (∑ k, A k k) := by
  have e (k l) : Ex t M (L (e3 l) k) (e3 l k) (A k l) := ⟨le_trans (by simp [e3]; split <;> simp) m, b k l, 0, by simp; linarith, by simp [h]⟩
  have p (i j k) := ((e 0 i).mul (e 1 j) t1).mul (e 2 k) t1
  --> p : ∀ (i j k : Fin 3), Ex t (6 * (6 * M * M) * M) ((L (e3 i)).ofLp 0 * (L (e3 j)).ofLp 1 * (L (e3 k)).ofLp 2) ((e3 i).ofLp 0 * (e3 j).ofLp 1 * (e3 k).ofLp 2) ((e3 i).ofLp 0 * (e3 j).ofLp 1 * A 2 k + ((e3 i).ofLp 0 * A 1 j + A 0 i * (e3 j).ofLp 1) * (e3 k).ofLp 2)
  refine ((((((p 0 1 2).sub (p 0 2 1)).sub (p 1 0 2)).add (p 1 2 0)).add (p 2 0 1)).sub (p 2 1 0)).cg (by linarith) ?_ (by simp [e3]) (by simp [e3, Fin.sum_univ_three]; /-> ⊢ A 0 0 + A 1 1 + A 2 2 = A 2 2 + (A 1 1 + A 0 0) -/ ring)
  --> ⊢ L.det = (L (e3 0)).ofLp 0 * (L (e3 1)).ofLp 1 * (L (e3 2)).ofLp 2 - (L (e3 0)).ofLp 0 * (L (e3 2)).ofLp 1 * (L (e3 1)).ofLp 2 - (L (e3 1)).ofLp 0 * (L (e3 0)).ofLp 1 * (L (e3 2)).ofLp 2 + (L (e3 1)).ofLp 0 * (L (e3 2)).ofLp 1 * (L (e3 0)).ofLp 2 + (L (e3 2)).ofLp 0 * (L (e3 0)).ofLp 1 * (L (e3 1)).ofLp 2 - (L (e3 2)).ofLp 0 * (L (e3 1)).ofLp 1 * (L (e3 0)).ofLp 2
  rw [ContinuousLinearMap.det, ← LinearMap.det_toMatrix (EuclideanSpace.basisFun (Fin 3) ℝ).toBasis, Matrix.det_fin_three]
  simp [LinearMap.toMatrix_apply, e3]
lemma Ex.kin (A : Fin 3 → Fin 3 → ℝ) (p q : Fin 3 → ℝ) (h : ∀ l, p l = q l + t * ∑ k, A k l * q k) (b : ∀ k l, |A k l| ≤ M) (m : 1 ≤ M) (t0 : 0 < t) (tm : t * M ≤ 1 / 6) :
    Ex t (6000 * M ^ 4 * ∑ l, p l ^ 2 / 2) (∑ l, q l ^ 2 / 2) (∑ l, p l ^ 2 / 2) (-∑ k, ∑ l, A k l * p k * p l) := by
  have L {q : Fin 3 → ℝ} {m} (h : ∀ k, |q k| ≤ m) (l) : |∑ k, A k l * q k| ≤ 3 * (M * m) :=
    (abs_sum_le_sum_abs _ _).trans ((sum_le_sum fun k _ => amul (b k l) (h k)).trans (by simp))
  obtain ⟨j, hj⟩ := Finite.exists_max fun k => |q k|
  --> j : Fin 3;  hj : ∀ (x : Fin 3), |q x| ≤ |q j|
  have ta := (abs_of_pos t0).le
  --> ta : |t| ≤ t
  have q0 := abs_nonneg (q j)
  --> q0 : 0 ≤ |q j|
  have tq := mul_le_mul_of_nonneg_right tm q0
  --> tq : t * M * |q j| ≤ 1 / 6 * |q j|
  have hp (l) : |p l| ≤ 2 * |q j| := by rw [h]; /-> ⊢ |q l + t * ∑ k, A k l * q k| ≤ 2 * |q j| -/ exact (aadd (hj l) (amul ta (L hj l))).trans (by linarith)
  have hq : |q j| ≤ 2 * |p j| := by
    have := abs_sub (p j) (t * ∑ k, A k j * q k)
    --> this : |p j - t * ∑ k, A k j * q k| ≤ |p j| + |t * ∑ k, A k j * q k|
    rw [show p j - t * ∑ k, A k j * q k = q j by rw [h]; ring] at this
    --> this : |q j| ≤ |p j| + |t * ∑ k, A k j * q k|
    linarith [amul ta (L hj j)]
  have m1 := mul_le_mul_of_nonneg_right m q0
  --> m1 : 1 * |q j| ≤ M * |q j|
  have m2 := mul_le_mul_of_nonneg_left m1 (show 0 ≤ M by linarith)
  --> m2 : M * (1 * |q j|) ≤ M * (M * |q j|)
  have e (l) : Ex t (9 * M ^ 2 * |q j|) (q l) (p l) (-∑ k, A k l * p k) :=
    ⟨by linarith [hp l], by rw [abs_neg]; linarith [L hp l], _, (L (L hj) l).trans (by linarith), by simp only [h, Fin.sum_univ_three]; /-> l : Fin 3  ⊢ (long) -/ ring⟩
  refine ((Ex.sum univ fun l => (e l).mul (e l) (by nlinarith)).pm (c := 1 / 2) (by norm_num)).cg ?_ ?_ ?_ ?_
  --> ⊢ 1 / 2 * ∑ i, 6 * (9 * M ^ 2 * |q j|) * (9 * M ^ 2 * |q j|) ≤ 6000 * M ^ 4 * ∑ l, p l ^ 2 / 2
  · have h1 : p j ^ 2 / 2 ≤ ∑ l, p l ^ 2 / 2 := single_le_sum (f := fun l => p l ^ 2 / 2) (fun _ _ => by positivity) (mem_univ j)
    have h2 : 729 * |q j| ^ 2 ≤ 6000 * ∑ l, p l ^ 2 / 2 := by linarith [pow_le_pow_left₀ q0 hq 2, sq_abs (p j), sq_nonneg (p j)]
    rw [Fin.sum_univ_three]
    --> ⊢ 1 / 2 * (… + 6 * (9 * M ^ 2 * |q j|) * (9 * M ^ 2 * |q j|) + 6 * (9 * M ^ 2 * |q j|) * (9 * M ^ 2 * |q j|)) ≤ 6000 * M ^ 4 * ∑ l, p l ^ 2 / 2
    linarith [mul_le_mul_of_nonneg_left h2 (show 0 ≤ M ^ 4 by positivity)]
  --> ⊢ ∑ l, q l ^ 2 / 2 = 1 / 2 * ∑ i, q i * q i
  all_goals simp only [Fin.sum_univ_three]; ring
def cf (U D : Space) : ℝ := inner ℝ U D / ‖D‖ ^ 3
lemma Ex.coul (U D : Space) (h : ‖U‖ ≤ M * ‖D‖) (m : 1 ≤ M) (t0 : 0 < t) (tm : t * M ≤ 1 / 6) : Ex t (6000 * M ^ 4 * (1 / ‖D‖)) (1 / ‖D + t • U‖) (1 / ‖D‖) (-cf U D) := by
  by_cases z : D = 0
  --> z : D = 0
  · have : U = 0 := by simpa [z] using h
    simp [z, this, Ex, cf]
  --> z : ¬D = 0
  have d0 := norm_pos_iff.2 z
  --> d0 : 0 < ‖D‖
  have e1 := abs_norm_sub_norm_le (D + t • U) D
  --> e1 : |‖D + t • U‖ - ‖D‖| ≤ ‖D + t • U - D‖
  have e2 := norm_add_sq_real D (t • U)
  --> e2 : ‖D + t • U‖ ^ 2 = ‖D‖ ^ 2 + 2 * inner ℝ D (t • U) + ‖t • U‖ ^ 2
  have e3 := abs_real_inner_le_norm U D
  --> e3 : |inner ℝ U D| ≤ ‖U‖ * ‖D‖
  have u0 := norm_nonneg U
  --> u0 : 0 ≤ ‖U‖
  simp only [add_sub_cancel_left, norm_smul, Real.norm_of_nonneg t0.le, inner_smul_right, real_inner_comm U D] at e1 e2
  --> e1 : |‖D + t • U‖ - ‖D‖| ≤ t * ‖U‖
  --> e2 : ‖D + t • U‖ ^ 2 = ‖D‖ ^ 2 + 2 * (t * inner ℝ U D) + (t * ‖U‖) ^ 2
  unfold cf
  --> ⊢ Ex t (6000 * M ^ 4 * (1 / ‖D‖)) (1 / ‖D + t • U‖) (1 / ‖D‖) (-(inner ℝ U D / ‖D‖ ^ 3))
  generalize ‖D + t • U‖ = e at *; generalize ‖D‖ = d at *; generalize ‖U‖ = u at *; generalize inner ℝ U D = a at *
  --> e d : ℝ;  d0 : 0 < d;  u : ℝ;  u0 : 0 ≤ u;  h : u ≤ M * d;  e1 : |e - d| ≤ t * u;  a : ℝ
  --> e3 : |a| ≤ u * d;  e2 : e ^ 2 = d ^ 2 + 2 * (t * a) + (t * u) ^ 2
  --> ⊢ Ex t (6000 * M ^ 4 * (1 / d)) (1 / e) (1 / d) (-(a / d ^ 3))
  have ed : d / 2 ≤ e := by nlinarith [(abs_le.1 e1).1]
  have e0 : 0 < e := by linarith
  have m2 : M ≤ M ^ 2 := by nlinarith
  have m4 : M ^ 2 ≤ M ^ 4 := pow_le_pow_right₀ m (by norm_num)
  suffices Ex t (6000 * M ^ 4) (d / e) 1 (-(a / d ^ 2)) from (this.pm (c := 1 / d) (by positivity)).cg (by linarith) (by field_simp) (by ring) (by field_simp)
  have b1 : |(e - d) / (t * d)| ≤ M := by rw [abs_div, abs_of_pos (mul_pos t0 d0), div_le_iff₀ (by positivity)]; /-> ⊢ |e - d| ≤ M * (t * d) -/ nlinarith
  have b2 : |u / d| ≤ M := by rwa [abs_of_nonneg (by positivity), div_le_iff₀ d0]
  have b3 : |(e + 2 * d) / (2 * e)| ≤ 3 := by rw [abs_of_nonneg (by positivity), div_le_iff₀ (by positivity)]; /-> ⊢ e + 2 * d ≤ 3 * (2 * e) -/ linarith
  refine ⟨by rw [abs_one]; linarith, le_trans (b := M) ?_ (by linarith), _, (aadd (amul (amul b1 b1) b3) (amul (amul b2 b2) (show |(-1 / 2 : ℝ)| ≤ 1 by norm_num [abs_le]))).trans (by linarith), ?_⟩
  --> ⊢ |(-(a / d ^ 2))| ≤ M
  · rw [abs_neg, abs_div, abs_sq, div_le_iff₀ (by positivity)]; /-> ⊢ |a| ≤ M * d ^ 2 -/ nlinarith
  --> ⊢ d / e = 1 + t * -(a / d ^ 2) + t ^ 2 * ((e - d) / (t * d) * ((e - d) / (t * d)) * ((e + 2 * d) / (2 * e)) + u / d * (u / d) * (-1 / 2))
  · field_simp; /-> ⊢ d ^ 3 * 2 = e * (d ^ 2 + -(t * a)) * 2 + ((e - d) ^ 2 * (e + d * 2) + -(e * t ^ 2 * u ^ 2)) -/ linear_combination (-e) * e2
end
variable {N : ℕ} {Z E : ℝ}
lemma cov (h : Space ≃ₜ Space) (L : Space → Space →L[ℝ] Space) (hL : ∀ y, HasFDerivAt h (L y) y) (p : ∀ y, 0 < (L y).det) {f : Cfg N → ℝ} {a} (I : HI volume f a) :
    HI volume (fun x : Cfg N => (∏ i, (L (x i)).det) * f (fun i => h (x i))) a := by
  have b : Function.Bijective (fun (x : Cfg N) i => h (x i)) := h.bijective.comp_left
  have d (x : Cfg N) (_ : x ∈ Set.univ) : HasFDerivWithinAt (fun (x : Cfg N) i => h (x i)) (ContinuousLinearMap.pi fun i => (L (x i)).comp (.proj i)) Set.univ x :=
    (hasFDerivAt_pi.2 fun i => (hL (x i)).comp x (hasFDerivAt_apply i x)).hasFDerivWithinAt
  have A := integral_image_eq_integral_abs_det_fderiv_smul volume .univ d b.1.injOn f
  --> A : ∫ (x : Cfg N) in (fun x i => h (x i)) '' Set.univ, f x = ∫ (x : Cfg N) in Set.univ, |(ContinuousLinearMap.pi fun i => L (x i) ∘SL ContinuousLinearMap.proj i).det| • f fun i => h (x i)
  have B := integrableOn_image_iff_integrableOn_abs_det_fderiv_smul volume .univ d b.1.injOn f
  --> B : IntegrableOn f ((fun x i => h (x i)) '' Set.univ) volume ↔ IntegrableOn (fun x => |(ContinuousLinearMap.pi fun i => L (x i) ∘SL ContinuousLinearMap.proj i).det| • f fun i => h (x i)) Set.univ volume
  simp only [Set.image_univ_of_surjective b.2, Measure.restrict_univ, integrableOn_univ, ContinuousLinearMap.det_pi, abs_prod, abs_of_pos (p _), smul_eq_mul] at A B
  --> A : ∫ (x : Cfg N), f x = ∫ (x : Cfg N), (∏ x_1, (L (x x_1)).det) * f fun i => h (x i)
  --> B : Integrable f volume ↔ Integrable (fun x => (∏ x_1, (L (x x_1)).det) * f fun i => h (x i)) volume
  exact ⟨B.1 I.1, A ▸ I.2⟩
abbrev VF := Fin 3 → Space → ℝ
def vec (v : VF) (y : Space) : Space := WithLp.toLp 2 fun k => v k y
def dvg (v : VF) (y : Space) : ℝ := ∑ k, Dv (e3 k) (v k) y
def KV (v : VF) (y : Space) (p : Fin 3 → ℝ) : ℝ := ∑ k, ∑ l, Dv (e3 l) (v k) y * p k * p l
def YV (v : VF) (y : Space) : ℝ := ∑ k, qn k * cf (vec v y) (y - ax (zn k))
def Hv (Z : ℝ) (v : VF) (ψ : Cfg N → ℝ) (x : Cfg N) : ℝ :=
  ∑ i, (KV v (x i) (fun k => Dv (ev i k) ψ x) + ((∑ j, cf (vec v (x i) - vec v (x j)) (x i - x j)) / 2 - Z * YV v (x i)) * ψ x ^ 2)
structure OkV (v : VF) : Prop where
  s : ∀ k, Sm (v k)
  z : ∀ n k, v k (ax (zn n)) = 0
  t : ∀ y : Space, 70 ≤ ‖y‖ → ∃ c, 0 ≤ c ∧ ∀ k, v k y = -c * y k
variable {v : VF} {σ : Fin N → Bool} {R : ℝ}
lemma dvg_sm (h : ∀ k, Sm (v k)) : Sm (dvg v) := ContDiff.sum fun k _ => Dv_sm (h k) _
lemma small (M : ℝ) {e : ℝ} (h : 0 < e) : ∀ᶠ t in 𝓝[>] (0:ℝ), t * M ≤ e :=
  ((continuous_mul_const M).tendsto' 0 0 (by simp)).mono_left nhdsWithin_le_nhds (eventually_le_nhds h)
def HV1 (Z E R : ℝ) (σ : Fin N → Bool) (v : VF) : Prop := ∃ K, 0 ≤ K ∧ ∀ᶠ t in 𝓝[>] (0:ℝ), ∀ ψ, St σ (Ball R) ψ → ∃ G a, HI volume G a ∧ 0 ≤ a ∧
  ∀ x, G x ≤ ed Z ψ x - E * ψ x ^ 2 + t * (SW (dvg v) x * (ed Z ψ x - E * ψ x ^ 2) - Hv Z v ψ x) + t ^ 2 * K * (ed (-Z) ψ x + |E| * ψ x ^ 2)
lemma hv0 (hZ : 0 < Z) (o : OkV v) (cs : HasCompactSupport (vec v)) (hR : 71 ≤ R) (l : LB Z σ (Ball R) E) : HV1 Z E R σ v := by
  have sv : Sm (vec v) := contDiff_euclidean.2 o.s
  obtain ⟨M1, lp⟩ := sv.lipschitzWith_of_hasCompactSupport cs (by simp)
  --> M1 : NNReal;  lp : LipschitzWith M1 (vec v)
  obtain ⟨M2, bd⟩ := sv.continuous.bounded_above_of_compact_support cs
  --> M2 : ℝ;  bd : ∀ (x : Space), ‖vec v x‖ ≤ M2
  obtain ⟨M, m, m1, m2⟩ : ∃ M : ℝ, 1 ≤ M ∧ M1 ≤ M ∧ M2 ≤ M := ⟨max 1 (max M1 M2), by simp, by simp, by simp⟩
  have dv (y) := (sv.differentiable (by simp) y).hasFDerivAt
  --> dv : ∀ (y : Space), HasFDerivAt (vec v) (fderiv ℝ (vec v) y) y
  have eA (y k l) : fderiv ℝ (vec v) y (e3 l) k = Dv (e3 l) (v k) y := by
    rw [Dv_fd (o.s k), HasFDerivAt.fderiv (f := v k) ((EuclideanSpace.proj k : Space →L[ℝ] ℝ).hasFDerivAt.comp y (dv y))]; /-> ⊢ ((fderiv ℝ (vec v) y) (e3 l)).ofLp k = (EuclideanSpace.proj k ∘SL fderiv ℝ (vec v) y) (e3 l) -/ rfl
  have bA (y k l) : |Dv (e3 l) (v k) y| ≤ M := by
    rw [← eA]; /-> ⊢ |((fderiv ℝ (vec v) y) (e3 l)).ofLp k| ≤ M -/ exact (PiLp.norm_apply_le (fderiv ℝ (vec v) y (e3 l)) k).trans ((ContinuousLinearMap.unit_le_opNorm _ _ (by simp [e3])).trans ((norm_fderiv_le_of_lipschitz ℝ lp).trans m1))
  have lip (x y) : ‖vec v x - vec v y‖ ≤ M * ‖x - y‖ := (lp.norm_sub_le x y).trans (by gcongr)
  refine ⟨6 * (6 * (216 * M ^ 3)) ^ N * (6000 * M ^ 4), by positivity, ?_⟩
  --> ⊢ ∀ᶠ (t : ℝ) in 𝓝[>] 0, ∀ (ψ : Cfg N → ℝ), St σ (Ball R) ψ → ∃ G a, HI volume G a ∧ 0 ≤ a ∧ ∀ (x : Cfg N), G x ≤ ed Z ψ x - E * ψ x ^ 2 + t * (SW (dvg v) x * (ed Z ψ x - E * ψ x ^ 2) - Hv Z v ψ x) + t ^ 2 * (6 * (6 * (216 * M ^ 3)) ^ N * (6000 * M ^ 4)) * (ed (-Z) ψ x + |E| * ψ x ^ 2)
  filter_upwards [self_mem_nhdsWithin, small M (e := 1 / 6) (by norm_num), small (216 * M ^ 3) (e := 1 / 6) (by norm_num)] with t (t0 : 0 < t) tm td ψ s
  --> t : ℝ;  t0 : 0 < t;  tm : t * M ≤ 1 / 6;  td : t * (216 * M ^ 3) ≤ 1 / 6;  ψ : Cfg N → ℝ
  --> s : St σ (Ball R) ψ
  have ta := (abs_of_pos t0).le
  --> ta : |t| ≤ t
  have t1 : |t| ≤ 1 := by nlinarith
  have ap : ApproximatesLinearOn (fun y => y + t • vec v y) (ContinuousLinearEquiv.refl ℝ Space : Space →L[ℝ] Space) Set.univ (1 / 6) := fun x _ y _ => by
    --> x : Space;  x✝¹ : x ∈ Set.univ;  y : Space;  x✝ : y ∈ Set.univ
    --> ⊢ ‖(fun y => y + t • vec v y) x - (fun y => y + t • vec v y) y - ↑(ContinuousLinearEquiv.refl ℝ Space) (x - y)‖ ≤ ↑(1 / 6) * ‖x - y‖
    rw [show x + t • vec v x - (y + t • vec v y) - (ContinuousLinearEquiv.refl ℝ Space : Space →L[ℝ] Space) (x - y) = t • (vec v x - vec v y) by simp; module, norm_smul, Real.norm_of_nonneg t0.le]
    --> ⊢ t * ‖vec v x - vec v y‖ ≤ ↑(1 / 6) * ‖x - y‖
    push_cast; /-> ⊢ t * ‖vec v x - vec v y‖ ≤ 1 / 6 * ‖x - y‖ -/ nlinarith [lip x y, norm_nonneg (x - y)]
  obtain ⟨h, eh⟩ : ∃ h : Space ≃ₜ Space, ⇑h = fun y => y + t • vec v y := ⟨ap.toHomeomorph _ (.inr (by simp; norm_num)), rfl⟩
  let L (y) : Space →L[ℝ] Space := .id ℝ _ + t • fderiv ℝ (vec v) y
  have hL (y) : HasFDerivAt h (L y) y := by rw [eh]; /-> ⊢ HasFDerivAt (fun y => y + t • vec v y) (L y) y -/ exact (hasFDerivAt_id y).add ((dv y).const_smul t)
  have eL (y k l) : L y (e3 l) k = e3 l k + t * Dv (e3 l) (v k) y := by simp [L, eA]
  have X (y) := Ex.det (L y) _ (eL y) (bA y) m t1
  --> X : ∀ (y : Space), Ex t (216 * M ^ 3) (L y).det 1 (∑ k, Dv (e3 k) (v k) y)
  have p (y) : 0 < (L y).det := by
    obtain ⟨-, a, r, b, c⟩ := X y
    --> a : |∑ k, Dv (e3 k) (v k) y| ≤ 216 * M ^ 3;  r : ℝ;  b : |r| ≤ 216 * M ^ 3
    --> c : (L y).det = 1 + t * ∑ k, Dv (e3 k) (v k) y + t ^ 2 * r
    linarith [(abs_le.1 (amul ta a)).1, (abs_le.1 (amul t1 (amul ta b))).1]
  have si : Sm h.symm := h.contDiff_symm (f₀' := fun y => (L y).toContinuousLinearEquivOfDetNeZero (p y).ne') (by simpa using hL) (by rw [eh]; /-> ⊢ ContDiff ℝ ↑⊤ fun y => y + t • vec v y -/ fun_prop)
  let φ (x : Cfg N) := ψ fun i => h.symm (x i)
  have eφ (x : Cfg N) : φ (fun i => h (x i)) = ψ x := by simp [φ]
  have st : St σ (Ball R) φ := by
    refine ⟨⟨s.t.1.comp (by fun_prop), cs_comp s.t.2 _ (fun x i => h (x i)) (by fun_prop) (by simp)⟩, fun i j a b x => s.a i j a b (fun i => h.symm (x i)), fun x hx => s.s _ fun k => hx fun i => ?_⟩
    --> x : Cfg N;  hx : x ∉ Ball R;  k : (fun i => h.symm (x i)) ∈ Ball R;  i : Fin N  ⊢ ‖x i‖ ≤ R
    have k := k i
    --> k : ‖(fun i => h.symm (x i)) i‖ ≤ R
    rw [← h.apply_symm_apply (x i)]
    --> ⊢ ‖h (h.symm (x i))‖ ≤ R
    beta_reduce at k
    --> k : ‖h.symm (x i)‖ ≤ R
    generalize h.symm (x i) = y at k
    --> y : Space;  k : ‖y‖ ≤ R  ⊢ ‖h y‖ ≤ R
    have b : ‖t • vec v y‖ ≤ 1 := by rw [norm_smul, Real.norm_of_nonneg t0.le]; /-> ⊢ t * ‖vec v y‖ ≤ 1 -/ nlinarith [bd y]
    rw [eh]
    --> ⊢ ‖(fun y => y + t • vec v y) y‖ ≤ R
    rcases le_total ‖y‖ 70 with a | a
    --> a : ‖y‖ ≤ 70
    · linarith [norm_add_le y (t • vec v y)]
    --> a : 70 ≤ ‖y‖
    obtain ⟨c, c0, e⟩ := o.t y a
    --> c : ℝ;  c0 : 0 ≤ c;  e : ∀ (k : Fin 3), v k y = -c * y.ofLp k
    have e : t • vec v y = -((t * c) • y) := by ext k; simp [vec, e]; /-> k : Fin 3  ⊢ t * (c * y.ofLp k) = t * c * y.ofLp k -/ ring
    have tc : 0 ≤ t * c := by positivity
    rw [e, norm_neg, norm_smul, Real.norm_of_nonneg tc] at b
    --> b : t * c * ‖y‖ ≤ 1
    beta_reduce
    --> ⊢ ‖y + t • vec v y‖ ≤ R
    rw [e, show y + -((t * c) • y) = (1 - t * c) • y by module, norm_smul, Real.norm_of_nonneg (by nlinarith)]; /-> ⊢ (1 - t * c) * ‖y‖ ≤ R -/ nlinarith
  refine ⟨_, _, cov h L hL p ((st.t.qq Z).sub (st.t.nn.mul E)), sub_nonneg.2 (l φ st), fun x => ?_⟩
  --> x : Cfg N  ⊢ (∏ i, (L (x i)).det) * ((ed Z φ fun i => h (x i)) - E * (φ fun i => h (x i)) ^ 2) ≤ …
  have pq (i l) : Dv (ev i l) ψ x = Dv (ev i l) φ (fun i => h (x i)) + t * ∑ k, Dv (e3 l) (v k) (x i) * Dv (ev i k) φ (fun i => h (x i)) := by
    have d := (st.t.1.differentiable (by simp) _).hasFDerivAt.comp x (hasFDerivAt_pi.2 fun i => (hL (x i)).comp x (hasFDerivAt_apply i x))
    --> d : HasFDerivAt (φ ∘ fun x i => (⇑h ∘ fun f => f i) x) ((fderiv ℝ φ fun i => (⇑h ∘ fun f => f i) x) ∘SL ContinuousLinearMap.pi fun i => L (x i) ∘SL ContinuousLinearMap.proj i) x
    simp only [Function.comp_def, eφ] at d
    --> d : HasFDerivAt (fun x => ψ x) ((fderiv ℝ φ fun i => h (x i)) ∘SL …) x
    simp only [Dv_fd s.t.1, Dv_fd st.t.1, d.fderiv, ← smul_eq_mul, ← map_smul, ← map_sum, ← map_add, ContinuousLinearMap.comp_apply]
    --> ⊢ (fderiv ℝ φ fun i => h (x i)) ((ContinuousLinearMap.pi fun i => L (x i) ∘SL ContinuousLinearMap.proj i) (ev i l)) = (fderiv ℝ φ fun i => h (x i)) (ev i l + t • ∑ x_1, Dv (e3 l) (v x_1) (x i) • ev i x_1)
    congr 1; ext j k
    --> j : Fin N;  k : Fin 3  ⊢ (… (ev i l) j).ofLp k = (… j).ofLp k
    by_cases e : j = i
    --> e : j = i
    · simp [ev, e, eL]; /-> ⊢ Dv (e3 l) (v k) (x i) = ∑ x_1, Dv (e3 l) (v x_1) (x i) * (e3 x_1).ofLp k ∨ t = 0 -/ simp [e3, Pi.single_apply]
    --> e : ¬j = i
    · simp [ev, e]
  clear_value φ
  have P (i j) : Ex t (6000 * M ^ 4 * (1 / ‖x i - x j‖)) (1 / ‖h (x i) - h (x j)‖) _ _ := (Ex.coul _ _ (lip (x i) (x j)) m t0 tm).cg le_rfl (by rw [eh]; congr 2; module) rfl rfl
  --> P : ∀ (i j : Fin N), Ex t (6000 * M ^ 4 * (1 / ‖x i - x j‖)) (1 / ‖h (x i) - h (x j)‖) (1 / ‖x i - x j‖) (-cf (vec v (x i) - vec v (x j)) (x i - x j))
  have Q (i k) : Ex t (6000 * M ^ 4 * (qn k * (1 / ‖x i - ax (zn k)‖))) (qn k * (1 / ‖h (x i) - ax (zn k)‖)) _ _ :=
    ((Ex.coul (vec v (x i)) (x i - ax (zn k)) (by simpa [show vec v (ax (zn k)) = 0 by ext; simp [vec, o.z]] using lip (x i) (ax (zn k))) m t0 tm).pm (qn_pos k).le).cg (by linarith) (by rw [eh]; congr 3; module) rfl rfl
  --> Q : ∀ (i : Fin N) (k : Fin 4), Ex t (6000 * M ^ 4 * (qn k * (1 / ‖x i - ax (zn k)‖))) (qn k * (1 / ‖h (x i) - ax (zn k)‖)) (qn k * (1 / ‖x i - ax (zn k)‖)) (qn k * -cf (vec v (x i)) (x i - ax (zn k)))
  have T : Ex t (6000 * M ^ 4 * ed (-Z) ψ x) (ed Z φ fun i => h (x i)) (ed Z ψ x) (-Hv Z v ψ x) := by
    simp only [ed, Kin, Pot, sum_mul, ← sum_add_distrib, eφ]
    --> ⊢ Ex t (6000 * M ^ 4 * ∑ x_1, (Ki x_1 ψ x + (Rp x_1 x / 2 - -Z * V1 (x x_1)) * ψ x ^ 2)) (∑ x_1, ((Ki x_1 φ fun i => h (x i)) + ((Rp x_1 fun i => h (x i)) / 2 - Z * V1 (h (x x_1))) * ψ x ^ 2)) (∑ x_1, (Ki x_1 ψ x + (Rp x_1 x / 2 - Z * V1 (x x_1)) * ψ x ^ 2)) (-Hv Z v ψ x)
    rw [mul_sum, Hv, ← sum_neg_distrib]
    --> ⊢ Ex t (∑ i, 6000 * M ^ 4 * (Ki i ψ x + (Rp i x / 2 - -Z * V1 (x i)) * ψ x ^ 2)) … … (∑ x_1, -((KV v (x x_1) fun k => Dv (ev x_1 k) ψ x) + ((∑ j, cf (vec v (x x_1) - vec v (x j)) (x x_1 - x j)) / 2 - Z * YV v (x x_1)) * ψ x ^ 2))
    refine Ex.sum _ fun i => ((Ex.kin _ _ _ (pq i) (bA (x i)) m t0 tm).add ((((Ex.sum univ (P i)).pm (c := 1 / 2) (by norm_num)).sub ((Ex.sum univ (Q i)).pm hZ.le)).pm (sq_nonneg (ψ x)))).cg (le_of_eq ?_) ?_ ?_ ?_
    --> i : Fin N
    --> ⊢ 6000 * M ^ 4 * ∑ l, Dv (ev i l) ψ x ^ 2 / 2 + ψ x ^ 2 * (1 / 2 * ∑ i_1, 6000 * M ^ 4 * (1 / ‖x i - x i_1‖) + Z * ∑ i_1, 6000 * M ^ 4 * (qn i_1 * (1 / ‖x i - ax (zn i_1)‖))) = …
    all_goals simp only [Ki, Rp, V1, KV, YV, ← mul_sum, mul_neg, sum_neg_distrib]; ring
  have U : Ex t (6000 * M ^ 4 * (|E| * ψ x ^ 2)) (E * ψ x ^ 2) (E * ψ x ^ 2) 0 :=
    ⟨by rw [abs_mul, abs_sq]; exact le_mul_of_one_le_left (by positivity) (by linarith [one_le_pow₀ m (n := 4)]), by rw [abs_zero]; positivity, 0, by rw [abs_zero]; positivity, by simp⟩
  obtain ⟨-, -, r, a, b⟩ := (Ex.prod univ (fun i => X (x i)) t1).mul (T.sub U) t1
  --> r : ℝ
  --> a : |r| ≤ 6 * (6 * (216 * M ^ 3)) ^ #univ * (6000 * M ^ 4 * ed (-Z) ψ x + 6000 * M ^ 4 * (|E| * ψ x ^ 2))
  --> b : (∏ i, (L (x i)).det) * ((ed Z φ fun i => h (x i)) - E * ψ x ^ 2) = 1 * (ed Z ψ x - E * ψ x ^ 2) + t * (1 * (-Hv Z v ψ x - 0) + (∑ i, ∑ k, Dv (e3 k) (v k) (x i)) * (ed Z ψ x - E * ψ x ^ 2)) + t ^ 2 * r
  rw [eφ, b]
  --> ⊢ 1 * (ed Z ψ x - E * ψ x ^ 2) + t * (1 * (-Hv Z v ψ x - 0) + (∑ i, ∑ k, Dv (e3 k) (v k) (x i)) * (ed Z ψ x - E * ψ x ^ 2)) + t ^ 2 * r ≤ …
  simp only [card_univ, Fintype.card_fin, SW, dvg] at a ⊢
  --> a : |r| ≤ 6 * (6 * (216 * M ^ 3)) ^ N * (6000 * M ^ 4 * ed (-Z) ψ x + 6000 * M ^ 4 * (|E| * ψ x ^ 2))
  --> ⊢ … ≤ ed Z ψ x - E * ψ x ^ 2 + t * ((∑ i, ∑ k, Dv (e3 k) (v k) (x i)) * (ed Z ψ x - E * ψ x ^ 2) - Hv Z v ψ x) + …
  linarith [mul_le_mul_of_nonneg_left (abs_le.1 a).2 (sq_nonneg t)]
lemma hv1 (hZ : 0 < Z) (o : OkV v) (hR : 71 ≤ R) (l : LB Z σ (Ball R) E) : HV1 Z E R σ v := by
  have r0 : 0 < 4 * R := by linarith
  let u : VF := fun k y => ch (4 * R) y * v k y
  obtain ⟨K, K0, h⟩ := hv0 (v := u) hZ ⟨fun k => (ch_t r0).1.mul (o.s k), by simp [u, o.z], fun y hy => by
    --> y : Space;  hy : 70 ≤ ‖y‖  ⊢ ∃ c, 0 ≤ c ∧ ∀ (k : Fin 3), u k y = -c * y.ofLp k
    obtain ⟨c, c0, e⟩ := o.t y hy
    --> c : ℝ;  c0 : 0 ≤ c;  e : ∀ (k : Fin 3), v k y = -c * y.ofLp k
    exact ⟨ch (4 * R) y * c, mul_nonneg bp.nonneg c0, fun k => by simp [u, e]; /-> k : Fin 3  ⊢ ch (4 * R) y * (c * y.ofLp k) = ch (4 * R) y * c * y.ofLp k -/ ring⟩⟩
    ((ch_t r0).2.mono fun y hy e => hy (by ext; simp [vec, u, e])) hR l
  --> K : ℝ;  K0 : 0 ≤ K
  --> h : ∀ᶠ (t : ℝ) in 𝓝[>] 0, ∀ (ψ : Cfg N → ℝ), St σ (Ball R) ψ → ∃ G a, HI volume G a ∧ 0 ≤ a ∧ ∀ (x : Cfg N), G x ≤ ed Z ψ x - E * ψ x ^ 2 + t * (SW (dvg u) x * (ed Z ψ x - E * ψ x ^ 2) - Hv Z u ψ x) + t ^ 2 * K * (ed (-Z) ψ x + |E| * ψ x ^ 2)
  refine ⟨K, K0, h.mono fun t h ψ s => ?_⟩
  --> t : ℝ
  --> h : ∀ (ψ : Cfg N → ℝ), St σ (Ball R) ψ → ∃ G a, HI volume G a ∧ 0 ≤ a ∧ ∀ (x : Cfg N), G x ≤ ed Z ψ x - E * ψ x ^ 2 + t * (SW (dvg u) x * (ed Z ψ x - E * ψ x ^ 2) - Hv Z u ψ x) + t ^ 2 * K * (ed (-Z) ψ x + |E| * ψ x ^ 2)
  --> ψ : Cfg N → ℝ;  s : St σ (Ball R) ψ
  --> ⊢ ∃ G a, HI volume G a ∧ 0 ≤ a ∧ ∀ (x : Cfg N), G x ≤ ed Z ψ x - E * ψ x ^ 2 + t * (SW (dvg v) x * (ed Z ψ x - E * ψ x ^ 2) - Hv Z v ψ x) + t ^ 2 * K * (ed (-Z) ψ x + |E| * ψ x ^ 2)
  obtain ⟨G, a, I, a0, h⟩ := h ψ s
  --> G : Cfg N → ℝ;  a : ℝ;  I : HI volume G a;  a0 : 0 ≤ a
  --> h : ∀ (x : Cfg N), G x ≤ ed Z ψ x - E * ψ x ^ 2 + t * (SW (dvg u) x * (ed Z ψ x - E * ψ x ^ 2) - Hv Z u ψ x) + t ^ 2 * K * (ed (-Z) ψ x + |E| * ψ x ^ 2)
  refine ⟨G, a, I, a0, fun x => (h x).trans_eq ?_⟩
  --> x : Cfg N
  --> ⊢ ed Z ψ x - E * ψ x ^ 2 + t * (SW (dvg u) x * (ed Z ψ x - E * ψ x ^ 2) - Hv Z u ψ x) + … = ed Z ψ x - E * ψ x ^ 2 + t * (SW (dvg v) x * (ed Z ψ x - E * ψ x ^ 2) - Hv Z v ψ x) + t ^ 2 * K * (ed (-Z) ψ x + |E| * ψ x ^ 2)
  by_cases b : x ∈ Ball R
  --> b : x ∈ Ball R
  · have e (k i) : u k =ᶠ[𝓝 (x i)] v k := by
      filter_upwards [(continuous_norm.tendsto (x i)).eventually (eventually_le_nhds (show ‖x i‖ < 4 * R / 2 by linarith [b i]))] with y hy
      --> y : Space;  hy : ‖y‖ ≤ 4 * R / 2  ⊢ u k y = v k y
      simp [u, ch_1 r0 hy]
    have d (k i l) : Dv l (u k) (x i) = Dv l (v k) (x i) := by rw [Dv_fd (o.s k), Dv_fd (f := u k) ((ch_t r0).1.mul (o.s k)), (e k i).fderiv_eq]
    simp only [SW, dvg, Hv, KV, YV, vec, d, (e _ _).eq_of_nhds]
  --> b : x ∉ Ball R
  · simp [Hv, KV, ed, Kin, Ki, s.s x b, Dv_zero s.t.1 (Ball_cpt R).isClosed s.s _ b]
def Pos (f : Cfg N → ℝ) : Prop := ∃ G a, HI volume G a ∧ 0 ≤ a ∧ ∀ᵐ x, G x ≤ f x
def Tot (Z : ℝ) (w : Space → ℝ) (v : VF) (ψ : Cfg N → ℝ) (x : Cfg N) : ℝ :=
  Rw Z w ψ x + Hv Z v ψ x + ∑ i, ∑ k, Dv (e3 k) (dvg v) (x i) * ψ x * Dv (ev i k) ψ x / 2
theorem hyper {w : Space → ℝ} (hZ : 0 < Z) (o : OkV v) (hw : Sm w) (w0 : ∀ x, 0 < w x) (H : ∀ ψ : Cfg 10 → ℝ, Test ψ → Pos (Tot Z w v ψ)) : NoBind Z := by
  unfold NoBind
  --> ⊢ EE Z (sg 9) Set.univ ≤ EE Z (sg 10) Set.univ
  by_contra! b
  --> b : EE Z (sg 10) Set.univ < EE Z (sg 9) Set.univ  ⊢ False
  obtain ⟨φ, s, n, q⟩ := EE_ap (st_ne 9) b
  --> φ : Cfg (9 + 1) → ℝ;  s : St (sg (9 + 1)) Set.univ φ;  n : NN φ = 1
  --> q : QQ Z φ < EE Z (sg 9) Set.univ
  obtain ⟨R0, hR⟩ := s.t.ball
  --> R0 : ℝ;  hR : ∀ x ∉ Ball R0, φ x = 0
  obtain ⟨R, r0, r1⟩ := exists_ge_ge R0 71
  --> R : ℝ;  r0 : R0 ≤ R;  r1 : 71 ≤ R
  have s' : St (sg 10) (Ball R) φ := ⟨s.t, s.a, fun x h => hR x fun k => h fun i => (k i).trans r0⟩
  have e := (EE_le hZ s' n).trans_lt q
  --> e : EE Z (sg 10) (Ball R) < EE Z (sg 9) Set.univ
  have l := EE_lb (σ := sg 10) (S := Ball R) hZ
  --> l : LB Z (sg 10) (Ball R) (EE Z (sg 10) (Ball R))
  have ap := fun E => EE_ap (N := 10) (Z := Z) (E := E) ⟨φ, s', n⟩
  --> ap : ∀ (E : ℝ), EE Z (sg 10) (Ball R) < E → ∃ ψ, St (sg 10) (Ball R) ψ ∧ NN ψ = 1 ∧ QQ Z ψ < E
  generalize EE Z (sg 10) (Ball R) = E at e l ap
  --> E : ℝ;  e : E < EE Z (sg 9) Set.univ;  l : LB Z (sg 10) (Ball R) E
  --> ap : ∀ (E_1 : ℝ), E < E_1 → ∃ ψ, St (sg 10) (Ball R) ψ ∧ NN ψ = 1 ∧ QQ Z ψ < E_1
  obtain ⟨m, m0, hm⟩ := (Ball_cpt (N := 10) R).exists_forall_le' (SW_sm hw).continuous.continuousOn (a := 0) fun x _ => sum_pos (fun i _ => w0 _) univ_nonempty
  --> m : ℝ;  m0 : 0 < m;  hm : ∀ b ∈ Ball R, m ≤ SW w b
  obtain ⟨ε, e0, ee⟩ : ∃ ε, 0 < ε ∧ (EE Z (sg 9) Set.univ - E) * m = 4 * ε := ⟨_, div_pos (mul_pos (sub_pos.2 e) m0) four_pos, by ring⟩
  have A {w : Space → ℝ} (hw : Sm w) := apmin hZ (Ball_cpt R).isClosed l (SW_sm hw) SW_sym (by
    --> hw✝ : ContDiff ℝ (↑⊤) w✝;  w0 : ∀ (x : Space), 0 < w✝ x
    --> H : ∀ (ψ : Cfg 10 → ℝ), Test ψ → Pos (Tot Z w✝ v ψ);  hm : ∀ b ∈ Ball R, m ≤ SW w✝ b
    --> ⊢ ∃ M, 0 ≤ M ∧ ∀ x ∈ Ball R, SW w x ^ 2 + Kin (SW w) x ≤ M
    obtain ⟨M, hM⟩ := (Ball_cpt R).bddAbove_image (((SW_sm (N := 10) hw).continuous.pow 2).add (Kin_cont (SW_sm hw))).continuousOn
    --> M : ℝ;  hM : M ∈ upperBounds ((SW w ^ 2 + Kin (SW w)) '' Ball R)
    exact ⟨|M|, abs_nonneg _, fun x hx => (hM ⟨x, hx, rfl⟩).trans (le_abs_self _)⟩) e0
  --> A : ∀ {w : Space → ℝ}, ContDiff ℝ (↑⊤) w → ∃ δ > E, ∀ (ψ : Cfg 10 → ℝ), St (sg 10) (Ball R) ψ → NN ψ = 1 → QQ Z ψ < δ → BF Z (SW w) ψ ≤ (E * ∫ (x : Cfg 10), SW w x * ψ x ^ 2) + ε
  obtain ⟨d1, p1, h1⟩ := A hw
  --> d1 : ℝ;  p1 : d1 > E
  --> h1 : ∀ (ψ : Cfg 10 → ℝ), St (sg 10) (Ball R) ψ → NN ψ = 1 → QQ Z ψ < d1 → BF Z (SW w) ψ ≤ (E * ∫ (x : Cfg 10), SW w x * ψ x ^ 2) + ε
  obtain ⟨d2, p2, h2⟩ := A (dvg_sm o.s)
  --> d2 : ℝ;  p2 : d2 > E
  --> h2 : ∀ (ψ : Cfg 10 → ℝ), St (sg 10) (Ball R) ψ → NN ψ = 1 → QQ Z ψ < d2 → BF Z (SW (dvg v)) ψ ≤ (E * ∫ (x : Cfg 10), SW (dvg v) x * ψ x ^ 2) + ε
  obtain ⟨K, K0, h⟩ := hv1 hZ o r1 l
  --> K : ℝ;  K0 : 0 ≤ K
  --> h : ∀ᶠ (t : ℝ) in 𝓝[>] 0, ∀ (ψ : Cfg 10 → ℝ), St (sg 10) (Ball R) ψ → ∃ G a, HI volume G a ∧ 0 ≤ a ∧ ∀ (x : Cfg 10), G x ≤ ed Z ψ x - E * ψ x ^ 2 + t * (SW (dvg v) x * (ed Z ψ x - E * ψ x ^ 2) - Hv Z v ψ x) + t ^ 2 * K * (ed (-Z) ψ x + |E| * ψ x ^ 2)
  obtain ⟨t, h, (t0 : 0 < t), tk⟩ := (h.and (eventually_mem_nhdsWithin.and (small (K * (3 * (E + 1) + 40 * Z ^ 2 + |E|)) e0))).exists
  --> t : ℝ
  --> h : ∀ (ψ : Cfg 10 → ℝ), St (sg 10) (Ball R) ψ → ∃ G a, HI volume G a ∧ 0 ≤ a ∧ ∀ (x : Cfg 10), G x ≤ ed Z ψ x - E * ψ x ^ 2 + t * (SW (dvg v) x * (ed Z ψ x - E * ψ x ^ 2) - Hv Z v ψ x) + t ^ 2 * K * (ed (-Z) ψ x + |E| * ψ x ^ 2)
  --> t0 : 0 < t;  tk : t * (K * (3 * (E + 1) + 40 * Z ^ 2 + |E|)) ≤ ε
  obtain ⟨ψ, s, n, q⟩ := ap _ (lt_min (lt_min p1 p2) (lt_min (lt_add_one E) (lt_add_of_pos_right E (mul_pos t0 e0))))
  --> ψ : Cfg 10 → ℝ;  s : St (sg 10) (Ball R) ψ;  n : NN ψ = 1
  --> q : QQ Z ψ < min (min d1 d2) (min (E + 1) (E + t * ε))
  simp only [lt_min_iff] at q
  --> q : (QQ Z ψ < d1 ∧ QQ Z ψ < d2) ∧ QQ Z ψ < E + 1 ∧ QQ Z ψ < E + t * ε
  obtain ⟨G, a, I, a0, g⟩ := h ψ s
  --> G : Cfg 10 → ℝ;  a : ℝ;  I : HI volume G a;  a0 : 0 ≤ a
  --> g : ∀ (x : Cfg 10), G x ≤ ed Z ψ x - E * ψ x ^ 2 + t * (SW (dvg v) x * (ed Z ψ x - E * ψ x ^ 2) - Hv Z v ψ x) + t ^ 2 * K * (ed (-Z) ψ x + |E| * ψ x ^ 2)
  obtain ⟨G', a', I', a1, g'⟩ := H ψ s.t
  --> G' : Cfg 10 → ℝ;  a' : ℝ;  I' : HI volume G' a';  a1 : 0 ≤ a'
  --> g' : ∀ᵐ (x : Cfg 10), G' x ≤ Tot Z w v ψ x
  have J {w : Space → ℝ} (hw : Sm w) := hi ((s.t.cc.pow 2).mull (SW_sm hw).continuous).int (μ := volume)
  --> J : ∀ {w : Space → ℝ}, ContDiff ℝ (↑⊤) w → HI volume (fun x => SW w x * ψ x ^ 2) (∫ (x : Cfg 10), SW w x * ψ x ^ 2)
  have f1 := (I.add (I'.mul t)).lea ((((s.t.qq Z).sub (s.t.nn.mul E)).add ((((hi (Rw_int s.t hw Z)).add (s.t.bf Z (SW_sm (dvg_sm o.s)))).sub ((J (dvg_sm o.s)).mul E)).mul t)).add
    (((s.t.qq (-Z)).add (s.t.nn.mul |E|)).mul (t ^ 2 * K))) (g'.mono fun x k => by
      --> x : Cfg 10;  k : G' x ≤ Tot Z w v ψ x
      --> ⊢ G x + t * G' x ≤ ed Z ψ x - E * ψ x ^ 2 + t * (Rw Z w ψ x + (SW (dvg v) x * ed Z ψ x + ∑ i, ∑ k, Dv (ev i k) (SW (dvg v)) x * ψ x * Dv (ev i k) ψ x / 2) - E * (SW (dvg v) x * ψ x ^ 2)) + t ^ 2 * K * (ed (-Z) ψ x + |E| * ψ x ^ 2)
      simp only [Dv_SW (dvg_sm o.s), Tot] at k ⊢; /-> k : G' x ≤ Rw Z w ψ x + Hv Z v ψ x + ∑ i, ∑ k, Dv (e3 k) (dvg v) (x i) * ψ x * Dv (ev i k) ψ x / 2  ⊢ G x + t * G' x ≤ ed Z ψ x - E * ψ x ^ 2 + t * (Rw Z w ψ x + (SW (dvg v) x * ed Z ψ x + ∑ x_1, ∑ x_2, Dv (e3 x_2) (dvg v) (x x_1) * ψ x * Dv (ev x_1 x_2) ψ x / 2) - E * (SW (dvg v) x * ψ x ^ 2)) + … -/ linarith [g x, mul_le_mul_of_nonneg_left k t0.le])
  --> f1 : a + t * a' ≤ QQ Z ψ - E * NN ψ + t * ((∫ (x : Cfg 10), Rw Z w ψ x) + BF Z (SW (dvg v)) ψ - E * ∫ (x : Cfg 10), SW (dvg v) x * ψ x ^ 2) + t ^ 2 * K * (QQ (-Z) ψ + |E| * NN ψ)
  have f2 := ((s.t.qq (-Z)).add (s.t.qq Z)).le ((s.t.qq 0).mul 2) fun x => by simp only [ed, Pot, sum_sub_distrib, ← mul_sum]; /-> x : Cfg 10  ⊢ Kin ψ x + (∑ x_1, Rp x_1 x / 2 - -Z * ∑ i, V1 (x i)) * ψ x ^ 2 + (Kin ψ x + (∑ x_1, Rp x_1 x / 2 - Z * ∑ i, V1 (x i)) * ψ x ^ 2) ≤ 2 * (Kin ψ x + (∑ x_1, Rp x_1 x / 2 - 0 * ∑ i, V1 (x i)) * ψ x ^ 2) -/ linarith
  --> f2 : QQ (-Z) ψ + QQ Z ψ ≤ 2 * QQ 0 ψ
  have f3 := (s.t.nn.mul m).le (J hw) fun x => by
    --> x : Cfg 10  ⊢ m * ψ x ^ 2 ≤ SW w x * ψ x ^ 2
    by_cases b : x ∈ Ball R
    --> b : x ∈ Ball R
    · exact mul_le_mul_of_nonneg_right (hm x b) (sq_nonneg _)
    --> b : x ∉ Ball R
    · simp [s.s x b]
  --> f3 : m * NN ψ ≤ ∫ (x : Cfg 10), SW w x * ψ x ^ 2
  have f4 := Q0_le s.t hZ
  --> f4 : QQ 0 ψ ≤ 2 * QQ Z ψ + 2 * ↑10 * Z ^ 2 * NN ψ
  have f5 : (∫ x : Cfg 10, Rw (N := 10) Z w ψ x) + EE Z (sg 9) Set.univ * ∫ x : Cfg 10, SW (N := 10) w x * ψ x ^ 2 ≤ BF (N := 10) Z (SW w) ψ := removal s (lb9 (EE_lb hZ)) hw fun x => (w0 x).le
  rw [n] at f1 f3 f4
  --> f1 : a + t * a' ≤ QQ Z ψ - E * 1 + … + t ^ 2 * K * (QQ (-Z) ψ + |E| * 1)
  --> f3 : m * 1 ≤ ∫ (x : Cfg 10), SW w x * ψ x ^ 2;  f4 : QQ 0 ψ ≤ 2 * QQ Z ψ + 2 * ↑10 * Z ^ 2 * 1
  push_cast at f4
  --> f4 : QQ 0 ψ ≤ 2 * QQ Z ψ + 2 * 10 * Z ^ 2 * 1
  have f6 : QQ (-Z) ψ ≤ 3 * (E + 1) + 40 * Z ^ 2 := by linarith [q.2.1]
  have m {a b : ℝ} (h : a ≤ b) := mul_le_mul_of_nonneg_left h t0.le
  --> m0 : 0 < m✝;  hm : ∀ b ∈ Ball R, m✝ ≤ SW w b;  ee : (EE Z (sg 9) Set.univ - E) * m✝ = 4 * ε
  --> f3 : m✝ * 1 ≤ ∫ (x : Cfg 10), SW w x * ψ x ^ 2;  m : ∀ {a b : ℝ}, a ≤ b → t * a ≤ t * b
  linarith [m a1, m f5, m (h1 ψ s n q.1.1), m (h2 ψ s n q.1.2), m tk, m (m (mul_le_mul_of_nonneg_left f6 K0)), m (mul_le_mul_of_nonneg_left f3 (sub_pos.2 e).le), m ee.ge, q.2.2]
end BB
end

noncomputable section
namespace BB
open MeasureTheory Finset Filter Topology
variable {N : ℕ} {f g ψ : Cfg N → ℝ}
lemma Pos.mono (h : Pos f) (l : ∀ᵐ x, f x ≤ g x) : Pos g := by
  obtain ⟨G, a, I, p, k⟩ := h; /-> G : Cfg N → ℝ;  a : ℝ;  I : HI volume G a;  p : 0 ≤ a;  k : ∀ᵐ (x : Cfg N), G x ≤ f x -/ exact ⟨G, a, I, p, by filter_upwards [k, l] with x a b using a.trans b⟩
lemma Pos.cg (h : Pos f) (l : ∀ x, g x = f x) : Pos g := by rwa [funext l]
lemma Pos.add (h : Pos f) (k : Pos g) : Pos fun x => f x + g x := by
  obtain ⟨G, a, I, p, h⟩ := h; obtain ⟨G', a', I', p', k⟩ := k
  --> G : Cfg N → ℝ;  a : ℝ;  I : HI volume G a;  p : 0 ≤ a;  h : ∀ᵐ (x : Cfg N), G x ≤ f x;  G' : Cfg N → ℝ
  --> a' : ℝ;  I' : HI volume G' a';  p' : 0 ≤ a';  k : ∀ᵐ (x : Cfg N), G' x ≤ g x
  exact ⟨_, _, I.add I', add_nonneg p p', by filter_upwards [h, k] with x a b using add_le_add a b⟩
lemma Pos.sum {ι : Type*} (s : Finset ι) {f : ι → Cfg N → ℝ} (h : ∀ i ∈ s, Pos (f i)) : Pos fun x => ∑ i ∈ s, f i x := by
  classical
  induction s using Finset.induction with
  --> h : ∀ i ∈ ∅, Pos (f i)  ⊢ Pos fun x => ∑ i ∈ ∅, f i x
  | empty => exact ⟨fun _ => 0, 0, by simp [HI]⟩
  --> a : ι;  ha : a ∉ s;  ih : (∀ i ∈ s, Pos (f i)) → Pos fun x => ∑ i ∈ s, f i x
  --> h : ∀ i ∈ insert a s, Pos (f i)  ⊢ Pos fun x => ∑ i ∈ insert a s, f i x
  | insert a s ha ih => simpa [sum_insert ha] using (h a (by simp)).add (ih fun i k => h i (by simp [k]))
lemma HI.pos (h : HI volume f 0) : Pos fun x => -f x := ⟨_, _, h.mul (-1), by simp, by simp⟩
lemma fatou {F : ℕ → Cfg N → ℝ} (hF : ∀ n, HI volume (F n) 0) (hB : Integrable g) (l : ∀ n x, 0 ≤ F n x + g x)
    (t : ∀ᵐ x, Tendsto (F · x) atTop (𝓝 (f x))) : Pos fun x => -f x := by
  have I (n) := (hF n).add (hi hB)
  --> I : ∀ (n : ℕ), HI volume (fun x => F n x + g x) (0 + ∫ (x : Cfg N), g x)
  have t' := t.mono fun x h => h.add_const (g x)
  --> t' : ∀ᵐ (x : Cfg N), Tendsto (fun x_1 => F x_1 x + g x) atTop (𝓝 (f x + g x))
  have m := aestronglyMeasurable_of_tendsto_ae _ (fun n => (I n).1.1) t'
  --> m : AEStronglyMeasurable (fun x => f x + g x) volume
  have p : 0 ≤ᵐ[volume] fun x => f x + g x := t'.mono fun x h => ge_of_tendsto' h (l · x)
  have k := lintegral_liminf_le' (μ := volume) (u := atTop) fun n => (I n).1.1.aemeasurable.ennreal_ofReal
  --> k : ∫⁻ (a : Cfg N), liminf (fun i => ENNReal.ofReal (F i a + g a)) atTop ≤ liminf (fun i => ∫⁻ (a : Cfg N), ENNReal.ofReal (F i a + g a)) atTop
  rw [lintegral_congr_ae (t'.mono fun x h => (ENNReal.tendsto_ofReal h).liminf_eq)] at k
  --> k : ∫⁻ (a : Cfg N), ENNReal.ofReal (f a + g a) ≤ …
  simp only [← fun n => ofReal_integral_eq_lintegral_ofReal (I n).1 (ae_of_all _ (l n)), fun n => (I n).2, liminf_const] at k
  --> k : ∫⁻ (a : Cfg N), ENNReal.ofReal (f a + g a) ≤ ENNReal.ofReal (0 + ∫ (x : Cfg N), g x)
  have J : Integrable fun x => f x + g x := ⟨m, (hasFiniteIntegral_iff_ofReal p).2 (k.trans_lt ENNReal.ofReal_lt_top)⟩
  rw [← ofReal_integral_eq_lintegral_ofReal J p, ENNReal.ofReal_le_ofReal_iff ((I 0).nn (l 0))] at k
  --> k : ∫ (x : Cfg N), f x + g x ≤ 0 + ∫ (x : Cfg N), g x
  exact ⟨_, _, (hi hB).sub (hi J), by linarith, by simp⟩
def DV (u : VF) (y : Space) (s : ℝ) (p : Fin 3 → ℝ) : ℝ := dvg u y * s ^ 2 + 2 * s * ∑ k, u k y * p k
def SG (g : Space → ℝ) (R y : Space) (s : ℝ) (p : Fin 3 → ℝ) : ℝ :=
  (2 / ‖y - R‖ + 0.001 / ‖y - R‖ ^ 2) * g y * s ^ 2 + (1 / ‖y - R‖ + 0.001 / ‖y - R‖ ^ 2) * ∑ k, (y - R) k * (Dv (e3 k) g y * s ^ 2 + 2 * g y * s * p k)
lemma pos_sg {g : Space → ℝ} (h : Test ψ) (sg : Sm g) (g0 : ∀ y, 0 ≤ g y) (R : Space) (i : Fin N) : Pos fun x => -SG g R (x i) (ψ x) fun k => Dv (ev i k) ψ x := by
  have s1 : Sm fun x : Cfg N => g (x i) := by fun_prop
  obtain ⟨f, T, ef, df⟩ : ∃ f, Test f ∧ (∀ x, f x = g (x i) * (ψ x * ψ x)) ∧ ∀ k x, Dv (e3 k) g (x i) * ψ x ^ 2 + 2 * g (x i) * ψ x * Dv (ev i k) ψ x = Dv (ev i k) f x :=
    ⟨_, (h.mul h.1).mul s1, fun _ => rfl, fun k x => by rw [Dv_mul s1 (h.1.mul h.1), Dv_mul h.1 h.1, Dv_one]; /-> k : Fin 3;  x : Cfg N  ⊢ Dv (e3 k) g (x i) * ψ x ^ 2 + 2 * g (x i) * ψ x * Dv (ev i k) ψ x = Dv (e3 k) g (x i) * (ψ x * ψ x) + g (x i) * (Dv (ev i k) ψ x * ψ x + ψ x * Dv (ev i k) ψ x) -/ ring⟩
  let F (x : Cfg N) (s : ℝ) := (3 / s - ‖x i - R‖ ^ 2 / s ^ 3 + 0.001 * (3 / s ^ 2 - 2 * ‖x i - R‖ ^ 2 / s ^ 4)) * f x + (1 / s + 0.001 / s ^ 2) * ∑ k, (x i - R) k * Dv (ev i k) f x
  have a0 (n : ℕ) : (0:ℝ) < 1 / (n + 1) := by positivity
  have c : Cc fun x => ∑ k, |Dv (ev i k) f x| := Cc.sum _ fun k => ⟨(T.dc _).1.abs, (T.dc _).2.abs⟩
  refine fatou (F := fun n x => F x (sr (1 / (n + 1)) (x i - R))) (fun n => ?_) (c.int.add ((coul_int volume (L := fun x : Cfg N => x i - R) (by fun_prop) (ev_aff i R) c).const_mul 0.001)) (fun n x => ?_) ?_
  --> n : ℕ  ⊢ HI volume (fun x => F x (sr (1 / (↑n + 1)) (x i - R))) 0
  · have a0 := a0 n
    --> a0 : 0 < 1 / (↑n + 1)
    generalize (1:ℝ) / (n + 1) = a at a0
    --> a : ℝ;  a0 : 0 < a  ⊢ HI volume (fun x => F x (sr a (x i - R))) 0
    have s2 : Sm fun y => 1 + 0.001 / sr a y := contDiff_const.add (contDiff_const.div (sr_sm a0) fun y => (sr_pos a0 y).ne')
    have d2 (k y) : Dv (e3 k) (fun y => 1 + 0.001 / sr a y) y = -(0.001 * (y k / sr a y)) / sr a y ^ 2 :=
      (((hasDerivAt_const _ (0.001:ℝ)).div (hasDv (sr_sm a0) (e3 k) y) (sr_pos a0 _).ne').const_add 1).deriv.trans (by simp [Dv_sr a0])
    let X (k : Fin 3) (y : Space) := y k / sr a y * (1 + 0.001 / sr a y)
    have s3 (k) : Sm fun x : Cfg N => X k (x i - R) := ContDiff.comp (g := X k) ((sx_sm a0 k).mul s2) (by fun_prop)
    refine (HI.sum univ fun k _ => int_Dv volume (T.mul (s3 k)) (ev i k)).cg (fun x => ?_) (by simp)
    --> x : Cfg N  ⊢ F x (sr a (x i - R)) = ∑ i_1, Dv (ev i i_1) (fun x => X i_1 (x i - R) * f x) x
    simp only [Dv_mul (s3 _) T.1, fun k => Dv_aff (X k) (fun x : Cfg N => x i - R) _ x _ (ev_aff i R k x), F]
    --> ⊢ (3 / sr a (x i - R) - ‖x i - R‖ ^ 2 / sr a (x i - R) ^ 3 + 1e-3 * (3 / sr a (x i - R) ^ 2 - 2 * ‖x i - R‖ ^ 2 / sr a (x i - R) ^ 4)) * f x + (1 / sr a (x i - R) + 1e-3 / sr a (x i - R) ^ 2) * ∑ x_1, (x i - R).ofLp x_1 * Dv (ev i x_1) f x = ∑ x_1, (Dv (e3 x_1) (X x_1) (x i - R) * f x + X x_1 (x i - R) * Dv (ev i x_1) f x)
    generalize x i - R = y
    --> y : Space
    --> ⊢ (3 / sr a y - ‖y‖ ^ 2 / sr a y ^ 3 + 1e-3 * (3 / sr a y ^ 2 - 2 * ‖y‖ ^ 2 / sr a y ^ 4)) * f x + (1 / sr a y + 1e-3 / sr a y ^ 2) * ∑ x_1, y.ofLp x_1 * Dv (ev i x_1) f x = ∑ x_1, (Dv (e3 x_1) (X x_1) y * f x + X x_1 y * Dv (ev i x_1) f x)
    simp only [X, Dv_mul (sx_sm a0 _) s2, d2, Dv_sx a0, nsq, Fin.sum_univ_three]; ring
  --> n : ℕ;  x : Cfg N
  --> ⊢ 0 ≤ F x (sr (1 / (↑n + 1)) (x i - R)) + ((fun x => ∑ k, |Dv (ev i k) f x|) + fun x => 1e-3 * (1 / ‖x i - R‖ * ∑ k, |Dv (ev i k) f x|)) x
  · have p := sr_pos (a0 n) (x i - R)
    --> p : 0 < sr (1 / (↑n + 1)) (x i - R)
    have q : ‖x i - R‖ ≤ sr (1 / (n + 1)) (x i - R) := Real.le_sqrt_of_sq_le (by linarith [a0 n])
    have b : |∑ k, (x i - R) k * Dv (ev i k) f x| ≤ ‖x i - R‖ * ∑ k, |Dv (ev i k) f x| := by
      rw [mul_sum]; /-> ⊢ |∑ k, (x i - R).ofLp k * Dv (ev i k) f x| ≤ ∑ i_1, ‖x i - R‖ * |Dv (ev i i_1) f x| -/ exact (abs_sum_le_sum_abs _ _).trans (sum_le_sum fun k _ => amul (PiLp.norm_apply_le (x i - R) k) le_rfl)
    have S0 : 0 ≤ ∑ k, |Dv (ev i k) f x| := by positivity
    have f0 : 0 ≤ f x := ef x ▸ mul_nonneg (g0 _) (mul_self_nonneg _)
    have r0 := norm_nonneg (x i - R)
    --> r0 : 0 ≤ ‖x i - R‖
    simp only [F, Pi.add_apply]
    --> ⊢ 0 ≤ (3 / sr (1 / (↑n + 1)) (x i - R) - ‖x i - R‖ ^ 2 / sr (1 / (↑n + 1)) (x i - R) ^ 3 + 1e-3 * (3 / sr (1 / (↑n + 1)) (x i - R) ^ 2 - 2 * ‖x i - R‖ ^ 2 / sr (1 / (↑n + 1)) (x i - R) ^ 4)) * f x + (1 / sr (1 / (↑n + 1)) (x i - R) + 1e-3 / sr (1 / (↑n + 1)) (x i - R) ^ 2) * ∑ x_1, (x i - R).ofLp x_1 * Dv (ev i x_1) f x + (∑ k, |Dv (ev i k) f x| + …)
    generalize sr _ _ = s at p q; generalize ‖x i - R‖ = r at q b r0; generalize ∑ k, |Dv (ev i k) f x| = S at b S0
    --> s : ℝ;  p : 0 < s;  r : ℝ;  q : r ≤ s;  r0 : 0 ≤ r;  S : ℝ
    --> b : |∑ k, (x i - R).ofLp k * Dv (ev i k) f x| ≤ r * S;  S0 : 0 ≤ S
    --> ⊢ 0 ≤ (3 / s - r ^ 2 / s ^ 3 + 1e-3 * (3 / s ^ 2 - 2 * r ^ 2 / s ^ 4)) * f x + (1 / s + 1e-3 / s ^ 2) * … + (S + 1e-3 * (1 / r * S))
    have e : 0 ≤ s - r := by linarith
    have h1 : 0 ≤ 3 / s - r ^ 2 / s ^ 3 + 0.001 * (3 / s ^ 2 - 2 * r ^ 2 / s ^ 4) :=
      le_of_le_of_eq (b := 2 / s + 0.001 / s ^ 2 + (s - r) * (s + r) * (1 / s ^ 3 + 0.002 / s ^ 4)) (by positivity) (by field_simp; /-> ⊢ s ^ 2 * (2 * s + 1e-3) + (s - r) * (s + r) * (s + 2e-3) = s * (s ^ 2 * 3 - r ^ 2) + 1e-3 * (s ^ 2 * 3 - 2 * r ^ 2) -/ ring)
    have h2 : (1 / s + 0.001 / s ^ 2) * r ≤ 1 + 0.001 * (1 / r) := by
      rcases r0.eq_or_lt with rfl | r0
      --> q : 0 ≤ s;  r0 : 0 ≤ 0;  b : |∑ k, (x i - R).ofLp k * Dv (ev i k) f x| ≤ 0 * S;  e : 0 ≤ s - 0
      --> h1 : 0 ≤ 3 / s - 0 ^ 2 / s ^ 3 + 1e-3 * (3 / s ^ 2 - 2 * 0 ^ 2 / s ^ 4)
      --> ⊢ (1 / s + 1e-3 / s ^ 2) * 0 ≤ 1 + 1e-3 * (1 / 0)
      · simp
      --> r0 : 0 < r
      exact le_of_le_of_eq (b := (1 / r + 0.001 / r ^ 2) * r) (by gcongr) (by field_simp)
    linarith [mul_nonneg h1 f0, mul_le_mul_of_nonneg_right h2 S0, mul_le_mul_of_nonneg_left (abs_le.1 b).1 (show 0 ≤ 1 / s + 0.001 / s ^ 2 by positivity)]
  --> ⊢ ∀ᵐ (x : Cfg N), Tendsto (fun x_1 => F x (sr (1 / (↑x_1 + 1)) (x i - R))) atTop (𝓝 (SG g R (x i) (ψ x) fun k => Dv (ev i k) ψ x))
  · filter_upwards [Measure.ae_eval_ne (fun _ => volume) i R] with x hx
    --> x : Cfg N;  hx : x i ≠ R
    have r0 : ‖x i - R‖ ≠ 0 := by simpa [sub_eq_zero]
    have c : ContinuousAt (F x) ‖x i - R‖ := by simp only [F]; /-> ⊢ ContinuousAt (fun s => (3 / s - ‖x i - R‖ ^ 2 / s ^ 3 + 1e-3 * (3 / s ^ 2 - 2 * ‖x i - R‖ ^ 2 / s ^ 4)) * f x + (1 / s + 1e-3 / s ^ 2) * ∑ x_1, (x i - R).ofLp x_1 * Dv (ev i x_1) f x) ‖x i - R‖ -/ fun_prop (disch := positivity)
    convert c.tendsto.comp (show Tendsto (fun n : ℕ => sr (1 / (n + 1)) (x i - R)) atTop _ by
      have := ((tendsto_one_div_add_atTop_nhds_zero_nat (𝕜 := ℝ)).const_add (‖x i - R‖ ^ (2 : ℕ))).sqrt; rw [add_zero, Real.sqrt_sq (norm_nonneg _)] at this; exact this) using 2
    --> ⊢ F x (sr (1 / (↑x✝ + 1)) (x i - R)) = (F x ∘ fun n => sr (1 / (↑n + 1)) (x i - R)) x✝
    all_goals first | rfl | (simp only [SG, F, df, ef]; field_simp; ring)
def Mb (φ : Space → ℝ) : Prop := Measurable φ ∧ ∃ C, ∀ y, |φ y| ≤ C * (1 + ‖y‖)
lemma Mb.int {φ} (h : Mb φ) (c : Cc f) (j : Fin N) : Integrable fun x => φ (x j) * f x := by
  obtain ⟨m, C, b⟩ := h
  --> m : Measurable φ;  C : ℝ;  b : ∀ (y : Space), |φ y| ≤ C * (1 + ‖y‖)
  have k : Cc fun x => |f x| := ⟨c.1.abs, c.2.abs⟩
  exact (k.mull (f := fun x => C * (1 + ‖x j‖)) (by fun_prop)).int.mono' ((m.comp (measurable_pi_apply j)).mul c.1.measurable).aestronglyMeasurable (ae_of_all _ fun x => amul (b _) le_rfl)
lemma pos_b {u : VF} (h : Test ψ) (s : ∀ k, Sm (u k)) (i : Fin N) : HI volume (fun x => DV u (x i) (ψ x) fun k => Dv (ev i k) ψ x) 0 :=
  (HI.sum univ fun k _ => ibp volume h (g := fun x => u k (x i)) (by have := s k; fun_prop) (ev i k)).cg (fun x => by simp only [Dv_one, DV, dvg, Fin.sum_univ_three]; ring) (by simp)
lemma pos_u {u : VF} {φ} {ψ : Cfg (N + 1) → ℝ} (h : Test ψ) (s : ∀ k, Sm (u k)) (m : Mb φ) {i j} (e : j ≠ i) : Pos fun x => φ (x j) * -DV u (x i) (ψ x) fun k => Dv (ev i k) ψ x := by
  refine ⟨_, _, hi (m.int ?_ j), ins_nn2 i fun y => ?_, ae_of_all _ fun _ => le_rfl⟩
  --> ⊢ Cc fun x => -DV u (x i) (ψ x) fun k => Dv (ev i k) ψ x
  · have := h.cc; have := fun v => (h.dc v).1; have := (dvg_sm s).continuous; have := fun k => (s k).continuous
    --> this✝² : Cc ψ;  this✝¹ : ∀ (v : Cfg (N + 1)), Continuous fun x => Dv v ψ x
    --> this✝ : Continuous (dvg u);  this : ∀ (k : Fin 3), Continuous (u k)
    exact (((h.cc.pow 2).mull (by fun_prop)).add ((h.cc.mull continuous_const).mulr (by fun_prop))).neg
  --> y : Cfg N
  --> ⊢ 0 ≤ ∫ (t : Space), φ (ins i t y j) * -DV u (ins i t y i) (ψ (ins i t y)) fun k => Dv (ev i k) ψ (ins i t y)
  obtain ⟨j, rfl⟩ := Fin.exists_succAbove_eq e
  --> j : Fin N;  e : i.succAbove j ≠ i  ⊢ 0 ≤ ∫ (t : Space), φ (ins i t y (i.succAbove j)) * …
  refine le_of_eq (Eq.trans (by simp) (((HI.sum univ fun k _ => ibp volume (h.sl2 i y) (s k) (e3 k)).mul (-φ (y j))).eq fun t => ?_).symm)
  --> t : Space
  --> ⊢ (φ (ins i t y (i.succAbove j)) * …) = -φ (y j) * ∑ i_1, (Dv (e3 i_1) (u i_1) t * ψ (ins i t y) ^ 2 + 2 * u i_1 t * ψ (ins i t y) * Dv (e3 i_1) (fun t => ψ (ins i t y)) t)
  have d (k) := Dv_aff ψ (fun t => ins i t y) (e3 k) t (ev i k) fun s => ins_ext (i := i) (by simp [ev]) (by simp [ev])
  --> d : ∀ (k : Fin 3), Dv (e3 k) (fun x => ψ (ins i x y)) t = Dv (ev i k) ψ (ins i t y)
  simp only [d, ins_sa, ins_same, DV, dvg, Fin.sum_univ_three]; ring
def grad (w : Space → ℝ) : VF := fun k => Dv (e3 k) w
def PP (w : Space → ℝ) (v : Space → Space) (x y : Space) : ℝ := (w x + w y) / ‖x - y‖ + cf (v x - v y) (x - y)
theorem assemble {ι : Type} (I : Finset ι) {Z : ℝ} {w a : Space → ℝ} {v b : VF} {u : ι → VF} {φ γ : ι → Space → ℝ} {g : Fin 4 → Space → ℝ}
    (hZ : 0 < Z) (o : OkV v) (hw : Sm w) (w0 : ∀ x, 0 < w x) (sb : ∀ k, Sm (b k)) (su : ∀ m k, Sm (u m k)) (sg : ∀ n, Sm (g n)) (g0 : ∀ n y, 0 ≤ g n y) (mb : ∀ m ∈ I, Mb (φ m))
    (h2 : ∀ x y, x ≠ y → a x + a y + ∑ m ∈ I, (γ m x * φ m y + γ m y * φ m x) ≤ PP w (vec v) x y)
    (h1 : ∀ y, (∀ n, y ≠ ax (zn n)) → ∀ s p, ∑ m ∈ I, ((∑ k, u m k y * p k + (γ m y - 8 * φ m y + dvg (u m) y) / 2 * s) ^ 2 + 9 * φ m y ^ 2 * s ^ 2) ≤
      w y * (∑ k, p k ^ 2 / 2) + KV v y p + DV b y s p + ∑ n, SG (g n) (ax (zn n)) y s p + (9 * a y - (dvg (grad w) y + dvg (grad (dvg v)) y) / 4 - Z * (w y * V1 y + YV v y)) * s ^ 2) : NoBind Z := by
  refine hyper hZ o hw w0 fun ψ h => ?_
  --> ψ : Cfg 10 → ℝ;  h : Test ψ  ⊢ Pos (Tot Z w v ψ)
  have A (i) := ((pos_b h sb i).sub (((pos_b (u := grad w) h (fun k => Dv_sm hw _) i).add (pos_b (u := grad (dvg v)) h (fun k => Dv_sm (dvg_sm o.s) _) i)).mul (1 / 4))).cg (fun _ => rfl) (b := 0) (by simp)
  --> A : ∀ (i : Fin 10), HI volume (fun x => (DV b (x i) (ψ x) fun k => Dv (ev i k) ψ x) - 1 / 4 * ((DV (grad w) (x i) (ψ x) fun k => Dv (ev i k) ψ x) + DV (grad (dvg v)) (x i) (ψ x) fun k => Dv (ev i k) ψ x)) 0
  refine (Pos.sum univ fun i _ => ((A i).pos.add (Pos.sum univ fun n _ => pos_sg h (sg n) (g0 n) (ax (zn n)) i)).add
    (Pos.sum I fun m hm => Pos.sum (univ.erase i) fun j hj => pos_u h (su m) (mb m hm) (ne_of_mem_erase hj))).mono ?_
  --> ⊢ ∀ᵐ (x : Cfg 10), ∑ i, ((-((DV b (x i) (ψ x) fun k => Dv (ev i k) ψ x) - 1 / 4 * ((DV (grad w) (x i) (ψ x) fun k => Dv (ev i k) ψ x) + DV (grad (dvg v)) (x i) (ψ x) fun k => Dv (ev i k) ψ x)) + ∑ i_1, -SG (g i_1) (ax (zn i_1)) (x i) (ψ x) fun k => Dv (ev i k) ψ x) + ∑ i_1 ∈ I, ∑ i_2 ∈ univ.erase i, φ i_1 (x i_2) * -DV (u i_1) (x i) (ψ x) fun k => Dv (ev i k) ψ x) ≤ Tot Z w v ψ x
  have n1 : ∀ᵐ x : Cfg 10, ∀ i n, x i ≠ ax (zn n) := ae_all_iff.2 fun i => ae_all_iff.2 fun n => Measure.ae_eval_ne (fun _ => volume) i _
  have n2 : ∀ᵐ x : Cfg 10, ∀ i j, j ≠ i → x i ≠ x j := ae_all_iff.2 fun i => ae_all_iff.2 fun j => eventually_imp_distrib_left.2 fun e => by
    --> i j : Fin 10;  e : j ≠ i  ⊢ ∀ᵐ (x : Cfg 10), x i ≠ x j
    refine measure_mono_null (fun x hx => ?_) (Measure.addHaar_submodule volume (LinearMap.eqLocus (.proj i : Cfg 10 →ₗ[ℝ] Space) (.proj j)) fun k => ?_)
    --> x : Cfg 10;  hx : x ∈ {x | (fun x => x i ≠ x j) x}ᶜ
    --> ⊢ x ∈ ↑((LinearMap.proj i).eqLocus (LinearMap.proj j))
    · simpa using hx
    --> k : (LinearMap.proj i).eqLocus (LinearMap.proj j) = ⊤  ⊢ False
    · simpa [ev, e, e3] using Submodule.eq_top_iff'.1 k (ev i 0)
  filter_upwards [n1, n2] with x n1 n2
  --> x : Cfg 10;  n1 : ∀ (i : Fin 10) (n : Fin 4), x i ≠ ax (zn n)
  --> n2 : ∀ (i j : Fin 10), j ≠ i → x i ≠ x j
  let c (i j : Fin 10) := w (x i) * (1 / ‖x i - x j‖) - a (x i) - ∑ m ∈ I, γ m (x i) * φ m (x j)
  let Φ (m) (i : Fin 10) := ∑ j ∈ univ.erase i, φ m (x j)
  let r (i : Fin 10) := (∑ j ∈ univ.erase i, (c i j - c j i)) / 2 * ψ x ^ 2 + ∑ m ∈ I, (9 * φ m (x i) ^ 2 + 8 * φ m (x i) * Φ m i - Φ m i ^ 2) * ψ x ^ 2
  have r0 : ∑ i, r i = 0 := by
    have : ∑ i, ∑ j ∈ univ.erase i, (c i j - c j i) = 0 := by
      simp only [sum_erase_eq_sub (mem_univ _), sub_self, sub_zero]; simp only [sum_sub_distrib]; /-> ⊢ ∑ x, ∑ x_1, c x x_1 - ∑ x, ∑ x_1, c x_1 x = 0 -/ rw [sum_comm, sub_self]
    rw [sum_add_distrib, ← sum_mul, ← sum_div, this, sum_comm, sum_eq_zero]
    --> ⊢ 0 / 2 * ψ x ^ 2 + 0 = 0
    · simp
    --> ⊢ ∀ x_1 ∈ I, ∑ x_2, (9 * φ x_1 (x x_2) ^ 2 + 8 * φ x_1 (x x_2) * Φ x_1 x_2 - Φ x_1 x_2 ^ 2) * ψ x ^ 2 = 0
    intro m _
    --> m : ι;  a✝ : m ∈ I
    --> ⊢ ∑ x_1, (9 * φ m (x x_1) ^ 2 + 8 * φ m (x x_1) * Φ m x_1 - Φ m x_1 ^ 2) * ψ x ^ 2 = 0
    simp only [Φ, sum_erase_eq_sub (mem_univ _)]
    --> ⊢ ∑ x_1, (9 * φ m (x x_1) ^ 2 + 8 * φ m (x x_1) * (∑ j, φ m (x j) - φ m (x x_1)) - (∑ j, φ m (x j) - φ m (x x_1)) ^ 2) * ψ x ^ 2 = 0
    generalize e : ∑ j, φ m (x j) = S
    --> S : ℝ;  e : ∑ j, φ m (x j) = S
    --> ⊢ ∑ x_1, (9 * φ m (x x_1) ^ 2 + 8 * φ m (x x_1) * (S - φ m (x x_1)) - (S - φ m (x x_1)) ^ 2) * ψ x ^ 2 = 0
    rw [sum_congr rfl (g := fun i => 10 * S * ψ x ^ 2 * φ m (x i) - S ^ 2 * ψ x ^ 2) fun _ _ => by ring, sum_sub_distrib, ← mul_sum, e]
    --> ⊢ 10 * S * ψ x ^ 2 * S - ∑ x_1, S ^ 2 * ψ x ^ 2 = 0
    simp; /-> ⊢ 10 * S * ψ x ^ 2 * S - 10 * (S ^ 2 * ψ x ^ 2) = 0 -/ ring
  rw [← add_le_add_iff_right (∑ i, r i)]
  --> ⊢ … + ∑ i, r i ≤ Tot Z w v ψ x + ∑ i, r i
  conv_rhs => rw [r0, add_zero, Tot, Rw, Hv, ← sum_add_distrib, ← sum_add_distrib]
  --> ⊢ … ≤ ∑ x_1, (w (x x_1) * (Ki x_1 ψ x + (Rp x_1 x - Z * V1 (x x_1)) * ψ x ^ 2) + ∑ k, Dv (e3 k) w (x x_1) * ψ x * Dv (ev x_1 k) ψ x / 2 + ((KV v (x x_1) fun k => Dv (ev x_1 k) ψ x) + ((∑ j, cf (vec v (x x_1) - vec v (x j)) (x x_1 - x j)) / 2 - Z * YV v (x x_1)) * ψ x ^ 2) + ∑ k, Dv (e3 k) (dvg v) (x x_1) * ψ x * Dv (ev x_1 k) ψ x / 2)
  rw [← sum_add_distrib]
  --> ⊢ ∑ x_1, (((-((DV b (x x_1) (ψ x) fun k => Dv (ev x_1 k) ψ x) - 1 / 4 * ((DV (grad w) (x x_1) (ψ x) fun k => Dv (ev x_1 k) ψ x) + DV (grad (dvg v)) (x x_1) (ψ x) fun k => Dv (ev x_1 k) ψ x)) + ∑ i, -SG (g i) (ax (zn i)) (x x_1) (ψ x) fun k => Dv (ev x_1 k) ψ x) + ∑ i ∈ I, ∑ i_1 ∈ univ.erase x_1, φ i (x i_1) * -DV (u i) (x x_1) (ψ x) fun k => Dv (ev x_1 k) ψ x) + r x_1) ≤ …
  refine sum_le_sum fun i _ => ?_
  --> i : Fin 10;  x✝ : i ∈ univ  ⊢ (long)
  have k1 := h1 (x i) (n1 i) (ψ x) fun k => Dv (ev i k) ψ x
  have k2 : ∑ j ∈ univ.erase i, ((c i j - c j i) + 2 * (a (x i) + ∑ m ∈ I, γ m (x i) * φ m (x j))) ≤ ∑ j, (2 * w (x i) * (1 / ‖x i - x j‖) + cf (vec v (x i) - vec v (x j)) (x i - x j)) := by
    refine (sum_le_sum fun j hj => ?_).trans_eq (sum_erase _ (by simp [cf]))
    --> j : Fin 10;  hj : j ∈ univ.erase i  ⊢ c i j - c j i + … ≤ 2 * w (x i) * (1 / ‖x i - x j‖) + …
    have := h2 _ _ (n2 i j (ne_of_mem_erase hj))
    --> this : a (x i) + a (x j) + ∑ m ∈ I, (γ m (x i) * φ m (x j) + γ m (x j) * φ m (x i)) ≤ PP w (vec v) (x i) (x j)
    simp only [c, PP, sum_add_distrib, norm_sub_rev (x j), div_eq_mul_inv] at this ⊢; /-> this : a (x i) + a (x j) + (∑ x_1 ∈ I, γ x_1 (x i) * φ x_1 (x j) + ∑ x_1 ∈ I, γ x_1 (x j) * φ x_1 (x i)) ≤ (w (x i) + w (x j)) * ‖x i - x j‖⁻¹ + cf (vec v (x i) - vec v (x j)) (x i - x j)  ⊢ w (x i) * (1 * ‖x i - x j‖⁻¹) - a (x i) - ∑ m ∈ I, γ m (x i) * φ m (x j) - (w (x j) * (1 * ‖x i - x j‖⁻¹) - a (x j) - ∑ m ∈ I, γ m (x j) * φ m (x i)) + … ≤ 2 * w (x i) * (1 * ‖x i - x j‖⁻¹) + … -/ linarith
  simp only [sum_add_distrib, ← mul_sum] at k2
  --> k2 : ∑ x ∈ univ.erase i, (c i x - c x i) + 2 * (∑ x_1 ∈ univ.erase i, a (x i) + ∑ x_1 ∈ univ.erase i, ∑ m ∈ I, γ m (x i) * φ m (x x_1)) ≤ 2 * w (x i) * ∑ i_1, 1 / ‖x i - x i_1‖ + ∑ x_1, cf (vec v (x i) - vec v (x x_1)) (x i - x x_1)
  --> ⊢ (long)
  rw [sum_comm, sum_const, show (univ.erase i).card = 9 by simp, nsmul_eq_mul] at k2
  --> k2 : ∑ x ∈ univ.erase i, (c i x - c x i) + 2 * (↑9 * a (x i) + ∑ y ∈ I, ∑ x_1 ∈ univ.erase i, γ y (x i) * φ y (x x_1)) ≤ …
  --> ⊢ (long)
  simp only [← mul_sum, Nat.cast_ofNat] at k2
  --> k2 : ∑ x ∈ univ.erase i, (c i x - c x i) + 2 * (9 * a (x i) + ∑ x_1 ∈ I, γ x_1 (x i) * ∑ i ∈ univ.erase i, φ x_1 (x i)) ≤ …
  --> ⊢ (long)
  have k3 : (∑ m ∈ I, ∑ j ∈ univ.erase i, φ m (x j) * -DV (u m) (x i) (ψ x) fun k => Dv (ev i k) ψ x) + ∑ m ∈ I, (9 * φ m (x i) ^ 2 + 8 * φ m (x i) * Φ m i - Φ m i ^ 2) * ψ x ^ 2 ≤
      (∑ m ∈ I, γ m (x i) * Φ m i) * ψ x ^ 2 + ∑ m ∈ I, ((∑ k, u m k (x i) * Dv (ev i k) ψ x + (γ m (x i) - 8 * φ m (x i) + dvg (u m) (x i)) / 2 * ψ x) ^ 2 + 9 * φ m (x i) ^ 2 * ψ x ^ 2) := by
    rw [sum_mul, ← sum_add_distrib, ← sum_add_distrib]
    --> ⊢ ∑ x_1 ∈ I, ((∑ j ∈ univ.erase i, φ x_1 (x j) * -DV (u x_1) (x i) (ψ x) fun k => Dv (ev i k) ψ x) + (9 * φ x_1 (x i) ^ 2 + 8 * φ x_1 (x i) * Φ x_1 i - Φ x_1 i ^ 2) * ψ x ^ 2) ≤ ∑ x_1 ∈ I, (γ x_1 (x i) * Φ x_1 i * ψ x ^ 2 + ((∑ k, u x_1 k (x i) * Dv (ev i k) ψ x + (γ x_1 (x i) - 8 * φ x_1 (x i) + dvg (u x_1) (x i)) / 2 * ψ x) ^ 2 + 9 * φ x_1 (x i) ^ 2 * ψ x ^ 2))
    refine sum_le_sum fun m _ => ?_
    --> m : ι;  x✝ : m ∈ I
    --> ⊢ (∑ j ∈ univ.erase i, φ m (x j) * -DV (u m) (x i) (ψ x) fun k => Dv (ev i k) ψ x) + (9 * φ m (x i) ^ 2 + 8 * φ m (x i) * Φ m i - Φ m i ^ 2) * ψ x ^ 2 ≤ γ m (x i) * Φ m i * ψ x ^ 2 + ((∑ k, u m k (x i) * Dv (ev i k) ψ x + (γ m (x i) - 8 * φ m (x i) + dvg (u m) (x i)) / 2 * ψ x) ^ 2 + 9 * φ m (x i) ^ 2 * ψ x ^ 2)
    rw [← sum_mul]; simp only [DV, Φ]
    --> ⊢ (∑ i ∈ univ.erase i, φ m (x i)) * -(dvg (u m) (x i) * ψ x ^ 2 + 2 * ψ x * ∑ x_1, u m x_1 (x i) * Dv (ev i x_1) ψ x) + (9 * φ m (x i) ^ 2 + 8 * φ m (x i) * ∑ i ∈ univ.erase i, φ m (x i) - (∑ i ∈ univ.erase i, φ m (x i)) ^ 2) * ψ x ^ 2 ≤ (γ m (x i) * ∑ i ∈ univ.erase i, φ m (x i)) * ψ x ^ 2 + ((∑ x_1, u m x_1 (x i) * Dv (ev i x_1) ψ x + …) ^ 2 + 9 * φ m (x i) ^ 2 * ψ x ^ 2)
    linarith [sq_nonneg (∑ k, u m k (x i) * Dv (ev i k) ψ x + (γ m (x i) - 8 * φ m (x i) + dvg (u m) (x i)) / 2 * ψ x + (∑ j ∈ univ.erase i, φ m (x j)) * ψ x)]
  have k4 (w) : DV (grad w) (x i) (ψ x) (fun k => Dv (ev i k) ψ x) = dvg (grad w) (x i) * ψ x ^ 2 + 4 * ∑ k, Dv (e3 k) w (x i) * ψ x * Dv (ev i k) ψ x / 2 := by
    simp only [DV, grad, Fin.sum_univ_three]; /-> ⊢ dvg (grad w) (x i) * ψ x ^ 2 + 2 * ψ x * (Dv (e3 0) w (x i) * Dv (ev i 0) ψ x + Dv (e3 1) w (x i) * Dv (ev i 1) ψ x + Dv (e3 2) w (x i) * Dv (ev i 2) ψ x) = dvg (grad w) (x i) * ψ x ^ 2 + 4 * (Dv (e3 0) w (x i) * ψ x * Dv (ev i 0) ψ x / 2 + Dv (e3 1) w (x i) * ψ x * Dv (ev i 1) ψ x / 2 + Dv (e3 2) w (x i) * ψ x * Dv (ev i 2) ψ x / 2) -/ ring
  simp only [k4, r, Ki, Rp, sum_neg_distrib, Φ] at k3 ⊢
  --> k3 : … + ∑ x_1 ∈ I, (9 * φ x_1 (x i) ^ 2 + 8 * φ x_1 (x i) * ∑ j ∈ univ.erase i, φ x_1 (x j) - (∑ j ∈ univ.erase i, φ x_1 (x j)) ^ 2) * ψ x ^ 2 ≤ (∑ x_1 ∈ I, γ x_1 (x i) * ∑ j ∈ univ.erase i, φ x_1 (x j)) * ψ x ^ 2 + …
  --> ⊢ (long)
  linarith [mul_le_mul_of_nonneg_right k2 (sq_nonneg (ψ x))]
end BB
end

noncomputable section
namespace BB
open Finset
local notation "⟪" x ", " y "⟫" => inner ℝ x y
lemma far1 (n η V : Space) {W Λ K : ℝ} (hn : ‖n‖ = 1) (hη : ‖η‖ ≤ 0.442) (W0 : 0 ≤ W) (K0 : 0 ≤ K) (Λ0 : 0 ≤ Λ) (hV : ‖V + (W / 6) • (n + η)‖ ≤ Λ * ‖n + η‖) :
    (W * ‖n + η‖ ^ 2 + ⟪V, n + η⟫ - K) / ‖n + η‖ ^ 3 ≤ W * (1 - ⟪η, n⟫) + ⟪V, n⟫ + ⟪V, η⟫ - 3 * ⟪η, n⟫ * ⟪V, n⟫ + W * (⟪η, n⟫ ^ 2 + ‖η‖ ^ 2 / 6) + 3.8 * Λ * ‖η‖ ^ 2 - K * (1 - 3 * ⟪η, n⟫ - 1.5 * ‖η‖ ^ 2) := by
  have e1 := abs_norm_sub_norm_le (n + η) n
  --> e1 : |‖n + η‖ - ‖n‖| ≤ ‖n + η - n‖
  have e2 := norm_add_sq_real n η
  --> e2 : ‖n + η‖ ^ 2 = ‖n‖ ^ 2 + 2 * ⟪n, η⟫ + ‖η‖ ^ 2
  have e3 := real_inner_le_norm (n + η) n
  --> e3 : ⟪n + η, n⟫ ≤ ‖n + η‖ * ‖n‖
  have e4 := (abs_le.1 (abs_real_inner_le_norm η n)).1
  --> e4 : -(‖η‖ * ‖n‖) ≤ ⟪η, n⟫
  have i1 : ⟪n + η, n⟫ = 1 + ⟪η, n⟫ := by simp [inner_add_left, hn]
  have i2 : ⟪V, n + η⟫ = _ := inner_add_right ..
  --> i2 : ⟪V, n + η⟫ = ⟪V, n⟫ + ⟪V, η⟫
  simp only [add_sub_cancel_left, hn, real_inner_comm η n, i1] at e1 e2 e3 e4
  --> e1 : |‖n + η‖ - 1| ≤ ‖η‖;  e2 : ‖n + η‖ ^ 2 = 1 ^ 2 + 2 * ⟪η, n⟫ + ‖η‖ ^ 2
  --> e3 : 1 + ⟪η, n⟫ ≤ ‖n + η‖ * 1;  e4 : -(‖η‖ * 1) ≤ ⟪η, n⟫
  generalize n + η = D at *
  --> D : Space;  hV : ‖V + (W / 6) • D‖ ≤ Λ * ‖D‖;  i1 : ⟪D, n⟫ = 1 + ⟪η, n⟫
  --> i2 : ⟪V, D⟫ = ⟪V, n⟫ + ⟪V, η⟫;  e1 : |‖D‖ - 1| ≤ ‖η‖;  e2 : ‖D‖ ^ 2 = 1 ^ 2 + 2 * ⟪η, n⟫ + ‖η‖ ^ 2
  --> e3 : 1 + ⟪η, n⟫ ≤ ‖D‖ * 1  ⊢ (W * ‖D‖ ^ 2 + ⟪V, D⟫ - K) / ‖D‖ ^ 3 ≤ …
  have r1 := norm_add_sq_real (((1 / ‖D‖) ^ 3 - 1) • D) ((3 * ⟪η, n⟫) • n)
  --> r1 : ‖((1 / ‖D‖) ^ 3 - 1) • D + (3 * ⟪η, n⟫) • n‖ ^ 2 = ‖((1 / ‖D‖) ^ 3 - 1) • D‖ ^ 2 + 2 * ⟪((1 / ‖D‖) ^ 3 - 1) • D, (3 * ⟪η, n⟫) • n⟫ + ‖(3 * ⟪η, n⟫) • n‖ ^ 2
  have r2 := (real_inner_le_norm (V + (W / 6) • D) (((1 / ‖D‖) ^ 3 - 1) • D + (3 * ⟪η, n⟫) • n)).trans (mul_le_mul_of_nonneg_right hV (norm_nonneg _))
  --> r2 : ⟪V + (W / 6) • D, ((1 / ‖D‖) ^ 3 - 1) • D + (3 * ⟪η, n⟫) • n⟫ ≤ Λ * ‖D‖ * ‖((1 / ‖D‖) ^ 3 - 1) • D + (3 * ⟪η, n⟫) • n‖
  generalize ‖((1 / ‖D‖) ^ 3 - 1) • D + (3 * ⟪η, n⟫) • n‖ = R at r1 r2
  --> R : ℝ
  --> r1 : R ^ 2 = ‖((1 / ‖D‖) ^ 3 - 1) • D‖ ^ 2 + 2 * ⟪((1 / ‖D‖) ^ 3 - 1) • D, (3 * ⟪η, n⟫) • n⟫ + ‖(3 * ⟪η, n⟫) • n‖ ^ 2
  --> r2 : ⟪V + (W / 6) • D, ((1 / ‖D‖) ^ 3 - 1) • D + (3 * ⟪η, n⟫) • n⟫ ≤ Λ * ‖D‖ * R
  simp only [inner_add_left, inner_add_right, real_inner_smul_left, real_inner_smul_right, i1, i2, real_inner_self_eq_norm_sq, norm_smul, mul_pow, Real.norm_eq_abs, sq_abs, hn] at r1 r2 ⊢
  --> r1 : R ^ 2 = ((1 / ‖D‖) ^ 3 - 1) ^ 2 * ‖D‖ ^ 2 + 2 * (3 * ⟪η, n⟫ * (((1 / ‖D‖) ^ 3 - 1) * (1 + ⟪η, n⟫))) + 3 ^ 2 * ⟪η, n⟫ ^ 2 * 1 ^ 2
  --> r2 : ((1 / ‖D‖) ^ 3 - 1) * (⟪V, n⟫ + ⟪V, η⟫) + ((1 / ‖D‖) ^ 3 - 1) * (W / 6 * ‖D‖ ^ 2) + (3 * ⟪η, n⟫ * ⟪V, n⟫ + 3 * ⟪η, n⟫ * (W / 6 * (1 + ⟪η, n⟫))) ≤ Λ * ‖D‖ * R
  --> ⊢ (W * ‖D‖ ^ 2 + (⟪V, n⟫ + ⟪V, η⟫) - K) / ‖D‖ ^ 3 ≤ …
  clear i1 i2 hV
  generalize ‖D‖ = e at *; generalize ‖η‖ = q at *; generalize ⟪η, n⟫ = a at *
  --> e q : ℝ;  hη : q ≤ 0.442;  e1 : |e - 1| ≤ q;  a : ℝ;  e3 : 1 + a ≤ e * 1
  --> r1 : R ^ 2 = ((1 / e) ^ 3 - 1) ^ 2 * e ^ 2 + 2 * (3 * a * (((1 / e) ^ 3 - 1) * (1 + a))) + 3 ^ 2 * a ^ 2 * 1 ^ 2
  --> r2 : ((1 / e) ^ 3 - 1) * (⟪V, n⟫ + ⟪V, η⟫) + ((1 / e) ^ 3 - 1) * (W / 6 * e ^ 2) + (3 * a * ⟪V, n⟫ + 3 * a * (W / 6 * (1 + a))) ≤ Λ * e * R
  --> e4 : -(q * 1) ≤ a;  e2 : e ^ 2 = 1 ^ 2 + 2 * a + q ^ 2
  --> ⊢ (W * e ^ 2 + (⟪V, n⟫ + ⟪V, η⟫) - K) / e ^ 3 ≤ W * (1 - a) + ⟪V, n⟫ + ⟪V, η⟫ - 3 * a * ⟪V, n⟫ + W * (a ^ 2 + q ^ 2 / 6) + 3.8 * Λ * q ^ 2 - K * (1 - 3 * a - 1.5 * q ^ 2)
  obtain ⟨l1, l2⟩ := abs_le.1 e1
  --> l1 : -q ≤ e - 1;  l2 : e - 1 ≤ q
  have e0 : 0 < e := by linarith
  have u1 : 1 / e ≤ 1.8 := by rw [div_le_iff₀ e0]; /-> ⊢ 1 ≤ 1.8 * e -/ linarith
  have u2 : 0.5 ≤ 1 / e := by rw [le_div_iff₀ e0]; /-> ⊢ 0.5 * e ≤ 1 -/ linarith
  have u3 : 0 ≤ 4 * (1 / e) ^ 2 - 0.75 := by nlinarith only [u2]
  have p0 : 0 ≤ q ^ 2 - (e - 1) ^ 2 := by nlinarith only [l1, l2]
  have ea : a = (e ^ 2 - 1 - q ^ 2) / 2 := by linarith
  have h1 : R ≤ q ^ 2 * (2 + 1 / e) / e := le_of_sq_le_sq (sub_nonneg.1 (le_of_le_of_eq (b := (q ^ 2 - (e - 1) ^ 2) * (e - 1) ^ 2 * (2 / e ^ 4 + 5 / e ^ 3 + 8 / e ^ 2 + 3 / e) + (q ^ 2 - (e - 1) ^ 2) ^ 2 * (1 / e ^ 4 + 2.5 / e ^ 3 + (4 * (1 / e) ^ 2 - 0.75)))
    (by positivity) (by rw [r1, ea]; field_simp; ring))) (by positivity)
  have h2 : R * e ≤ 3.8 * q ^ 2 := by linarith [(le_div_iff₀ e0).1 h1, mul_le_mul_of_nonneg_left u1 (sq_nonneg q)]
  have h3 : 1 / e ≤ 1 - a + 1.8 * a ^ 2 := (one_div_le_one_div_of_le (a := 1 + a) (by linarith) (by linarith)).trans (by
    --> ⊢ 1 / (1 + a) ≤ 1 - a + 1.8 * a ^ 2
    rw [div_le_iff₀ (by linarith)]; /-> ⊢ 1 ≤ (1 - a + 1.8 * a ^ 2) * (1 + a) -/ linarith [mul_nonneg (sq_nonneg a) (show 0 ≤ 0.8 + 1.8 * a by linarith)])
  have h4 : 0 ≤ (1 / e) ^ 3 - (1 - 3 * a - 1.5 * q ^ 2) := le_of_le_of_eq (b := (e - 1) ^ 2 * (1.5 * e ^ 3 + 3 * e ^ 2 + 2 * e + 1) / e ^ 3) (by positivity) (by rw [ea]; field_simp; /-> ⊢ (e - 1) ^ 2 * 2 * (e * (e * (e * 1.5 + 3) + 2) + 1) = 2 - e ^ 3 * (2 - 3 * (e ^ 2 - 1 - q ^ 2) - 1.5 * 2 * q ^ 2) -/ ring)
  rw [show 1 / e = (1 / e) ^ 3 * e ^ 2 by field_simp] at h3
  --> h3 : (1 / e) ^ 3 * e ^ 2 ≤ 1 - a + 1.8 * a ^ 2
  rw [div_eq_mul_one_div, ← one_div_pow]
  --> ⊢ (W * e ^ 2 + (⟪V, n⟫ + ⟪V, η⟫) - K) * (1 / e) ^ 3 ≤ …
  linarith only [r2, mul_le_mul_of_nonneg_left h2 Λ0, mul_le_mul_of_nonneg_left h3 W0, mul_nonneg K0 h4, mul_le_mul_of_nonneg_left ea.ge W0]
lemma far2 (n η V D : Space) {W Λ K d : ℝ} (d0 : 0 < d) (eD : D = d • n + η) (hn : ‖n‖ = 1) (hη : ‖η‖ ≤ 0.442 * d) (W0 : 0 ≤ W) (K0 : 0 ≤ K) (Λ0 : 0 ≤ Λ) (hV : ‖V + (W / 6) • D‖ ≤ Λ * ‖D‖) :
    (W * ‖D‖ ^ 2 + ⟪V, D⟫ - K) / ‖D‖ ^ 3 * d ^ 3 ≤ W * (d ^ 2 - d * ⟪η, n⟫) + d * ⟪V, n⟫ + ⟪V, η⟫ - 3 * ⟪η, n⟫ * ⟪V, n⟫ + W * (⟪η, n⟫ ^ 2 + ‖η‖ ^ 2 / 6) + 3.8 * Λ * ‖η‖ ^ 2 - K * (1 - 3 * ⟪η, n⟫ / d - 1.5 * ‖η‖ ^ 2 / d ^ 2) := by
  obtain ⟨η, rfl⟩ : ∃ y, η = d • y := ⟨d⁻¹ • η, by simp [d0.ne']⟩
  --> ⊢ … ≤ W * (d ^ 2 - d * ⟪d • η, n⟫) + d * ⟪V, n⟫ + ⟪V, d • η⟫ - 3 * ⟪d • η, n⟫ * ⟪V, n⟫ + W * (⟪d • η, n⟫ ^ 2 + ‖d • η‖ ^ 2 / 6) + 3.8 * Λ * ‖d • η‖ ^ 2 - K * (1 - 3 * ⟪d • η, n⟫ / d - 1.5 * ‖d • η‖ ^ 2 / d ^ 2)
  obtain ⟨V, rfl⟩ : ∃ y, V = d • y := ⟨d⁻¹ • V, by simp [d0.ne']⟩
  --> ⊢ (W * ‖D‖ ^ 2 + ⟪d • V, D⟫ - K) / ‖D‖ ^ 3 * d ^ 3 ≤ W * (d ^ 2 - d * ⟪d • η, n⟫) + d * ⟪d • V, n⟫ + ⟪d • V, d • η⟫ - 3 * ⟪d • η, n⟫ * ⟪d • V, n⟫ + … + 3.8 * Λ * ‖d • η‖ ^ 2 - …
  rw [← smul_add] at eD; subst eD
  --> hV : ‖d • V + (W / 6) • d • (n + η)‖ ≤ Λ * ‖d • (n + η)‖
  --> ⊢ (W * ‖d • (n + η)‖ ^ 2 + ⟪d • V, d • (n + η)⟫ - K) / ‖d • (n + η)‖ ^ 3 * d ^ 3 ≤ …
  rw [smul_comm (W / 6), ← smul_add] at hV
  --> hV : ‖d • (V + (W / 6) • (n + η))‖ ≤ Λ * ‖d • (n + η)‖
  simp only [norm_smul, Real.norm_of_nonneg d0.le, real_inner_smul_left, real_inner_smul_right] at *
  --> hη : d * ‖η‖ ≤ 0.442 * d;  hV : d * ‖V + (W / 6) • (n + η)‖ ≤ Λ * (d * ‖n + η‖)
  --> ⊢ (W * (d * ‖n + η‖) ^ 2 + d * (d * ⟪V, n + η⟫) - K) / (d * ‖n + η‖) ^ 3 * d ^ 3 ≤ W * (d ^ 2 - d * (d * ⟪η, n⟫)) + d * (d * ⟪V, n⟫) + d * (d * ⟪V, η⟫) - 3 * (d * ⟪η, n⟫) * (d * ⟪V, n⟫) + W * ((d * ⟪η, n⟫) ^ 2 + (d * ‖η‖) ^ 2 / 6) + 3.8 * Λ * (d * ‖η‖) ^ 2 - K * (1 - 3 * (d * ⟪η, n⟫) / d - 1.5 * (d * ‖η‖) ^ 2 / d ^ 2)
  convert mul_le_mul_of_nonneg_left (far1 n η V (K := K / d ^ 2) hn (by nlinarith) W0 (by positivity) Λ0 (le_of_mul_le_mul_left (by linarith) d0)) (sq_nonneg d) using 1
  --> ⊢ Real.instLE = Real.instPreorder.toLE
  all_goals first | rfl | field_simp
structure Rd (w h : ℝ) (v : Space) (p : Fin 4 → ℝ) (y V : Fin 4 → Space) (W Λ Γ δ : Fin 4 → ℝ) : Prop where
  h0 : 0 < h
  p0 : ∀ i, 0 ≤ p i
  p1 : ∑ i, p i = 1
  ex : ∀ D, ∑ i, p i * ⟪y i, D⟫ = 0
  di : ∀ i, ‖y i‖ ≤ 1.4143 * h
  e2 : ∑ i, p i * ‖y i‖ ^ 2 ≤ h ^ 2 / 2
  ea : ∀ D, ∑ i, p i * ⟪y i, D⟫ ^ 2 ≤ h ^ 2 / 4 * ‖D‖ ^ 2
  mx : ∃ wM ΛM, ∀ i, 0 ≤ W i ∧ W i ≤ wM ∧ 0 ≤ Λ i ∧ Λ i ≤ ΛM ∧ 4 / 3 * wM + 7.6 * ΛM ≤ Γ i
  ew : ∑ i, p i * W i ≤ w
  cc : ∃ dc ev m, (∀ i, dc + 1.42 * h * ev ≤ δ i ∧ ‖V i - m‖ ≤ ev) ∧ ∀ D, ∑ i, p i * (W i * (‖D‖ ^ 2 - ⟪y i, D⟫) + ⟪V i, D⟫) ≤ w * ‖D‖ ^ 2 + ⟪v, D⟫ + dc
section
variable {w h w' h' : ℝ} {v v' : Space} {p W Λ Γ δ p' W' Λ' Γ' δ' : Fin 4 → ℝ} {y V y' V' : Fin 4 → Space}
lemma Rd.avg (r : Rd w h v p y V W Λ Γ δ) {B f : Fin 4 → ℝ} (c A) (l : ∀ i, B i ≤ f i + c + ⟪y i, A⟫) : ∑ i, p i * B i ≤ ∑ i, p i * f i + c :=
  (sum_le_sum fun i _ => mul_le_mul_of_nonneg_left (l i) (r.p0 i)).trans_eq (by simp [mul_add, sum_add_distrib, r.ex, ← sum_mul, r.p1])
lemma Rd.avg2 (r : Rd w h v p y V W Λ Γ δ) (r' : Rd w' h' v' p' y' V' W' Λ' Γ' δ') {B : Fin 4 → Fin 4 → ℝ} {f f' : Fin 4 → ℝ} {a b} (ha : ∑ i, p i * f i ≤ a) (hb : ∑ i, p' i * f' i ≤ b) (c d) (A A' : Fin 4 → Space)
    (l : ∀ i j, B i j * d ≤ f i + f' j + c + ⟪y i, A j⟫ + ⟪y' j, A' i⟫) : (∑ i, p i * ∑ j, p' j * B i j) * d ≤ a + b + c := by
  simp only [sum_mul, mul_assoc]
  --> ⊢ ∑ x, p x * ∑ x_1, p' x_1 * (B x x_1 * d) ≤ a + b + c
  refine (r.avg (f := f) (b + c) (∑ j, p' j • A j) fun i => ?_).trans (by linarith)
  --> i : Fin 4  ⊢ ∑ x, p' x * (B i x * d) ≤ f i + (b + c) + ⟪y i, ∑ j, p' j • A j⟫
  refine (r'.avg (f := fun j => f' j + ⟪y i, A j⟫) (f i + c) (A' i) fun j => by linarith [l i j]).trans ?_
  --> ⊢ ∑ i_1, p' i_1 * (f' i_1 + ⟪y i, A i_1⟫) + (f i + c) ≤ f i + (b + c) + ⟪y i, ∑ j, p' j • A j⟫
  simp only [mul_add, sum_add_distrib, inner_sum, real_inner_smul_right]; /-> ⊢ ∑ x, p' x * f' x + ∑ x, p' x * ⟪y i, A x⟫ + (f i + c) ≤ f i + (b + c) + ∑ x, p' x * ⟪y i, A x⟫ -/ linarith
lemma Rd.one (r : Rd w h v p y V W Λ Γ δ) : ∃ k, 0 ≤ k ∧ (∀ i, k ≤ δ i) ∧ ∀ (n : Space) (d a b : ℝ), ‖n‖ = 1 → 0 ≤ a → 0 ≤ b →
    ∑ i, p i * (W i * (d ^ 2 - d * ⟪y i, n⟫) + d * ⟪V i, n⟫ + ⟪V i, y i⟫ - 3 * ⟪y i, n⟫ * ⟪V i, n⟫ + a * ⟪y i, n⟫ ^ 2 + b * ‖y i‖ ^ 2) ≤ w * d ^ 2 + d * ⟪v, n⟫ + k + (a + 2 * b) * h ^ 2 / 4 := by
  obtain ⟨dc, ev, m, h1, h2⟩ := r.cc
  --> dc ev : ℝ;  m : Space;  h1 : ∀ (i : Fin 4), dc + 1.42 * h * ev ≤ δ i ∧ ‖V i - m‖ ≤ ev
  --> h2 : ∀ (D : Space), ∑ i, p i * (W i * (‖D‖ ^ 2 - ⟪y i, D⟫) + ⟪V i, D⟫) ≤ w * ‖D‖ ^ 2 + ⟪v, D⟫ + dc
  have h0 := r.h0
  --> h0 : 0 < h
  have d0 : 0 ≤ dc := by simpa using h2 0
  have e0 := (norm_nonneg _).trans (h1 0).2
  --> e0 : 0 ≤ ev
  refine ⟨_, by positivity, fun i => (h1 i).1, fun n d a b hn a0 b0 => ?_⟩
  --> n : Space;  d a b : ℝ;  hn : ‖n‖ = 1;  a0 : 0 ≤ a;  b0 : 0 ≤ b
  --> ⊢ … ≤ w * d ^ 2 + d * ⟪v, n⟫ + (dc + 1.42 * h * ev) + (a + 2 * b) * h ^ 2 / 4
  have h2 := h2 (d • n)
  --> h2 : ∑ i, p i * (W i * (‖d • n‖ ^ 2 - ⟪y i, d • n⟫) + ⟪V i, d • n⟫) ≤ w * ‖d • n‖ ^ 2 + ⟪v, d • n⟫ + dc
  have h3 := mul_le_mul_of_nonneg_left (r.ea n) a0
  --> h3 : a * ∑ i, p i * ⟪y i, n⟫ ^ 2 ≤ a * (h ^ 2 / 4 * ‖n‖ ^ 2)
  have h4 := mul_le_mul_of_nonneg_left r.e2 (show 0 ≤ b + ev * (1.42 / h) by positivity)
  --> h4 : (b + ev * (1.42 / h)) * ∑ i, p i * ‖y i‖ ^ 2 ≤ (b + ev * (1.42 / h)) * (h ^ 2 / 2)
  simp only [norm_smul, hn, mul_one, Real.norm_eq_abs, sq_abs, real_inner_smul_right] at h2 h3
  --> h2 : ∑ x, p x * (W x * (d ^ 2 - d * ⟪y x, n⟫) + d * ⟪V x, n⟫) ≤ w * d ^ 2 + d * ⟪v, n⟫ + dc
  --> h3 : a * ∑ i, p i * ⟪y i, n⟫ ^ 2 ≤ a * (h ^ 2 / 4 * 1 ^ 2)
  refine (r.avg (f := fun i => W i * (d ^ 2 - d * ⟪y i, n⟫) + d * ⟪V i, n⟫ + a * ⟪y i, n⟫ ^ 2 + (b + ev * (1.42 / h)) * ‖y i‖ ^ 2) (0.71 * h * ev) (m - (3 * ⟪m, n⟫) • n) fun i => ?_).trans ?_
  --> i : Fin 4
  --> ⊢ … + b * ‖y i‖ ^ 2 ≤ W i * (d ^ 2 - d * ⟪y i, n⟫) + d * ⟪V i, n⟫ + a * ⟪y i, n⟫ ^ 2 + (b + ev * (1.42 / h)) * ‖y i‖ ^ 2 + 0.71 * h * ev + ⟪y i, m - (3 * ⟪m, n⟫) • n⟫
  · have k1 : ‖y i - (3 * ⟪y i, n⟫) • n‖ ≤ 2 * ‖y i‖ := le_of_sq_le_sq (by
      --> ⊢ ‖y i - (3 * ⟪y i, n⟫) • n‖ ^ 2 ≤ (2 * ‖y i‖) ^ 2
      have := real_inner_mul_inner_self_le (y i) n
      --> this : ⟪y i, n⟫ * ⟪y i, n⟫ ≤ ⟪y i, y i⟫ * ⟪n, n⟫
      simp only [norm_sub_sq_real, norm_smul, real_inner_self_eq_norm_sq, hn, mul_one, Real.norm_eq_abs, sq_abs, real_inner_smul_right] at this ⊢; linarith) (by positivity)
    have k2 : 2 * ‖y i‖ ≤ 0.71 * h + 1.42 / h * ‖y i‖ ^ 2 := by field_simp; /-> ⊢ 2 * ‖y i‖ * h ≤ 0.71 * h ^ 2 + ‖y i‖ ^ 2 * 1.42 -/ nlinarith only [sq_nonneg (0.71 * h - ‖y i‖), sq_nonneg ‖y i‖]
    have := (real_inner_le_norm _ _).trans (mul_le_mul (h1 i).2 (k1.trans k2) (norm_nonneg _) e0)
    --> this : ⟪V i - m, y i - (3 * ⟪y i, n⟫) • n⟫ ≤ ev * (0.71 * h + 1.42 / h * ‖y i‖ ^ 2)
    simp only [inner_sub_left, inner_sub_right, real_inner_smul_right, real_inner_comm m (y i)] at this ⊢; /-> this : ⟪V i, y i⟫ - ⟪m, y i⟫ - (3 * ⟪y i, n⟫ * ⟪V i, n⟫ - 3 * ⟪y i, n⟫ * ⟪m, n⟫) ≤ …  ⊢ … ≤ … + (⟪m, y i⟫ - 3 * ⟪m, n⟫ * ⟪y i, n⟫) -/ linarith
  --> ⊢ ∑ i, p i * (… + a * ⟪y i, n⟫ ^ 2 + (b + ev * (1.42 / h)) * ‖y i‖ ^ 2) + 0.71 * h * ev ≤ …
  · have : ev * (1.42 / h) * h ^ 2 = 1.42 * h * ev := by field_simp
    simp only [Fin.sum_univ_four] at h2 h3 h4 ⊢; linarith
theorem Rd.two (r : Rd w h v p y V W Λ Γ δ) (r' : Rd w' h' v' p' y' V' W' Λ' Γ' δ') {B : Fin 4 → Fin 4 → ℝ} {C : ℝ} (C0 : 0 ≤ C) {D : Space} (ne : D ≠ 0)
    (near : 0.75 * (w + w') / ‖D‖ - C * ‖D‖ / 24 ≤ (w + w') / ‖D‖ + ⟪v - v', D⟫ / ‖D‖ ^ 3)
    (np : ∀ i j E, E = D + (y i - y' j) → (3.17 * (h + h') ^ 2 ≤ ‖E‖ ^ 2 → ‖V i - V' j + ((W i + W' j) / 6) • E‖ ^ 2 ≤ (Λ i + Λ' j) ^ 2 * ‖E‖ ^ 2 ∧
      B i j * ‖E‖ ^ 3 ≤ (W i + W' j) * ‖E‖ ^ 2 + ⟪V i - V' j, E⟫ - 1.09 * (δ i + δ' j + (h ^ 2 + h' ^ 2) / 4 * (Γ i + Γ' j))) ∧
      (‖E‖ ^ 2 ≤ 21.3 * (h + h') ^ 2 → B i j ≤ 0.75 * (W i + W' j) / (3.2 * (h + h')) - C * (3.2 * (h + h')) / 24)) :
    ∑ i, p i * ∑ j, p' j * B i j ≤ (w + w') / ‖D‖ + ⟪v - v', D⟫ / ‖D‖ ^ 3 := by
  have d0 := norm_pos_iff.2 ne
  --> d0 : 0 < ‖D‖
  have h0 := r.h0; have h0' := r'.h0
  --> h0 : 0 < h;  h0' : 0 < h'
  obtain ⟨wM, ΛM, m⟩ := r.mx; obtain ⟨wM', ΛM', m'⟩ := r'.mx
  --> wM ΛM : ℝ;  m : ∀ (i : Fin 4), 0 ≤ W i ∧ W i ≤ wM ∧ 0 ≤ Λ i ∧ Λ i ≤ ΛM ∧ 4 / 3 * wM + 7.6 * ΛM ≤ Γ i
  --> wM' ΛM' : ℝ
  --> m' : ∀ (i : Fin 4), 0 ≤ W' i ∧ W' i ≤ wM' ∧ 0 ≤ Λ' i ∧ Λ' i ≤ ΛM' ∧ 4 / 3 * wM' + 7.6 * ΛM' ≤ Γ' i
  simp only [forall_and] at m m'
  --> m : (∀ (x : Fin 4), 0 ≤ W x) ∧ (∀ (x : Fin 4), W x ≤ wM) ∧ (∀ (x : Fin 4), 0 ≤ Λ x) ∧ (∀ (x : Fin 4), Λ x ≤ ΛM) ∧ ∀ (x : Fin 4), 4 / 3 * wM + 7.6 * ΛM ≤ Γ x
  --> m' : (∀ (x : Fin 4), 0 ≤ W' x) ∧ (∀ (x : Fin 4), W' x ≤ wM') ∧ (∀ (x : Fin 4), 0 ≤ Λ' x) ∧ (∀ (x : Fin 4), Λ' x ≤ ΛM') ∧ ∀ (x : Fin 4), 4 / 3 * wM' + 7.6 * ΛM' ≤ Γ' x
  obtain ⟨m1, m2, m3, m4, m5⟩ := m; obtain ⟨n1, n2, n3, n4, n5⟩ := m'
  --> m1 : ∀ (x : Fin 4), 0 ≤ W x;  m2 : ∀ (x : Fin 4), W x ≤ wM;  m3 : ∀ (x : Fin 4), 0 ≤ Λ x
  --> m4 : ∀ (x : Fin 4), Λ x ≤ ΛM;  m5 : ∀ (x : Fin 4), 4 / 3 * wM + 7.6 * ΛM ≤ Γ x
  --> n1 : ∀ (x : Fin 4), 0 ≤ W' x;  n2 : ∀ (x : Fin 4), W' x ≤ wM';  n3 : ∀ (x : Fin 4), 0 ≤ Λ' x
  --> n4 : ∀ (x : Fin 4), Λ' x ≤ ΛM';  n5 : ∀ (x : Fin 4), 4 / 3 * wM' + 7.6 * ΛM' ≤ Γ' x
  have hη (i j) : ‖y i - y' j‖ ≤ 1.4143 * (h + h') := by linarith [norm_sub_le (y i) (y' j), r.di i, r'.di j]
  rcases le_total ‖D‖ (3.2 * (h + h')) with l | l
  --> l : ‖D‖ ≤ 3.2 * (h + h')
  · have T0 := d0.trans_le l
    --> T0 : 0 < 3.2 * (h + h')
    have w0 := (sum_nonneg fun i _ => mul_nonneg (r.p0 i) (m1 i)).trans r.ew
    --> w0 : 0 ≤ w
    have w1 := (sum_nonneg fun i _ => mul_nonneg (r'.p0 i) (n1 i)).trans r'.ew
    --> w1 : 0 ≤ w'
    have k (i j) := (np i j _ rfl).2 ((pow_le_pow_left₀ (norm_nonneg _) (norm_add_le_of_le l (hη i j)) 2).trans (by linarith [sq_nonneg (h + h')]))
    --> k : ∀ (i j : Fin 4), B i j ≤ 0.75 * (W i + W' j) / (3.2 * (h + h')) - C * (3.2 * (h + h')) / 24
    generalize 3.2 * (h + h') = T at T0 k l
    --> T : ℝ;  T0 : 0 < T;  k : ∀ (i j : Fin 4), B i j ≤ 0.75 * (W i + W' j) / T - C * T / 24;  l : ‖D‖ ≤ T
    have := r.avg2 r' (B := B) r.ew r'.ew (-(C * T ^ 2 / 18)) (T * 4 / 3) 0 0 fun i j => by
      --> i j : Fin 4  ⊢ B i j * (T * 4 / 3) ≤ W i + W' j + -(C * T ^ 2 / 18) + ⟪y i, 0 j⟫ + ⟪y' j, 0 i⟫
      have := k i j; rw [le_sub_iff_add_le, le_div_iff₀ T0] at this; simp only [Pi.zero_apply, inner_zero_right]; /-> this : (B i j + C * T / 24) * T ≤ 0.75 * (W i + W' j)  ⊢ B i j * (T * 4 / 3) ≤ W i + W' j + -(C * T ^ 2 / 18) + 0 + 0 -/ linarith
    --> this : (∑ i, p i * ∑ j, p' j * B i j) * (T * 4 / 3) ≤ w + w' + -(C * T ^ 2 / 18)
    refine le_trans (b := 0.75 * (w + w') / T - C * T / 24) ?_ (le_trans (by gcongr) near)
    --> ⊢ ∑ i, p i * ∑ j, p' j * B i j ≤ 0.75 * (w + w') / T - C * T / 24
    rw [le_sub_iff_add_le, le_div_iff₀ T0]; /-> ⊢ (∑ i, p i * ∑ j, p' j * B i j + C * T / 24) * T ≤ 0.75 * (w + w') -/ linarith
  --> l : 3.2 * (h + h') ≤ ‖D‖
  obtain ⟨n, hn, eD⟩ : ∃ n : Space, ‖n‖ = 1 ∧ D = ‖D‖ • n := ⟨‖D‖⁻¹ • D, by simp [norm_smul, ne], by simp [ne]⟩
  clear near ne
  generalize ‖D‖ = d at *
  --> d : ℝ;  d0 : 0 < d;  l : 3.2 * (h + h') ≤ d;  eD : D = d • n
  --> ⊢ ∑ i, p i * ∑ j, p' j * B i j ≤ (w + w') / d + ⟪v - v', D⟫ / d ^ 3
  subst eD
  --> np : ∀ (i j : Fin 4) (E : Space), E = d • n + (y i - y' j) → …
  --> ⊢ ∑ i, p i * ∑ j, p' j * B i j ≤ (w + w') / d + ⟪v - v', d • n⟫ / d ^ 3
  obtain ⟨k, k0, k1, k2⟩ := r.one; obtain ⟨k', j0, j1, j2⟩ := r'.one
  --> k : ℝ;  k0 : 0 ≤ k;  k1 : ∀ (i : Fin 4), k ≤ δ i
  --> k2 : ∀ (n : Space) (d a b : ℝ), ‖n‖ = 1 → 0 ≤ a → 0 ≤ b → ∑ i, p i * (W i * (d ^ 2 - d * ⟪y i, n⟫) + d * ⟪V i, n⟫ + ⟪V i, y i⟫ - 3 * ⟪y i, n⟫ * ⟪V i, n⟫ + a * ⟪y i, n⟫ ^ 2 + b * ‖y i‖ ^ 2) ≤ w * d ^ 2 + d * ⟪v, n⟫ + k + (a + 2 * b) * h ^ 2 / 4
  --> k' : ℝ;  j0 : 0 ≤ k';  j1 : ∀ (i : Fin 4), k' ≤ δ' i
  --> j2 : ∀ (n : Space) (d a b : ℝ), ‖n‖ = 1 → 0 ≤ a → 0 ≤ b → ∑ i, p' i * (W' i * (d ^ 2 - d * ⟪y' i, n⟫) + d * ⟪V' i, n⟫ + ⟪V' i, y' i⟫ - 3 * ⟪y' i, n⟫ * ⟪V' i, n⟫ + a * ⟪y' i, n⟫ ^ 2 + b * ‖y' i‖ ^ 2) ≤ w' * d ^ 2 + d * ⟪v', n⟫ + k' + (a + 2 * b) * h' ^ 2 / 4
  have a1 := (m1 0).trans (m2 0); have a2 := (n1 0).trans (n2 0); have a3 := (m3 0).trans (m4 0); have a4 := (n3 0).trans (n4 0)
  --> a1 : 0 ≤ wM;  a2 : 0 ≤ wM';  a3 : 0 ≤ ΛM;  a4 : 0 ≤ ΛM'
  obtain ⟨K, eK⟩ : ∃ K, K = 1.09 * (k + k' + (h ^ 2 + h' ^ 2) / 4 * ((4 / 3 * wM + 7.6 * ΛM) + (4 / 3 * wM' + 7.6 * ΛM'))) := ⟨_, rfl⟩
  have K0 : 0 ≤ K := by rw [eK]; /-> ⊢ 0 ≤ 1.09 * (k + k' + (h ^ 2 + h' ^ 2) / 4 * (4 / 3 * wM + 7.6 * ΛM + (4 / 3 * wM' + 7.6 * ΛM'))) -/ positivity
  obtain ⟨b, eb⟩ : ∃ b, b = (wM + wM') / 6 + 3.8 * (ΛM + ΛM') + 1.5 * K / d ^ 2 := ⟨_, rfl⟩
  have b0 : 0 ≤ b := by rw [eb]; /-> ⊢ 0 ≤ (wM + wM') / 6 + 3.8 * (ΛM + ΛM') + 1.5 * K / d ^ 2 -/ positivity
  have := r.avg2 r' (B := B) (k2 n d (wM + wM') b hn (by positivity) b0) (j2 (-n) d (wM + wM') b (by simpa) (by positivity) b0) (-K) (d ^ 3)
    (fun j => (3 * K / d - W' j * d + 3 * ⟪V' j, n⟫ - 2 * (wM + wM') * ⟪y' j, n⟫) • n - V' j - (2 * b) • y' j) (fun i => (W i * d - 3 * K / d + 3 * ⟪V i, n⟫) • n - V i) fun i j => by
    --> i j : Fin 4  ⊢ (long)
    obtain ⟨E, eE⟩ : ∃ E, E = d • n + (y i - y' j) := ⟨_, rfl⟩
    have lE : 1.785 * (h + h') ≤ ‖E‖ := by
      have := norm_le_add_norm_add (d • n) (y i - y' j)
      --> this : ‖d • n‖ ≤ ‖d • n + (y i - y' j)‖ + ‖y i - y' j‖
      rw [← eE, norm_smul, hn, Real.norm_of_nonneg d0.le] at this; /-> this : d * 1 ≤ ‖E‖ + ‖y i - y' j‖ -/ linarith only [this, l, hη i j, h0, h0']
    have E0 : 0 < ‖E‖ := lt_of_lt_of_le (by positivity) lE
    obtain ⟨q1, q2⟩ := (np i j E eE).1 (le_trans (by linarith only [sq_nonneg (h + h')]) (pow_le_pow_left₀ (by positivity) lE 2))
    --> q1 : ‖V i - V' j + ((W i + W' j) / 6) • E‖ ^ 2 ≤ (Λ i + Λ' j) ^ 2 * ‖E‖ ^ 2
    --> q2 : B i j * ‖E‖ ^ 3 ≤ (W i + W' j) * ‖E‖ ^ 2 + ⟪V i - V' j, E⟫ - 1.09 * (δ i + δ' j + (h ^ 2 + h' ^ 2) / 4 * (Γ i + Γ' j))
    --> ⊢ (long)
    have q3 := far2 n _ (V i - V' j) E d0 eE hn (by linarith only [l, hη i j, h0, h0']) (add_nonneg (m1 i) (n1 j)) K0 (add_nonneg a3 a4)
      (le_of_sq_le_sq (q1.trans (by rw [mul_pow]; have := m3 i; have := n3 j; gcongr; exacts [m4 i, n4 j])) (by positivity))
    --> q3 : ((W i + W' j) * ‖E‖ ^ 2 + ⟪V i - V' j, E⟫ - K) / ‖E‖ ^ 3 * d ^ 3 ≤ (W i + W' j) * (d ^ 2 - d * ⟪y i - y' j, n⟫) + d * ⟪V i - V' j, n⟫ + ⟪V i - V' j, y i - y' j⟫ - 3 * ⟪y i - y' j, n⟫ * ⟪V i - V' j, n⟫ + (W i + W' j) * (⟪y i - y' j, n⟫ ^ 2 + ‖y i - y' j‖ ^ 2 / 6) + 3.8 * (ΛM + ΛM') * ‖y i - y' j‖ ^ 2 - K * (1 - 3 * ⟪y i - y' j, n⟫ / d - 1.5 * ‖y i - y' j‖ ^ 2 / d ^ 2)
    --> ⊢ (long)
    have q4 : B i j ≤ ((W i + W' j) * ‖E‖ ^ 2 + ⟪V i - V' j, E⟫ - K) / ‖E‖ ^ 3 := by
      rw [le_div_iff₀ (by positivity), eK]; refine q2.trans ?_; gcongr; /-> ⊢ k ≤ δ i -/ exacts [k1 i, j1 j, m5 i, n5 j]
    have q5 := (mul_le_mul_of_nonneg_right q4 (pow_pos d0 3).le).trans q3
    --> q5 : B i j * d ^ 3 ≤ (W i + W' j) * (d ^ 2 - d * ⟪y i - y' j, n⟫) + d * ⟪V i - V' j, n⟫ + ⟪V i - V' j, y i - y' j⟫ - 3 * ⟪y i - y' j, n⟫ * ⟪V i - V' j, n⟫ + (W i + W' j) * (⟪y i - y' j, n⟫ ^ 2 + ‖y i - y' j‖ ^ 2 / 6) + 3.8 * (ΛM + ΛM') * ‖y i - y' j‖ ^ 2 - K * (1 - 3 * ⟪y i - y' j, n⟫ / d - 1.5 * ‖y i - y' j‖ ^ 2 / d ^ 2)
    --> ⊢ (long)
    have q6 := mul_le_mul_of_nonneg_right (add_le_add (m2 i) (n2 j)) (show 0 ≤ ⟪y i - y' j, n⟫ ^ 2 + ‖y i - y' j‖ ^ 2 / 6 by positivity)
    --> q6 : (W i + W' j) * (⟪y i - y' j, n⟫ ^ 2 + ‖y i - y' j‖ ^ 2 / 6) ≤ (wM + wM') * (⟪y i - y' j, n⟫ ^ 2 + ‖y i - y' j‖ ^ 2 / 6)
    --> ⊢ (long)
    simp only [norm_sub_sq_real, inner_sub_left, inner_sub_right, inner_neg_right, real_inner_smul_right, real_inner_comm (V' j) (y i), real_inner_comm (V i) (y' j), eb] at q5 q6 ⊢
    --> q6 : (W i + W' j) * ((⟪y i, n⟫ - ⟪y' j, n⟫) ^ 2 + (‖y i‖ ^ 2 - 2 * ⟪y i, y' j⟫ + ‖y' j‖ ^ 2) / 6) ≤ (wM + wM') * ((⟪y i, n⟫ - ⟪y' j, n⟫) ^ 2 + (‖y i‖ ^ 2 - 2 * ⟪y i, y' j⟫ + ‖y' j‖ ^ 2) / 6)
    --> ⊢ (long)
    linear_combination q5 + q6
  --> this : (∑ i, p i * ∑ j, p' j * B i j) * d ^ 3 ≤ w * d ^ 2 + d * ⟪v, n⟫ + k + (wM + wM' + 2 * b) * h ^ 2 / 4 + (w' * d ^ 2 + d * ⟪v', -n⟫ + k' + (wM + wM' + 2 * b) * h' ^ 2 / 4) + -K
  have q : (h ^ 2 + h' ^ 2) / d ^ 2 ≤ 12 / 109 := by rw [div_le_iff₀ (by positivity)]; /-> ⊢ h ^ 2 + h' ^ 2 ≤ 12 / 109 * d ^ 2 -/ linarith only [pow_le_pow_left₀ (by positivity) l 2, mul_pos h0 h0', sq_nonneg d]
  rw [← le_div_iff₀ (by positivity)] at this
  --> this : ∑ i, p i * ∑ j, p' j * B i j ≤ (… + -K) / d ^ 3
  refine this.trans (le_of_le_of_eq (b := ((w + w') * d ^ 2 + ⟪v - v', d • n⟫) / d ^ 3) (div_le_div_of_nonneg_right ?_ (by positivity)) (by field_simp))
  --> ⊢ w * d ^ 2 + d * ⟪v, n⟫ + k + (wM + wM' + 2 * b) * h ^ 2 / 4 + (w' * d ^ 2 + d * ⟪v', -n⟫ + k' + (wM + wM' + 2 * b) * h' ^ 2 / 4) + -K ≤ (w + w') * d ^ 2 + ⟪v - v', d • n⟫
  simp only [inner_sub_left, inner_neg_right, real_inner_smul_right, eb]
  --> ⊢ w * d ^ 2 + d * ⟪v, n⟫ + k + (wM + wM' + 2 * ((wM + wM') / 6 + 3.8 * (ΛM + ΛM') + 1.5 * K / d ^ 2)) * h ^ 2 / 4 + (w' * d ^ 2 + d * -⟪v', n⟫ + k' + (wM + wM' + 2 * ((wM + wM') / 6 + 3.8 * (ΛM + ΛM') + 1.5 * K / d ^ 2)) * h' ^ 2 / 4) + -K ≤ (w + w') * d ^ 2 + (d * ⟪v, n⟫ - d * ⟪v', n⟫)
  linear_combination mul_le_mul_of_nonneg_left q (show 0 ≤ 3 / 4 * K by positivity) - (100 / 109) * eK
end
lemma near1 {f f1 f2 g g1 : ℝ → ℝ} {K : ℝ} (d0 : ∀ t, HasDerivAt f (f1 t) t) (d1 : ∀ t, HasDerivAt f1 (f2 t) t) (d2 : ∀ t, HasDerivAt g (g1 t) t)
    (h : ∀ t, 0 ≤ f2 t + K) (k : ∀ t, 0 ≤ f t / 2 + g1 t) : 0 ≤ g 1 - g 0 + (f 0 + f 1) / 4 + K / 24 := by
  have c := convexOn_of_hasDerivWithinAt2_nonneg (f := fun t => f t + K / 2 * t ^ 2) (f' := fun t => f1 t + K * t) (f'' := fun t => f2 t + K) convex_univ
    (fun t _ => ((d0 t).continuousAt.add (by fun_prop)).continuousWithinAt)
    (fun t _ => (((d0 t).fun_add ((hasDerivAt_pow 2 t).const_mul _)).congr_deriv (by push_cast; ring)).hasDerivWithinAt)
    (fun t _ => (((d1 t).fun_add ((hasDerivAt_id' t).const_mul _)).congr_deriv (by ring)).hasDerivWithinAt) fun t _ => h t
  --> c : ConvexOn ℝ Set.univ fun t => f t + K / 2 * t ^ 2
  have d (t : ℝ) := (((d2 t).fun_add ((hasDerivAt_id' t).const_mul (f 0 / 2))).fun_add ((hasDerivAt_pow 2 t).const_mul ((f 1 - f 0) / 4 + K / 8))).fun_sub ((hasDerivAt_pow 3 t).const_mul (K / 12))
  --> d : ∀ (t : ℝ), HasDerivAt (fun i => g i + f 0 / 2 * i + ((f 1 - f 0) / 4 + K / 8) * i ^ 2 - K / 12 * i ^ 3) (g1 t + f 0 / 2 * 1 + ((f 1 - f 0) / 4 + K / 8) * (↑2 * t ^ (2 - 1)) - K / 12 * (↑3 * t ^ (3 - 1))) t
  obtain ⟨t, ⟨a, b⟩, e⟩ := exists_hasDerivAt_eq_slope _ _ one_pos (fun t _ => (d t).continuousAt.continuousWithinAt) fun t _ => d t
  --> t : ℝ
  --> e : g1 t + f 0 / 2 * 1 + ((f 1 - f 0) / 4 + K / 8) * (↑2 * t ^ (2 - 1)) - K / 12 * (↑3 * t ^ (3 - 1)) = (g 1 + f 0 / 2 * 1 + ((f 1 - f 0) / 4 + K / 8) * 1 ^ 2 - K / 12 * 1 ^ 3 - (g 0 + f 0 / 2 * 0 + ((f 1 - f 0) / 4 + K / 8) * 0 ^ 2 - K / 12 * 0 ^ 3)) / (1 - 0)
  --> a : 0 < t;  b : t < 1
  have := c.2 (Set.mem_univ 0) (Set.mem_univ 1) (sub_pos.2 b).le a.le (by ring)
  --> this : (fun t => f t + K / 2 * t ^ 2) ((1 - t) • 0 + t • 1) ≤ (1 - t) • (fun t => f t + K / 2 * t ^ 2) 0 + t • (fun t => f t + K / 2 * t ^ 2) 1
  norm_num at this e
  --> this : f t + K / 2 * t ^ 2 ≤ (1 - t) * f 0 + t * (f 1 + K / 2)
  --> e : g1 t + f 0 / 2 + ((f 1 - f 0) / 4 + K / 8) * (2 * t) - K / 12 * (3 * t ^ 2) = g 1 + f 0 / 2 + ((f 1 - f 0) / 4 + K / 8) - K / 12 - g 0
  linarith [k t]
end BB
end

noncomputable section
namespace BB
open Finset Real
def pt (r z θ : ℝ) : Space := !₂[r * cos θ, r * sin θ, z]
@[simp] lemma pt0 (r z θ) : pt r z θ 0 = r * cos θ := rfl
@[simp] lemma pt1 (r z θ) : pt r z θ 1 = r * sin θ := rfl
@[simp] lemma pt2 (r z θ) : pt r z θ 2 = z := rfl
lemma inn (x y : Space) : inner ℝ x y = x 0 * y 0 + x 1 * y 1 + x 2 * y 2 := by simp [PiLp.inner_apply, Fin.sum_univ_three, mul_comm]
lemma pt_in (r z θ r' z' θ') : inner ℝ (pt r z θ) (pt r' z' θ') = r * r' * cos (θ - θ') + z * z' := by simp only [inn, cos_sub, pt0, pt1, pt2]; /-> ⊢ r * cos θ * (r' * cos θ') + r * sin θ * (r' * sin θ') + z * z' = r * r' * (cos θ * cos θ' + sin θ * sin θ') + z * z' -/ ring
lemma pt_sq (r z θ) : ‖pt r z θ‖ ^ 2 = r ^ 2 + z ^ 2 := by rw [← real_inner_self_eq_norm_sq, pt_in]; /-> ⊢ r * r * cos (θ - θ) + z * z = r ^ 2 + z ^ 2 -/ simp [sq]
lemma pt_n (r z θ) : ‖pt r z θ‖ = √(r ^ 2 + z ^ 2) := by rw [← pt_sq r z θ]; /-> ⊢ ‖pt r z θ‖ = √(‖pt r z θ‖ ^ 2) -/ simp
lemma pt_sub (r z θ r' z') : pt r z θ - pt r' z' θ = pt (r - r') (z - z') θ := by ext k; /-> k : Fin 3  ⊢ (pt r z θ - pt r' z' θ).ofLp k = (pt (r - r') (z - z') θ).ofLp k -/ fin_cases k <;> simp [sub_mul]
@[ext] structure Nd where
  (r z h w vr vz La Ga de a : ℝ)
  (f g : ℕ → ℝ)
def mk (k : ℕ) : ℕ := if k < 10 then 0 else if k < 20 then 1 else if k < 26 then 2 else if k < 30 then 3 else 4
def Bb (n m : Nd) (θ : ℝ) : ℝ := n.a + m.a + ∑ k ∈ range 32, (n.g k * m.f k + m.g k * n.f k) * cos (mk k * θ)
def NQ (C : ℝ) (n m : Nd) (B s u x : ℝ) : Prop :=
  (3.17 * (n.h + m.h) ^ 2 ≤ s → u ≤ (n.La + m.La) ^ 2 * s ∧ B * √s ^ 3 ≤ (n.w + m.w) * s + x - 1.09 * (n.de + m.de + (n.h ^ 2 + m.h ^ 2) / 4 * (n.Ga + m.Ga))) ∧
  (s ≤ 21.3 * (n.h + m.h) ^ 2 → B ≤ 0.75 * (n.w + m.w) / (3.2 * (n.h + m.h)) - C * (3.2 * (n.h + m.h)) / 24)
def dt (c a b e a' b' e' : ℝ) : ℝ := a * a' + b * b' - (a * b' + b * a') * c + e * e'
def ds (c a b e : ℝ) : ℝ := dt c a b e a b e
def NP (C : ℝ) (n m : Nd) : Prop := ∀ θ, NQ C n m (Bb n m θ) (ds (cos θ) n.r m.r (n.z - m.z))
  (ds (cos θ) (n.vr + (n.w + m.w) / 6 * n.r) (m.vr + (n.w + m.w) / 6 * m.r) (n.vz - m.vz + (n.w + m.w) / 6 * (n.z - m.z))) (dt (cos θ) n.vr m.vr (n.vz - m.vz) n.r m.r (n.z - m.z))
def NV (C : ℝ) (n m : Nd) (B : ℝ) (V E : Space) := NQ C n m B (‖E‖ ^ 2) (‖V + ((n.w + m.w) / 6) • E‖ ^ 2) (inner ℝ V E)
variable {C : ℝ} {n m : Nd}
lemma NP_iff : NP C n m ↔ ∀ θ θ', NV C n m (Bb n m (θ - θ')) (pt n.vr n.vz θ - pt m.vr m.vz θ') (pt n.r n.z θ - pt m.r m.z θ') := by
  have (P : ℝ → Prop) : (∀ θ, P θ) ↔ ∀ θ θ', P (θ - θ') := ⟨fun h _ _ => h _, fun h θ => by simpa using h θ 0⟩
  rw [NP, this]
  --> ⊢ (∀ (θ θ' : ℝ), NQ C n m (Bb n m (θ - θ')) (ds (cos (θ - θ')) n.r m.r (n.z - m.z)) (ds (cos (θ - θ')) (n.vr + (n.w + m.w) / 6 * n.r) (m.vr + (n.w + m.w) / 6 * m.r) (n.vz - m.vz + (n.w + m.w) / 6 * (n.z - m.z))) (dt (cos (θ - θ')) n.vr m.vr (n.vz - m.vz) n.r m.r (n.z - m.z))) ↔ …
  refine forall₂_congr fun θ θ' => iff_of_eq ?_
  --> θ θ' : ℝ
  --> ⊢ NQ C n m (Bb n m (θ - θ')) (ds (cos (θ - θ')) n.r m.r (n.z - m.z)) (ds (cos (θ - θ')) (n.vr + (n.w + m.w) / 6 * n.r) (m.vr + (n.w + m.w) / 6 * m.r) (n.vz - m.vz + (n.w + m.w) / 6 * (n.z - m.z))) (dt (cos (θ - θ')) n.vr m.vr (n.vz - m.vz) n.r m.r (n.z - m.z)) = NV C n m (Bb n m (θ - θ')) (pt n.vr n.vz θ - pt m.vr m.vz θ') (pt n.r n.z θ - pt m.r m.z θ')
  simp only [NV, ← real_inner_self_eq_norm_sq, inner_add_left, inner_add_right, inner_sub_left, inner_sub_right, real_inner_smul_left, real_inner_smul_right, pt_in, sub_self, cos_zero, ← neg_sub θ θ', cos_neg, ds, dt]
  congr 1 <;> ring
lemma NP.symm (h : NP C n m) : NP C m n := fun θ => by
  --> ⊢ NQ C m n (Bb m n θ) (ds (cos θ) m.r n.r (m.z - n.z)) (ds (cos θ) (m.vr + (m.w + n.w) / 6 * m.r) (n.vr + (m.w + n.w) / 6 * n.r) (m.vz - n.vz + (m.w + n.w) / 6 * (m.z - n.z))) (dt (cos θ) m.vr n.vr (m.vz - n.vz) m.r n.r (m.z - n.z))
  have e : NQ C m n = NQ C n m := by ext; /-> ⊢ NQ C m n x✝³ x✝² x✝¹ x✝ ↔ NQ C n m x✝³ x✝² x✝¹ x✝ -/ simp only [NQ, add_comm m.h, add_comm m.La, add_comm m.w, add_comm m.de, add_comm m.Ga, add_comm (m.h ^ 2)]
  rw [e]; convert h θ using 1
  --> ⊢ Bb m n θ = Bb n m θ
  · simp only [Bb, add_comm m.a, add_comm (m.g _ * _)]
  --> ⊢ ds (cos θ) m.r n.r (m.z - n.z) = ds (cos θ) n.r m.r (n.z - m.z)
  all_goals simp only [ds, dt]; ring
def ca : Fin 4 → ℝ := ![0, 1, 0, 1]
def cb : Fin 4 → ℝ := ![0, 0, 1, 1]
def wt (s t : ℝ) : Fin 4 → ℝ := ![(1 - s) * (1 - t), s * (1 - t), (1 - s) * t, s * t]
def av (s t : ℝ) (f : Fin 4 → ℝ) : ℝ := ∑ i, wt s t i * f i
lemma av_eq (s t f) : av s t f = (1 - s) * (1 - t) * f 0 + s * (1 - t) * f 1 + (1 - s) * t * f 2 + s * t * f 3 := by simp [av, wt, Fin.sum_univ_four]
def PSD (a b c d e f : ℝ) : Prop := ∀ x y s : ℝ, 0 ≤ a * x ^ 2 + 2 * b * x * y + c * y ^ 2 + 2 * d * x * s + 2 * e * y * s + f * s ^ 2
lemma PSD.cg {a b c d e f a' b' c' d' e' f'} (h : PSD a b c d e f) (k : a' = a ∧ b' = b ∧ c' = c ∧ d' = d ∧ e' = e ∧ f' = f) : PSD a' b' c' d' e' f' := by simpa only [k]
lemma PSD.sc {a b c d e f} (h : PSD a b c d e f) (k l : ℝ) : PSD (k ^ 2 * a) (k ^ 2 * b) (k ^ 2 * c) (k * l * d) (k * l * e) (l ^ 2 * f) := fun x y s => (h (k * x) (k * y) (l * s)).trans_eq (by ring)
def CC (c : Fin 4 → Nd) (h dc s t w vr vz : ℝ) : Prop := PSD (w - av s t fun i => (c i).w) 0 (w - av s t fun i => (c i).w)
  (vr - av s t fun i => (c i).vr - (c i).w * h * (ca i - s)) (vz - av s t fun i => (c i).vz - (c i).w * h * (cb i - t)) (4 * dc)
structure Geo (c : Fin 4 → Nd) (r z h dc : ℝ) : Prop where
  h0 : 0 < h
  g : ∀ i, (c i).h = h ∧ (c i).r = r + h * ca i ∧ (c i).z = z + h * cb i
  mx : ∃ wM ΛM, ∀ i, 0 ≤ (c i).w ∧ (c i).w ≤ wM ∧ 0 ≤ (c i).La ∧ (c i).La ≤ ΛM ∧ 4 / 3 * wM + 7.6 * ΛM ≤ (c i).Ga
  dv : ∃ ev a b, ∀ i, dc + 1.42 * h * ev ≤ (c i).de ∧ √(((c i).vr - a) ^ 2 + ((c i).vz - b) ^ 2) ≤ ev
def U2 (s t : ℝ) : Prop := 0 ≤ s ∧ 0 ≤ 1 - s ∧ 0 ≤ t ∧ 0 ≤ 1 - t
lemma U2.wt {s t} (h : U2 s t) (i) : 0 ≤ wt s t i := by
  obtain ⟨a, b, c, d⟩ := h; /-> a : 0 ≤ s;  b : 0 ≤ 1 - s;  c : 0 ≤ t;  d : 0 ≤ 1 - t -/ fin_cases i <;> exact mul_nonneg ‹_› ‹_›
lemma U2.le {s t} (h : U2 s t) {f g} (l : ∀ i, f i ≤ g i) : av s t f ≤ av s t g := sum_le_sum fun i _ => mul_le_mul_of_nonneg_left (l i) (h.wt i)
def Cell (c : Fin 4 → Nd) (s t ρ ζ w vr vz : ℝ) : Prop := U2 s t ∧ ∃ r z h dc, ρ = r + h * s ∧ ζ = z + h * t ∧ Geo c r z h dc ∧ CC c h dc s t w vr vz
lemma Cell.rd {c s t ρ ζ w vr vz} (k : Cell c s t ρ ζ w vr vz) (θ) : ∃ h, (∀ i, (c i).h = h) ∧
    Rd w h (pt vr vz θ) (wt s t) (fun i => pt (c i).r (c i).z θ - pt ρ ζ θ) (fun i => pt (c i).vr (c i).vz θ) (fun i => (c i).w) (fun i => (c i).La) (fun i => (c i).Ga) (fun i => (c i).de) := by
  obtain ⟨u, r, z, h, dc, rfl, rfl, g, k⟩ := k
  --> u : U2 s t;  r z h dc : ℝ;  g : Geo c r z h dc;  k : CC c h dc s t w vr vz
  --> ⊢ ∃ h_1, (∀ (i : Fin 4), (c i).h = h_1) ∧ Rd w h_1 (pt vr vz θ) (wt s t) (fun i => pt (c i).r (c i).z θ - pt (r + h * s) (z + h * t) θ) (fun i => pt (c i).vr (c i).vz θ) (fun i => (c i).w) (fun i => (c i).La) (fun i => (c i).Ga) fun i => (c i).de
  have ⟨s0, s1, t0, t1⟩ := u
  --> s0 : 0 ≤ s;  s1 : 0 ≤ 1 - s;  t0 : 0 ≤ t;  t1 : 0 ≤ 1 - t
  have h0 := g.h0
  --> h0 : 0 < h
  have ew : (av s t fun i => (c i).w) ≤ w := by simpa using k 1 0 0
  have P (D : Space) : ∃ x y, x ^ 2 + y ^ 2 ≤ ‖D‖ ^ 2 ∧ ∀ a b, inner ℝ (pt a b θ) D = a * x + b * y :=
    ⟨D 0 * cos θ + D 1 * sin θ, D 2, by rw [nsq, Fin.sum_univ_three]; linear_combination sq_nonneg (D 0 * sin θ - D 1 * cos θ) + (D 0 ^ 2 + D 1 ^ 2) * sin_sq_add_cos_sq θ, fun a b => by simp [inn]; /-> D : Space;  a b : ℝ  ⊢ a * cos θ * D.ofLp 0 + a * sin θ * D.ofLp 1 = a * (D.ofLp 0 * cos θ + D.ofLp 1 * sin θ) -/ ring⟩
  refine ⟨h, fun i => (g.g i).1, ?_⟩
  --> ⊢ Rd w h (pt vr vz θ) (wt s t) … (fun i => pt (c i).vr (c i).vz θ) (fun i => (c i).w) (fun i => (c i).La) (fun i => (c i).Ga) fun i => (c i).de
  simp only [pt_sub, (g.g _).2.1, (g.g _).2.2, add_sub_add_left_eq_sub, ← mul_sub]
  --> ⊢ Rd w h (pt vr vz θ) (wt s t) (fun i => pt (h * (ca i - s)) (h * (cb i - t)) θ) (fun i => pt (c i).vr (c i).vz θ) (fun i => (c i).w) (fun i => (c i).La) (fun i => (c i).Ga) fun i => (c i).de
  refine ⟨h0, u.wt, by simp [wt, Fin.sum_univ_four]; ring, fun D => by simp [wt, Fin.sum_univ_four, inn, ca, cb]; ring, fun i => le_of_sq_le_sq ?_ (by positivity), ?_, fun D => ?_, g.mx, ew, ?_⟩
  --> i : Fin 4  ⊢ ‖pt (h * (ca i - s)) (h * (cb i - t)) θ‖ ^ 2 ≤ (1.4143 * h) ^ 2
  · have : (ca i - s) ^ 2 + (cb i - t) ^ 2 ≤ 2 := by fin_cases i <;> simp [ca, cb] <;> linarith [mul_nonneg s0 s1, mul_nonneg t0 t1]
    rw [pt_sq]; /-> ⊢ (h * (ca i - s)) ^ 2 + (h * (cb i - t)) ^ 2 ≤ (1.4143 * h) ^ 2 -/ linarith [mul_le_mul_of_nonneg_left this (sq_nonneg h), sq_nonneg h]
  --> ⊢ ∑ i, wt s t i * ‖pt (h * (ca i - s)) (h * (cb i - t)) θ‖ ^ 2 ≤ h ^ 2 / 2
  · simp only [pt_sq]; simp [wt, Fin.sum_univ_four, ca, cb]; /-> ⊢ (1 - s) * (1 - t) * ((h * s) ^ 2 + (h * t) ^ 2) + s * (1 - t) * ((h * (1 - s)) ^ 2 + (h * t) ^ 2) + (1 - s) * t * ((h * s) ^ 2 + (h * (1 - t)) ^ 2) + s * t * ((h * (1 - s)) ^ 2 + (h * (1 - t)) ^ 2) ≤ h ^ 2 / 2 -/ linarith [sq_nonneg (h * (s - 1 / 2)), sq_nonneg (h * (t - 1 / 2))]
  --> D : Space
  --> ⊢ ∑ i, wt s t i * inner ℝ (pt (h * (ca i - s)) (h * (cb i - t)) θ) D ^ 2 ≤ h ^ 2 / 4 * ‖D‖ ^ 2
  · obtain ⟨x, y, l, e⟩ := P D
    --> x y : ℝ;  l : x ^ 2 + y ^ 2 ≤ ‖D‖ ^ 2;  e : ∀ (a b : ℝ), inner ℝ (pt a b θ) D = a * x + b * y
    simp [wt, Fin.sum_univ_four, ca, cb, e]; /-> ⊢ (1 - s) * (1 - t) * (-(h * s * x) + -(h * t * y)) ^ 2 + s * (1 - t) * (h * (1 - s) * x + -(h * t * y)) ^ 2 + (1 - s) * t * (-(h * s * x) + h * (1 - t) * y) ^ 2 + s * t * (h * (1 - s) * x + h * (1 - t) * y) ^ 2 ≤ h ^ 2 / 4 * ‖D‖ ^ 2 -/ linarith [sq_nonneg (h * x * (s - 1 / 2)), sq_nonneg (h * y * (t - 1 / 2)), mul_le_mul_of_nonneg_left l (sq_nonneg h)]
  --> ⊢ ∃ dc ev m, (∀ (i : Fin 4), dc + 1.42 * h * ev ≤ (c i).de ∧ ‖pt (c i).vr (c i).vz θ - m‖ ≤ ev) ∧ ∀ (D : Space), ∑ i, wt s t i * ((c i).w * (‖D‖ ^ 2 - inner ℝ (pt (h * (ca i - s)) (h * (cb i - t)) θ) D) + inner ℝ (pt (c i).vr (c i).vz θ) D) ≤ w * ‖D‖ ^ 2 + inner ℝ (pt vr vz θ) D + dc
  obtain ⟨ev, a, b, d⟩ := g.dv
  --> ev a b : ℝ
  --> d : ∀ (i : Fin 4), dc + 1.42 * h * ev ≤ (c i).de ∧ √(((c i).vr - a) ^ 2 + ((c i).vz - b) ^ 2) ≤ ev
  refine ⟨dc, ev, pt a b θ, by simpa only [pt_sub, pt_n], fun D => ?_⟩
  --> D : Space
  obtain ⟨x, y, l, e⟩ := P D
  --> x y : ℝ;  l : x ^ 2 + y ^ 2 ≤ ‖D‖ ^ 2;  e : ∀ (a b : ℝ), inner ℝ (pt a b θ) D = a * x + b * y
  have k := k x y (1 / 2)
  --> k : 0 ≤ (w - av s t fun i => (c i).w) * x ^ 2 + 2 * 0 * x * y + (w - av s t fun i => (c i).w) * y ^ 2 + 2 * (vr - av s t fun i => (c i).vr - (c i).w * h * (ca i - s)) * x * (1 / 2) + 2 * (vz - av s t fun i => (c i).vz - (c i).w * h * (cb i - t)) * y * (1 / 2) + 4 * dc * (1 / 2) ^ 2
  have l := mul_le_mul_of_nonneg_left l (sub_nonneg.2 ew)
  --> l : (w - av s t fun i => (c i).w) * (x ^ 2 + y ^ 2) ≤ (w - av s t fun i => (c i).w) * ‖D‖ ^ 2
  simp only [av, Fin.sum_univ_four, e] at k l ⊢; /-> l : (w - (wt s t 0 * (c 0).w + wt s t 1 * (c 1).w + wt s t 2 * (c 2).w + wt s t 3 * (c 3).w)) * (x ^ 2 + y ^ 2) ≤ (w - (wt s t 0 * (c 0).w + wt s t 1 * (c 1).w + wt s t 2 * (c 2).w + wt s t 3 * (c 3).w)) * ‖D‖ ^ 2  ⊢ (long) -/ linarith
theorem Cell.two {c s t ρ ζ w vr vz c' s' t' ρ' ζ' w' vr' vz'} (k : Cell c s t ρ ζ w vr vz) (k' : Cell c' s' t' ρ' ζ' w' vr' vz') (np : ∀ i j, NP C (c i) (c' j)) (C0 : 0 ≤ C) (θ θ') {D V}
    (eD : D = pt ρ ζ θ - pt ρ' ζ' θ') (eV : V = pt vr vz θ - pt vr' vz' θ') (ne : D ≠ 0) (near : 0.75 * (w + w') / ‖D‖ - C * ‖D‖ / 24 ≤ (w + w') / ‖D‖ + inner ℝ V D / ‖D‖ ^ 3) :
    (av s t fun i => av s' t' fun j => Bb (c i) (c' j) (θ - θ')) ≤ (w + w') / ‖D‖ + inner ℝ V D / ‖D‖ ^ 3 := by
  obtain ⟨h, e, r⟩ := k.rd θ; obtain ⟨h', e', r'⟩ := k'.rd θ'
  --> h : ℝ;  e : ∀ (i : Fin 4), (c i).h = h
  --> r : Rd w h (pt vr vz θ) (wt s t) (fun i => pt (c i).r (c i).z θ - pt ρ ζ θ) (fun i => pt (c i).vr (c i).vz θ) (fun i => (c i).w) (fun i => (c i).La) (fun i => (c i).Ga) fun i => (c i).de
  --> h' : ℝ;  e' : ∀ (i : Fin 4), (c' i).h = h'
  --> r' : Rd w' h' (pt vr' vz' θ') (wt s' t') (fun i => pt (c' i).r (c' i).z θ' - pt ρ' ζ' θ') (fun i => pt (c' i).vr (c' i).vz θ') (fun i => (c' i).w) (fun i => (c' i).La) (fun i => (c' i).Ga) fun i => (c' i).de
  subst eV
  --> near : 0.75 * (w + w') / ‖D‖ - C * ‖D‖ / 24 ≤ (w + w') / ‖D‖ + inner ℝ (pt vr vz θ - pt vr' vz' θ') D / ‖D‖ ^ 3
  --> ⊢ … ≤ (w + w') / ‖D‖ + inner ℝ (pt vr vz θ - pt vr' vz' θ') D / ‖D‖ ^ 3
  refine r.two r' C0 ne near fun i j E eE => ?_
  --> i j : Fin 4;  E : Space
  --> eE : E = D + (pt (c i).r (c i).z θ - pt ρ ζ θ - (pt (c' j).r (c' j).z θ' - pt ρ' ζ' θ'))  ⊢ (long)
  have := NP_iff.1 (np i j) θ θ'
  --> this : NV C (c i) (c' j) (Bb (c i) (c' j) (θ - θ')) (pt (c i).vr (c i).vz θ - pt (c' j).vr (c' j).vz θ') (pt (c i).r (c i).z θ - pt (c' j).r (c' j).z θ')
  --> ⊢ (long)
  rw [show pt (c i).r (c i).z θ - pt (c' j).r (c' j).z θ' = E by rw [eE, eD]; abel] at this
  --> this : NV C (c i) (c' j) (Bb (c i) (c' j) (θ - θ')) (pt (c i).vr (c i).vz θ - pt (c' j).vr (c' j).vz θ') E
  --> ⊢ (long)
  simpa only [NV, NQ, e, e', sqrt_sq (norm_nonneg _)] using this
def lam (L : ℝ) : ℝ := exp (L * log 2 / 2)
lemma lam_pos (L) : 0 < lam L := exp_pos _
lemma lam_add (L M) : lam (L + M) = lam L * lam M := by simp only [lam, ← exp_add]; /-> ⊢ rexp ((L + M) * log 2 / 2) = rexp (L * log 2 / 2 + M * log 2 / 2) -/ ring_nf
lemma lam_sq (L : ℕ) : lam L ^ 2 = 2 ^ L := by rw [sq, lam, ← exp_add, add_halves, exp_nat_mul, exp_log two_pos]
lemma lam_le {L M} (h : L ≤ M) : lam L ≤ lam M := by unfold lam; /-> ⊢ rexp (L * log 2 / 2) ≤ rexp (M * log 2 / 2) -/ gcongr
def rot (α : ℕ → ℝ) (L : ℝ) (f : ℕ → ℝ) (k : ℕ) : ℝ := lam L * (cos (L * α (k / 2)) * f k + sin (L * α (k / 2)) * if k % 2 = 0 then -f (k + 1) else f (k - 1))
def Sc (α : ℕ → ℝ) (L : ℝ) (n : Nd) : Nd :=
  ⟨lam L ^ 2 * n.r, lam L ^ 2 * n.z, lam L ^ 2 * n.h, lam L ^ 4 * n.w, lam L ^ 6 * n.vr, lam L ^ 6 * n.vz, lam L ^ 4 * n.La, lam L ^ 4 * n.Ga, lam L ^ 8 * n.de, lam L ^ 2 * n.a, rot α L n.f, rot α L n.g⟩
variable {α : ℕ → ℝ} {L M : ℝ}
lemma rot0 (f j) : rot α L f (2 * j) = lam L * (cos (L * α j) * f (2 * j) - sin (L * α j) * f (2 * j + 1)) := by simp [rot, sub_eq_add_neg]
lemma rot1 (f j) : rot α L f (2 * j + 1) = lam L * (cos (L * α j) * f (2 * j + 1) + sin (L * α j) * f (2 * j)) := by simp [rot, show (2 * j + 1) / 2 = j by omega]
lemma Sc_zero : Sc α 0 n = n := by ext <;> simp [Sc, lam, rot]
lemma Sc_add : Sc α L (Sc α M n) = Sc α (L + M) n := by
  have this (f : ℕ → ℝ) (k : ℕ) : rot α L (rot α M f) k = rot α (L + M) f k := by
    obtain ⟨j, rfl | rfl⟩ := k.even_or_odd' <;> simp only [rot0, rot1, lam_add, add_mul, cos_add, sin_add] <;> ring
  ext <;> simp only [Sc, lam_add, this, mul_pow, mul_assoc]
lemma sum_pair {f g : ℕ → ℝ} (h : ∀ j, f (2 * j) + f (2 * j + 1) = g (2 * j) + g (2 * j + 1)) (n) : ∑ k ∈ range (2 * n), f k = ∑ k ∈ range (2 * n), g k := by
  induction n with
  --> ⊢ ∑ k ∈ range (2 * 0), f k = ∑ k ∈ range (2 * 0), g k
  | zero => rfl
  --> ih : ∑ k ∈ range (2 * n), f k = ∑ k ∈ range (2 * n), g k
  --> ⊢ ∑ k ∈ range (2 * (n + 1)), f k = ∑ k ∈ range (2 * (n + 1)), g k
  | succ n ih => simp only [Nat.mul_succ, sum_range_succ]; /-> ⊢ ∑ k ∈ range (2 * n), f k + f (2 * n) + f (2 * n + 1) = ∑ k ∈ range (2 * n), g k + g (2 * n) + g (2 * n + 1) -/ linarith [h n]
lemma rot_sum (f g : ℕ → ℝ) (c : ℕ → ℝ) : ∑ k ∈ range 32, rot α L f k * rot α L g k * c (mk k) = lam L ^ 2 * ∑ k ∈ range 32, f k * g k * c (mk k) := by
  rw [mul_sum]; refine sum_pair (fun j => ?_) 16
  --> j : ℕ
  --> ⊢ rot α L f (2 * j) * rot α L g (2 * j) * c (mk (2 * j)) + rot α L f (2 * j + 1) * rot α L g (2 * j + 1) * c (mk (2 * j + 1)) = lam L ^ 2 * (f (2 * j) * g (2 * j) * c (mk (2 * j))) + lam L ^ 2 * (f (2 * j + 1) * g (2 * j + 1) * c (mk (2 * j + 1)))
  simp only [rot0, rot1, show mk (2 * j + 1) = mk (2 * j) by unfold mk; /-> ⊢ (if 2 * j + 1 < 10 then 0 else if 2 * j + 1 < 20 then 1 else if 2 * j + 1 < 26 then 2 else if 2 * j + 1 < 30 then 3 else 4) = if 2 * j < 10 then 0 else if 2 * j < 20 then 1 else if 2 * j < 26 then 2 else if 2 * j < 30 then 3 else 4 -/ grind]
  --> ⊢ lam L * (cos (L * α j) * f (2 * j) - sin (L * α j) * f (2 * j + 1)) * (lam L * (cos (L * α j) * g (2 * j) - sin (L * α j) * g (2 * j + 1))) * c (mk (2 * j)) + lam L * (cos (L * α j) * f (2 * j + 1) + sin (L * α j) * f (2 * j)) * (lam L * (cos (L * α j) * g (2 * j + 1) + sin (L * α j) * g (2 * j))) * c (mk (2 * j)) = … + lam L ^ 2 * (f (2 * j + 1) * g (2 * j + 1) * c (mk (2 * j)))
  linear_combination lam L ^ 2 * c (mk (2 * j)) * (f (2 * j) * g (2 * j) + f (2 * j + 1) * g (2 * j + 1)) * sin_sq_add_cos_sq (L * α j)
def qf (a b c : ℝ) (n : Nd) : ℝ := ∑ k ∈ range 32, (n.f k * n.f k * a + n.f k * n.g k * b + n.g k * n.g k * c)
lemma qf_sc (a b c) : qf a b c (Sc α L n) = lam L ^ 2 * qf a b c n := by simp only [qf, Sc, sum_add_distrib, fun f g a => rot_sum (α := α) (L := L) f g fun _ => a, mul_add]
lemma NP.sc (h : NP C n m) : NP C (Sc α L n) (Sc α L m) := fun θ => by
  have l := lam_pos L
  --> l : 0 < lam L  ⊢ (long)
  have {B s u x} (h : NQ C n m B s u x) : NQ C (Sc α L n) (Sc α L m) (lam L ^ 2 * B) ((lam L ^ 2) ^ 2 * s) (lam L ^ 12 * u) (lam L ^ 8 * x) := by
    simp only [NQ, Sc, sqrt_mul (sq_nonneg _), sqrt_sq (sq_nonneg _)]
    refine ⟨fun k => ?_, fun k => ?_⟩
    --> k : 3.17 * (lam L ^ 2 * n.h + lam L ^ 2 * m.h) ^ 2 ≤ (lam L ^ 2) ^ 2 * s
    --> ⊢ lam L ^ 12 * u ≤ (lam L ^ 4 * n.La + lam L ^ 4 * m.La) ^ 2 * ((lam L ^ 2) ^ 2 * s) ∧ lam L ^ 2 * B * (lam L ^ 2 * √s) ^ 3 ≤ (lam L ^ 4 * n.w + lam L ^ 4 * m.w) * ((lam L ^ 2) ^ 2 * s) + lam L ^ 8 * x - 1.09 * (lam L ^ 8 * n.de + lam L ^ 8 * m.de + ((lam L ^ 2 * n.h) ^ 2 + (lam L ^ 2 * m.h) ^ 2) / 4 * (lam L ^ 4 * n.Ga + lam L ^ 4 * m.Ga))
    · obtain ⟨a, b⟩ := h.1 (le_of_mul_le_mul_left (by linarith) (pow_pos l 4))
      --> a : u ≤ (n.La + m.La) ^ 2 * s
      --> b : B * √s ^ 3 ≤ (n.w + m.w) * s + x - 1.09 * (n.de + m.de + (n.h ^ 2 + m.h ^ 2) / 4 * (n.Ga + m.Ga))
      exact ⟨by linarith [mul_le_mul_of_nonneg_left a (pow_pos l 12).le], by linarith [mul_le_mul_of_nonneg_left b (pow_pos l 8).le]⟩
    --> k : (lam L ^ 2) ^ 2 * s ≤ 21.3 * (lam L ^ 2 * n.h + lam L ^ 2 * m.h) ^ 2
    --> ⊢ lam L ^ 2 * B ≤ 0.75 * (lam L ^ 4 * n.w + lam L ^ 4 * m.w) / (3.2 * (lam L ^ 2 * n.h + lam L ^ 2 * m.h)) - C * (3.2 * (lam L ^ 2 * n.h + lam L ^ 2 * m.h)) / 24
    refine (mul_le_mul_of_nonneg_left (h.2 (le_of_mul_le_mul_left (by linarith) (pow_pos l 4))) (sq_nonneg _)).trans_eq ?_
    --> ⊢ lam L ^ 2 * (0.75 * (n.w + m.w) / (3.2 * (n.h + m.h)) - C * (3.2 * (n.h + m.h)) / 24) = …
    simp only [← mul_add]; generalize n.h + m.h = H; /-> H : ℝ  ⊢ lam L ^ 2 * (0.75 * (n.w + m.w) / (3.2 * H) - C * (3.2 * H) / 24) = 0.75 * (lam L ^ 4 * (n.w + m.w)) / (3.2 * (lam L ^ 2 * H)) - C * (3.2 * (lam L ^ 2 * H)) / 24 -/ field_simp
  convert this (h θ) using 1
  --> ⊢ Bb (Sc α L n) (Sc α L m) θ = lam L ^ 2 * Bb n m θ
  · simp only [Bb, Sc, add_mul, sum_add_distrib, rot_sum _ _ fun m => cos (m * θ)]; /-> ⊢ lam L ^ 2 * n.a + lam L ^ 2 * m.a + (lam L ^ 2 * ∑ k ∈ range 32, n.g k * m.f k * cos (↑(mk k) * θ) + lam L ^ 2 * ∑ k ∈ range 32, m.g k * n.f k * cos (↑(mk k) * θ)) = lam L ^ 2 * (n.a + m.a + (∑ k ∈ range 32, n.g k * m.f k * cos (↑(mk k) * θ) + ∑ k ∈ range 32, m.g k * n.f k * cos (↑(mk k) * θ))) -/ ring
  --> ⊢ ds (cos θ) (Sc α L n).r (Sc α L m).r ((Sc α L n).z - (Sc α L m).z) = (lam L ^ 2) ^ 2 * ds (cos θ) n.r m.r (n.z - m.z)
  all_goals simp only [ds, dt, Sc]; ring
lemma Cell.sc {c s t ρ ζ w vr vz} (k : Cell c s t ρ ζ w vr vz) : Cell (fun i => Sc α L (c i)) s t (lam L ^ 2 * ρ) (lam L ^ 2 * ζ) (lam L ^ 4 * w) (lam L ^ 6 * vr) (lam L ^ 6 * vz) := by
  obtain ⟨u, r, z, h, dc, rfl, rfl, ⟨h0, g, ⟨wM, ΛM, m⟩, ev, a, b, d⟩, k⟩ := k
  --> u : U2 s t;  r z h dc : ℝ;  k : CC c h dc s t w vr vz;  h0 : 0 < h
  --> g : ∀ (i : Fin 4), (c i).h = h ∧ (c i).r = r + h * ca i ∧ (c i).z = z + h * cb i;  wM ΛM : ℝ
  --> m : ∀ (i : Fin 4), 0 ≤ (c i).w ∧ (c i).w ≤ wM ∧ 0 ≤ (c i).La ∧ (c i).La ≤ ΛM ∧ 4 / 3 * wM + 7.6 * ΛM ≤ (c i).Ga
  --> ev a b : ℝ
  --> d : ∀ (i : Fin 4), dc + 1.42 * h * ev ≤ (c i).de ∧ √(((c i).vr - a) ^ 2 + ((c i).vz - b) ^ 2) ≤ ev
  --> ⊢ Cell (fun i => Sc α L (c i)) s t (lam L ^ 2 * (r + h * s)) (lam L ^ 2 * (z + h * t)) (lam L ^ 4 * w) (lam L ^ 6 * vr) (lam L ^ 6 * vz)
  have l := lam_pos L
  --> l : 0 < lam L
  have M (k : ℕ) {a b : ℝ} (h : a ≤ b) := mul_le_mul_of_nonneg_left h (pow_pos l k).le
  --> M : ∀ (k : ℕ) {a b : ℝ}, a ≤ b → lam L ^ k * a ≤ lam L ^ k * b
  refine ⟨u, lam L ^ 2 * r, lam L ^ 2 * z, lam L ^ 2 * h, lam L ^ 8 * dc, by ring, by ring, ⟨by positivity, fun i => by simp only [Sc, g i, mul_add, mul_assoc, and_self], ⟨lam L ^ 4 * wM, lam L ^ 4 * ΛM, fun i => ?_⟩,
    lam L ^ 6 * ev, lam L ^ 6 * a, lam L ^ 6 * b, fun i => ⟨by simp only [Sc]; linarith [M 8 (d i).1], ?_⟩⟩, (k.sc (lam L ^ 2) (lam L ^ 4)).cg (by simp only [av_eq, Sc]; and_intros <;> ring)⟩
  --> i : Fin 4
  --> ⊢ 0 ≤ (Sc α L (c i)).w ∧ (Sc α L (c i)).w ≤ lam L ^ 4 * wM ∧ 0 ≤ (Sc α L (c i)).La ∧ (Sc α L (c i)).La ≤ lam L ^ 4 * ΛM ∧ 4 / 3 * (lam L ^ 4 * wM) + 7.6 * (lam L ^ 4 * ΛM) ≤ (Sc α L (c i)).Ga
  · obtain ⟨a, b, c, d, e⟩ := m i
    --> k : CC c✝ h dc s t w vr vz
    --> g : ∀ (i : Fin 4), (c✝ i).h = h ∧ (c✝ i).r = r + h * ca i ∧ (c✝ i).z = z + h * cb i
    --> m : ∀ (i : Fin 4), 0 ≤ (c✝ i).w ∧ (c✝ i).w ≤ wM ∧ 0 ≤ (c✝ i).La ∧ (c✝ i).La ≤ ΛM ∧ 4 / 3 * wM + 7.6 * ΛM ≤ (c✝ i).Ga
    --> d✝ : ∀ (i : Fin 4), dc + 1.42 * h * ev ≤ (c✝ i).de ∧ √(((c✝ i).vr - a✝) ^ 2 + ((c✝ i).vz - b✝) ^ 2) ≤ ev
    --> a : 0 ≤ (c✝ i).w;  b : (c✝ i).w ≤ wM;  c : 0 ≤ (c✝ i).La;  d : (c✝ i).La ≤ ΛM
    --> e : 4 / 3 * wM + 7.6 * ΛM ≤ (c✝ i).Ga
    --> ⊢ 0 ≤ (Sc α L (c✝ i)).w ∧ (Sc α L (c✝ i)).w ≤ lam L ^ 4 * wM ∧ 0 ≤ (Sc α L (c✝ i)).La ∧ (Sc α L (c✝ i)).La ≤ lam L ^ 4 * ΛM ∧ … ≤ (Sc α L (c✝ i)).Ga
    simp only [Sc]; /-> ⊢ 0 ≤ lam L ^ 4 * (c✝ i).w ∧ lam L ^ 4 * (c✝ i).w ≤ lam L ^ 4 * wM ∧ 0 ≤ lam L ^ 4 * (c✝ i).La ∧ lam L ^ 4 * (c✝ i).La ≤ lam L ^ 4 * ΛM ∧ … ≤ lam L ^ 4 * (c✝ i).Ga -/ exact ⟨by positivity, M 4 b, by positivity, M 4 d, by linarith [M 4 e]⟩
  --> i : Fin 4
  --> ⊢ √(((Sc α L (c i)).vr - lam L ^ 6 * a) ^ 2 + ((Sc α L (c i)).vz - lam L ^ 6 * b) ^ 2) ≤ lam L ^ 6 * ev
  · simpa only [Sc, ← mul_sub, mul_pow, ← mul_add, sqrt_mul (sq_nonneg _), sqrt_sq (pow_pos l 6).le] using M 6 (d i).2
structure Bd (n : Nd) (R h w V de Ga a nu : ℝ) : Prop where
  p : 0 ≤ n.h ∧ 0 ≤ n.w ∧ 0 ≤ n.La ∧ 0 ≤ n.Ga ∧ 0 ≤ n.de
  b : √(n.r ^ 2 + n.z ^ 2) ≤ R ∧ n.h ≤ h ∧ n.w ≤ w ∧ √(n.vr ^ 2 + n.vz ^ 2) ≤ V ∧ n.de ≤ de ∧ n.Ga ≤ Ga ∧ |n.a| ≤ a ∧ qf 10 0 0.1 n ≤ nu
lemma qf_nn (n) : 0 ≤ qf 10 0 0.1 n := sum_nonneg fun k _ => by simp only [← sq, mul_zero]; /-> ⊢ 0 ≤ n.f k ^ 2 * 10 + 0 + n.g k ^ 2 * 0.1 -/ positivity
lemma Bd.sc {R h w V de Ga a nu} (k : Bd n R h w V de Ga a nu) (e : L ≤ M) :
    Bd (Sc α L n) (lam M ^ 2 * R) (lam M ^ 2 * h) (lam M ^ 4 * w) (lam M ^ 6 * V) (lam M ^ 8 * de) (lam M ^ 4 * Ga) (lam M ^ 2 * a) (lam M ^ 2 * nu) := by
  obtain ⟨⟨_, _, _, _, _⟩, _, _, _, _, _, _, _, _⟩ := k
  --> left✝¹⁰ : 0 ≤ n.h;  left✝⁹ : 0 ≤ n.w;  left✝⁸ : 0 ≤ n.La;  left✝⁷ : 0 ≤ n.Ga;  right✝¹ : 0 ≤ n.de
  --> left✝⁶ : √(n.r ^ 2 + n.z ^ 2) ≤ R;  left✝⁵ : n.h ≤ h;  left✝⁴ : n.w ≤ w
  --> left✝³ : √(n.vr ^ 2 + n.vz ^ 2) ≤ V;  left✝² : n.de ≤ de;  left✝¹ : n.Ga ≤ Ga;  left✝ : |n.a| ≤ a
  --> right✝ : qf 10 0 0.1 n ≤ nu
  have l := lam_pos L; have := lam_pos M; have := lam_le e; have := qf_nn n
  --> l : 0 < lam L;  this✝¹ : 0 < lam M;  this✝ : lam L ≤ lam M;  this : 0 ≤ qf 10 0 0.1 n
  constructor
  --> ⊢ 0 ≤ (Sc α L n).h ∧ 0 ≤ (Sc α L n).w ∧ 0 ≤ (Sc α L n).La ∧ 0 ≤ (Sc α L n).Ga ∧ 0 ≤ (Sc α L n).de
  · simp only [Sc]; /-> ⊢ 0 ≤ lam L ^ 2 * n.h ∧ 0 ≤ lam L ^ 4 * n.w ∧ 0 ≤ lam L ^ 4 * n.La ∧ 0 ≤ lam L ^ 4 * n.Ga ∧ 0 ≤ lam L ^ 8 * n.de -/ and_intros <;> positivity
  --> ⊢ √((Sc α L n).r ^ 2 + (Sc α L n).z ^ 2) ≤ lam M ^ 2 * R ∧ (Sc α L n).h ≤ lam M ^ 2 * h ∧ (Sc α L n).w ≤ lam M ^ 4 * w ∧ √((Sc α L n).vr ^ 2 + (Sc α L n).vz ^ 2) ≤ lam M ^ 6 * V ∧ (Sc α L n).de ≤ lam M ^ 8 * de ∧ (Sc α L n).Ga ≤ lam M ^ 4 * Ga ∧ |(Sc α L n).a| ≤ lam M ^ 2 * a ∧ qf 10 0 0.1 (Sc α L n) ≤ lam M ^ 2 * nu
  rw [qf_sc]; simp only [Sc, mul_pow, ← mul_add, sqrt_mul (sq_nonneg _), sqrt_sq (pow_pos l _).le, abs_mul, abs_sq]
  --> ⊢ lam L ^ 2 * √(n.r ^ 2 + n.z ^ 2) ≤ lam M ^ 2 * R ∧ lam L ^ 2 * n.h ≤ lam M ^ 2 * h ∧ lam L ^ 4 * n.w ≤ lam M ^ 4 * w ∧ lam L ^ 6 * √(n.vr ^ 2 + n.vz ^ 2) ≤ lam M ^ 6 * V ∧ lam L ^ 8 * n.de ≤ lam M ^ 8 * de ∧ lam L ^ 4 * n.Ga ≤ lam M ^ 4 * Ga ∧ lam L ^ 2 * |n.a| ≤ lam M ^ 2 * a ∧ lam L ^ 2 * qf 10 0 0.1 n ≤ lam M ^ 2 * nu
  and_intros <;> exact mul_le_mul (by gcongr) ‹_› (by positivity) (by positivity)
lemma Bd.np {R h w V de Ga a nu R' V' U' nu' d S} (k : Bd n R h w V de Ga a nu) (k' : Bd m R' m.h m.w V' m.de m.Ga |m.a| nu')
    (eU : U' = √((m.vr + m.w / 6 * m.r) ^ 2 + (m.vz + m.w / 6 * m.z) ^ 2)) (ed : d = R' - R) (eR : R' = √(m.r ^ 2 + m.z ^ 2))
    (eS : S = m.w / (R + R') - (V + V') / d ^ 2 - 1.09 * (de + m.de + (h ^ 2 + m.h ^ 2) / 4 * (Ga + m.Ga)) / d ^ 3 - a - m.a)
    (c : 5 * (h + m.h) < d ∧ V + U' + m.w / 6 * R ≤ (m.La - w / 6) * d ∧ 0 ≤ S ∧ nu * nu' ≤ S ^ 2) : NP C n m := by
  obtain ⟨⟨p1, p2, p3, p4, p5⟩, b1, b2, b3, b4, b5, b6, b7, b8⟩ := k
  --> p1 : 0 ≤ n.h;  p2 : 0 ≤ n.w;  p3 : 0 ≤ n.La;  p4 : 0 ≤ n.Ga;  p5 : 0 ≤ n.de
  --> b1 : √(n.r ^ 2 + n.z ^ 2) ≤ R;  b2 : n.h ≤ h;  b3 : n.w ≤ w;  b4 : √(n.vr ^ 2 + n.vz ^ 2) ≤ V
  --> b5 : n.de ≤ de;  b6 : n.Ga ≤ Ga;  b7 : |n.a| ≤ a;  b8 : qf 10 0 0.1 n ≤ nu
  obtain ⟨⟨q1, q2, q3, q4, q5⟩, -, -, -, a4, -, -, -, a8⟩ := k'
  --> q1 : 0 ≤ m.h;  q2 : 0 ≤ m.w;  q3 : 0 ≤ m.La;  q4 : 0 ≤ m.Ga;  q5 : 0 ≤ m.de
  --> a4 : √(m.vr ^ 2 + m.vz ^ 2) ≤ V';  a8 : qf 10 0 0.1 m ≤ nu'
  obtain ⟨c1, c2, c3, c4⟩ := c
  --> c1 : 5 * (h + m.h) < d;  c2 : V + U' + m.w / 6 * R ≤ (m.La - w / 6) * d;  c3 : 0 ≤ S
  --> c4 : nu * nu' ≤ S ^ 2
  refine NP_iff.2 fun θ θ' => ?_
  --> θ θ' : ℝ
  --> ⊢ NV C n m (Bb n m (θ - θ')) (pt n.vr n.vz θ - pt m.vr m.vz θ') (pt n.r n.z θ - pt m.r m.z θ')
  have hB : Bb n m (θ - θ') ≤ a + m.a + S := by
    refine add_le_add (by linarith only [b7, le_abs_self n.a]) (le_of_sq_le_sq (le_trans ?_ ((mul_le_mul b8 a8 (qf_nn _) ((qf_nn _).trans b8)).trans c4)) c3)
    --> ⊢ (∑ k ∈ range 32, (n.g k * m.f k + m.g k * n.f k) * cos (↑(BB.mk k) * (θ - θ'))) ^ 2 ≤ qf 10 0 0.1 n * qf 10 0 0.1 m
    simp only [qf, ← sq, mul_zero]
    --> ⊢ … ≤ (∑ x ∈ range 32, (n.f x ^ 2 * 10 + 0 + n.g x ^ 2 * 0.1)) * ∑ x ∈ range 32, (m.f x ^ 2 * 10 + 0 + m.g x ^ 2 * 0.1)
    refine sum_sq_le_sum_mul_sum_of_sq_le_mul _ (fun _ _ => by positivity) (fun _ _ => by positivity) fun k _ => ?_
    --> k : ℕ;  x✝ : k ∈ range 32
    --> ⊢ ((n.g k * m.f k + m.g k * n.f k) * cos (↑(BB.mk k) * (θ - θ'))) ^ 2 ≤ (n.f k ^ 2 * 10 + 0 + n.g k ^ 2 * 0.1) * (m.f k ^ 2 * 10 + 0 + m.g k ^ 2 * 0.1)
    linarith only [mul_le_mul_of_nonneg_left (cos_sq_le_one (BB.mk k * (θ - θ'))) (sq_nonneg (n.g k * m.f k + m.g k * n.f k)), sq_nonneg (10 * n.f k * m.f k - n.g k * m.g k / 10)]
  rw [← pt_n _ _ θ] at b1 b4; rw [← pt_n _ _ θ'] at a4 eU eR
  --> b4 : ‖pt n.vr n.vz θ‖ ≤ V;  b1 : ‖pt n.r n.z θ‖ ≤ R;  eR : R' = ‖pt m.r m.z θ'‖
  --> eU : U' = ‖pt (m.vr + m.w / 6 * m.r) (m.vz + m.w / 6 * m.z) θ'‖;  a4 : ‖pt m.vr m.vz θ'‖ ≤ V'
  rw [show pt (m.vr + m.w / 6 * m.r) (m.vz + m.w / 6 * m.z) θ' = pt m.vr m.vz θ' + (m.w / 6) • pt m.r m.z θ' by ext k; fin_cases k <;> simp <;> ring] at eU
  --> eU : U' = ‖pt m.vr m.vz θ' + (m.w / 6) • pt m.r m.z θ'‖
  generalize pt n.r n.z θ = X at *; generalize pt m.r m.z θ' = Y at *; generalize pt n.vr n.vz θ = A at *; generalize pt m.vr m.vz θ' = B at *
  --> X : Space;  b1 : ‖X‖ ≤ R;  Y : Space;  eR : R' = ‖Y‖;  A : Space;  b4 : ‖A‖ ≤ V;  B : Space
  --> a4 : ‖B‖ ≤ V';  eU : U' = ‖B + (m.w / 6) • Y‖  ⊢ NV C n m (Bb n m (θ - θ')) (A - B) (X - Y)
  have l1 : d ≤ ‖X - Y‖ := by linarith only [norm_sub_norm_le Y X, norm_sub_rev X Y, ed, eR, b1]
  have l2 : ‖X - Y‖ ≤ R + R' := norm_sub_le_of_le b1 eR.ge
  have d0 : 0 < d := by linarith only [c1, p1, b2, q1]
  have E0 := d0.trans_le l1
  --> E0 : 0 < ‖X - Y‖
  have := (norm_nonneg _).trans b1; have := (norm_nonneg _).trans b4; have := (norm_nonneg _).trans a4; have := p5.trans b5; have := p4.trans b6
  --> this✝³ : 0 ≤ R;  this✝² : 0 ≤ V;  this✝¹ : 0 ≤ V';  this✝ : 0 ≤ de;  this : 0 ≤ Ga
  refine ⟨fun _ => ⟨?_, ?_⟩, fun k => absurd k (by nlinarith only [l1, c1, b2, p1, q1])⟩
  --> x✝ : 3.17 * (n.h + m.h) ^ 2 ≤ ‖X - Y‖ ^ 2
  --> ⊢ ‖A - B + ((n.w + m.w) / 6) • (X - Y)‖ ^ 2 ≤ (n.La + m.La) ^ 2 * ‖X - Y‖ ^ 2
  · rw [← mul_pow, show A - B + ((n.w + m.w) / 6) • (X - Y) = A - (B + (m.w / 6) • Y) + (m.w / 6) • X + (n.w / 6) • (X - Y) by module]
    --> ⊢ ‖A - (B + (m.w / 6) • Y) + (m.w / 6) • X + (n.w / 6) • (X - Y)‖ ^ 2 ≤ ((n.La + m.La) * ‖X - Y‖) ^ 2
    refine pow_le_pow_left₀ (norm_nonneg _) ((norm_add_le_of_le (norm_add_le_of_le (norm_sub_le_of_le b4 eU.ge) le_rfl) le_rfl).trans ?_) 2
    --> ⊢ V + U' + ‖(m.w / 6) • X‖ + ‖(n.w / 6) • (X - Y)‖ ≤ (n.La + m.La) * ‖X - Y‖
    rw [norm_smul_of_nonneg (by positivity), norm_smul_of_nonneg (by positivity)]
    --> ⊢ V + U' + m.w / 6 * ‖X‖ + n.w / 6 * ‖X - Y‖ ≤ (n.La + m.La) * ‖X - Y‖
    have : 0 ≤ m.La - w / 6 := nonneg_of_mul_nonneg_left (le_trans (by rw [eU]; positivity) c2) d0
    linarith only [c2, mul_le_mul_of_nonneg_left l1 this, mul_le_mul_of_nonneg_left b1 q2, mul_le_mul_of_nonneg_left b3 E0.le, mul_nonneg p3 E0.le]
  --> x✝ : 3.17 * (n.h + m.h) ^ 2 ≤ ‖X - Y‖ ^ 2
  --> ⊢ Bb n m (θ - θ') * √(‖X - Y‖ ^ 2) ^ 3 ≤ (n.w + m.w) * ‖X - Y‖ ^ 2 + inner ℝ (A - B) (X - Y) - 1.09 * (n.de + m.de + (n.h ^ 2 + m.h ^ 2) / 4 * (n.Ga + m.Ga))
  have l3 := (abs_le.1 ((abs_real_inner_le_norm (A - B) (X - Y)).trans (mul_le_mul_of_nonneg_right (norm_sub_le_of_le b4 a4) E0.le))).1
  --> l3 : -((V + V') * ‖X - Y‖) ≤ inner ℝ (A - B) (X - Y)
  rw [sqrt_sq E0.le]
  --> ⊢ Bb n m (θ - θ') * ‖X - Y‖ ^ 3 ≤ …
  generalize ‖X - Y‖ = e at *
  --> e : ℝ;  l1 : d ≤ e;  l2 : e ≤ R + R';  E0 : 0 < e;  x✝ : 3.17 * (n.h + m.h) ^ 2 ≤ e ^ 2
  --> l3 : -((V + V') * e) ≤ inner ℝ (A - B) (X - Y)
  --> ⊢ Bb n m (θ - θ') * e ^ 3 ≤ (n.w + m.w) * e ^ 2 + inner ℝ (A - B) (X - Y) - …
  have l4 : a + m.a + S ≤ (n.w + m.w) / e - (V + V') / e ^ 2 - 1.09 * (n.de + m.de + (n.h ^ 2 + m.h ^ 2) / 4 * (n.Ga + m.Ga)) / e ^ 3 := by
    rw [eS, sub_sub _ a, add_sub_cancel]; gcongr; /-> ⊢ m.w ≤ n.w + m.w -/ linarith only [p2]
  refine (mul_le_mul_of_nonneg_right (hB.trans l4) (by positivity)).trans (le_trans (le_of_eq ?_) (sub_le_sub_right (add_le_add le_rfl l3) _))
  --> ⊢ ((n.w + m.w) / e - (V + V') / e ^ 2 - … / e ^ 3) * e ^ 3 = (n.w + m.w) * e ^ 2 + -((V + V') * e) - 1.09 * (n.de + m.de + (n.h ^ 2 + m.h ^ 2) / 4 * (n.Ga + m.Ga))
  field_simp; /-> ⊢ e * ((n.w + m.w) * e - (V + V')) * 4 - 1.09 * ((n.de + m.de) * 4 + (n.h ^ 2 + m.h ^ 2) * (n.Ga + m.Ga)) = e * 4 * ((n.w + m.w) * e + -(V + V')) - 1.09 * ((n.de + m.de) * 4 + (n.h ^ 2 + m.h ^ 2) * (n.Ga + m.Ga)) -/ ring
end BB
end

noncomputable section
namespace BB
open Finset Real Numerics
structure PQ where
  (p q : ℝ)
  hp : |p| ≤ 1
  hq : |q| ≤ 1
def In (r z e x y : ℝ) : Prop := ∃ o : PQ, x = r + e * o.p ∧ y = z + e * o.q
lemma if0 {p : Prop} [Decidable p] (h : (if p then 0 else 1) = 0) : p := by simpa using h
lemma if6 {a b c d e f P : Prop} [Decidable (a ∧ b ∧ c ∧ d ∧ e ∧ f)] (h : a → b → c → d → e → f → P) : (if a ∧ b ∧ c ∧ d ∧ e ∧ f then 0 else 1) = 0 → P := fun k => by
  --> ⊢ P
  have := if0 k; /-> this : a ∧ b ∧ c ∧ d ∧ e ∧ f -/ tauto
lemma quad {x y : ℝ} {F : ℕ → ℝ → ℝ → ℝ → ℕ} {T : ℝ → ℝ → ℝ → ℕ} (h : ∀ f r z e, F f r z e = if T r z e = 0 then 0 else if f = 0 then 1 else
    if F (f - 1) (r - e / 2) (z - e / 2) (e / 2) = 0 ∧ F (f - 1) (r + e / 2) (z - e / 2) (e / 2) = 0 ∧ F (f - 1) (r - e / 2) (z + e / 2) (e / 2) = 0 ∧ F (f - 1) (r + e / 2) (z + e / 2) (e / 2) = 0 then 0 else 1)
    (f) {r z e} (k : F f r z e = 0) (i : In r z e x y) : ∃ r z e, T r z e = 0 ∧ In r z e x y := by
  induction f using Nat.strong_induction_on generalizing r z e with | _ f ih =>
  --> ih : ∀ m < f, ∀ {r z e : ℝ}, F m r z e = 0 → In r z e x y → ∃ r z e, T r z e = 0 ∧ In r z e x y
  rw [h] at k
  --> k : (if T r z e = 0 then 0 else if f = 0 then 1 else if F (f - 1) (r - e / 2) (z - e / 2) (e / 2) = 0 ∧ F (f - 1) (r + e / 2) (z - e / 2) (e / 2) = 0 ∧ F (f - 1) (r - e / 2) (z + e / 2) (e / 2) = 0 ∧ F (f - 1) (r + e / 2) (z + e / 2) (e / 2) = 0 then 0 else 1) = 0
  split_ifs at k with a b c
  --> a : T r z e = 0;  k : 0 = 0
  · exact ⟨r, z, e, a, i⟩
  --> a : ¬T r z e = 0;  b : ¬f = 0
  --> c : F (f - 1) (r - e / 2) (z - e / 2) (e / 2) = 0 ∧ F (f - 1) (r + e / 2) (z - e / 2) (e / 2) = 0 ∧ F (f - 1) (r - e / 2) (z + e / 2) (e / 2) = 0 ∧ F (f - 1) (r + e / 2) (z + e / 2) (e / 2) = 0
  --> k : 0 = 0
  obtain ⟨⟨p, q, hp, hq⟩, ex, ey⟩ := i
  --> p q : ℝ;  hp : |p| ≤ 1;  hq : |q| ≤ 1;  ex : x = r + e * { p := p, q := q, hp := hp, hq := hq }.p
  --> ey : y = z + e * { p := p, q := q, hp := hp, hq := hq }.q
  dsimp only at ex ey
  --> ex : x = r + e * p;  ey : y = z + e * q
  have := abs_le.1 hp; have := abs_le.1 hq
  --> this✝ : -1 ≤ p ∧ p ≤ 1;  this : -1 ≤ q ∧ q ≤ 1
  rcases le_total q 0 with v | v <;> rcases le_total p 0 with u | u
  --> v : q ≤ 0;  u : p ≤ 0
  · refine ih _ (by omega) c.1 ⟨⟨2 * p + 1, 2 * q + 1, abs_le.2 ⟨?_, ?_⟩, abs_le.2 ⟨?_, ?_⟩⟩, ?_, ?_⟩ <;> (try dsimp only) <;> linarith
  --> v : q ≤ 0;  u : 0 ≤ p
  · refine ih _ (by omega) c.2.1 ⟨⟨2 * p - 1, 2 * q + 1, abs_le.2 ⟨?_, ?_⟩, abs_le.2 ⟨?_, ?_⟩⟩, ?_, ?_⟩ <;> (try dsimp only) <;> linarith
  --> v : 0 ≤ q;  u : p ≤ 0
  · refine ih _ (by omega) c.2.2.1 ⟨⟨2 * p + 1, 2 * q - 1, abs_le.2 ⟨?_, ?_⟩, abs_le.2 ⟨?_, ?_⟩⟩, ?_, ?_⟩ <;> (try dsimp only) <;> linarith
  --> v : 0 ≤ q;  u : 0 ≤ p
  · refine ih _ (by omega) c.2.2.2 ⟨⟨2 * p - 1, 2 * q - 1, abs_le.2 ⟨?_, ?_⟩, abs_le.2 ⟨?_, ?_⟩⟩, ?_, ?_⟩ <;> (try dsimp only) <;> linarith
lemma pd3_ok {a b c d e f} (h : pd3 a b c d e f = 0) : PSD a b c d e f := fun x y s => by
  --> ⊢ 0 ≤ a * x ^ 2 + 2 * b * x * y + c * y ^ 2 + 2 * d * x * s + 2 * e * y * s + f * s ^ 2
  obtain ⟨h1, h2, h3⟩ := if0 h
  --> h1 : 0 < a;  h2 : 0 < a * c - b * b
  --> h3 : (a * e - b * d) * (a * e - b * d) < (a * c - b * b) * (a * f - d * d)
  refine nonneg_of_mul_nonneg_right ?_ (mul_pos h1 h2)
  --> ⊢ 0 ≤ a * (a * c - b * b) * (a * x ^ 2 + 2 * b * x * y + c * y ^ 2 + 2 * d * x * s + 2 * e * y * s + f * s ^ 2)
  linarith only [mul_nonneg h2.le (sq_nonneg (a * x + b * y + d * s)), sq_nonneg ((a * c - b * b) * y + (a * e - b * d) * s), mul_le_mul_of_nonneg_right h3.le (sq_nonneg s)]
lemma PQ.aff (w : PQ) {a b c : ℝ} (h1 : 0 ≤ a - b - c) (h2 : 0 ≤ a + b - c) (h3 : 0 ≤ a - b + c) (h4 : 0 ≤ a + b + c) : 0 ≤ a + b * w.p + c * w.q := by
  have := (abs_le.1 (aadd (amul (le_refl |b|) w.hp) (amul (le_refl |c|) w.hq))).1
  --> this : -(|b| * 1 + |c| * 1) ≤ b * w.p + c * w.q
  rcases abs_choice b with e | e <;> rcases abs_choice c with f | f <;> linarith
lemma offd {E B : ℝ} (h : |E| ≤ B) (a b x y : ℝ) : 0 ≤ 2 * E * x * y + B * wgt a / wgt b * x ^ 2 + B * wgt b / wgt a * y ^ 2 := by
  have p (a) : 0 < wgt a := by unfold wgt; /-> ⊢ 0 < √|a| + 1e-12 -/ positivity
  have := p a; have := p b; have := abs_le.1 h
  --> this✝¹ : 0 < wgt a;  this✝ : 0 < wgt b;  this : -B ≤ E ∧ E ≤ B
  have : 0 ≤ B + E := by linarith
  have : 0 ≤ B - E := by linarith
  calc 0 ≤ ((B + E) * (wgt a * x + wgt b * y) ^ 2 + (B - E) * (wgt a * x - wgt b * y) ^ 2) / (2 * wgt a * wgt b) := by positivity
    _ = _ := by field_simp; /-> ⊢ … + … = 2 * (wgt a * x * (E * wgt b * y * 2 + B * wgt a * x) + B * wgt b ^ 2 * y ^ 2) -/ ring
lemma ps0_ok (w : PQ) {a b c d g h a0 a1 a2 a3 b0 b1 b2 b3 c0 c1 c2 c3 d0 d1 d2 d3 g0 g1 g2 g3 h0 h1 h2 h3 : ℝ}
    (A : |a - (a0 + a1 * w.p + a2 * w.q)| ≤ a3) (B : |b - (b0 + b1 * w.p + b2 * w.q)| ≤ b3) (C : |c - (c0 + c1 * w.p + c2 * w.q)| ≤ c3)
    (D : |d - (d0 + d1 * w.p + d2 * w.q)| ≤ d3) (G : |g - (g0 + g1 * w.p + g2 * w.q)| ≤ g3) (H : |h - (h0 + h1 * w.p + h2 * w.q)| ≤ h3)
    (k : ps0 a0 a1 a2 a3 b0 b1 b2 b3 c0 c1 c2 c3 d0 d1 d2 d3 g0 g1 g2 g3 h0 h1 h2 h3 = 0) : PSD a b c d g h := fun x y s => by
  --> ⊢ 0 ≤ a * x ^ 2 + 2 * b * x * y + c * y ^ 2 + 2 * d * x * s + 2 * g * y * s + h * s ^ 2
  obtain ⟨k1, k2, k3, k4⟩ := if0 k
  --> k1 : pd3 (a0 - a3 - b3 * wgt a0 / wgt c0 - d3 * wgt a0 / wgt h0 - a1 - a2) (b0 - b1 - b2) (c0 - c3 - b3 * wgt c0 / wgt a0 - g3 * wgt c0 / wgt h0 - c1 - c2) (d0 - d1 - d2) (g0 - g1 - g2) (h0 - h3 - d3 * wgt h0 / wgt a0 - g3 * wgt h0 / wgt c0 - h1 - h2) = 0
  --> k2 : pd3 (a0 - a3 - b3 * wgt a0 / wgt c0 - d3 * wgt a0 / wgt h0 + a1 - a2) (b0 + b1 - b2) (c0 - c3 - b3 * wgt c0 / wgt a0 - g3 * wgt c0 / wgt h0 + c1 - c2) (d0 + d1 - d2) (g0 + g1 - g2) (h0 - h3 - d3 * wgt h0 / wgt a0 - g3 * wgt h0 / wgt c0 + h1 - h2) = 0
  --> k3 : pd3 (a0 - a3 - b3 * wgt a0 / wgt c0 - d3 * wgt a0 / wgt h0 - a1 + a2) (b0 - b1 + b2) (c0 - c3 - b3 * wgt c0 / wgt a0 - g3 * wgt c0 / wgt h0 - c1 + c2) (d0 - d1 + d2) (g0 - g1 + g2) (h0 - h3 - d3 * wgt h0 / wgt a0 - g3 * wgt h0 / wgt c0 - h1 + h2) = 0
  --> k4 : pd3 (a0 - a3 - b3 * wgt a0 / wgt c0 - d3 * wgt a0 / wgt h0 + a1 + a2) (b0 + b1 + b2) (c0 - c3 - b3 * wgt c0 / wgt a0 - g3 * wgt c0 / wgt h0 + c1 + c2) (d0 + d1 + d2) (g0 + g1 + g2) (h0 - h3 - d3 * wgt h0 / wgt a0 - g3 * wgt h0 / wgt c0 + h1 + h2) = 0
  let Q (a b c d e f : ℝ) := a * x ^ 2 + 2 * b * x * y + c * y ^ 2 + 2 * d * x * s + 2 * e * y * s + f * s ^ 2
  have := w.aff (a := Q (a0 - a3 - b3 * wgt a0 / wgt c0 - d3 * wgt a0 / wgt h0) b0 (c0 - c3 - b3 * wgt c0 / wgt a0 - g3 * wgt c0 / wgt h0) d0 g0 (h0 - h3 - d3 * wgt h0 / wgt a0 - g3 * wgt h0 / wgt c0))
    (b := Q a1 b1 c1 d1 g1 h1) (c := Q a2 b2 c2 d2 g2 h2) ((pd3_ok k1 x y s).trans_eq (by simp only [Q]; ring)) ((pd3_ok k2 x y s).trans_eq (by simp only [Q]; ring))
    ((pd3_ok k3 x y s).trans_eq (by simp only [Q]; ring)) ((pd3_ok k4 x y s).trans_eq (by simp only [Q]; ring))
  --> this : 0 ≤ Q (a0 - a3 - b3 * wgt a0 / wgt c0 - d3 * wgt a0 / wgt h0) b0 (c0 - c3 - b3 * wgt c0 / wgt a0 - g3 * wgt c0 / wgt h0) d0 g0 (h0 - h3 - d3 * wgt h0 / wgt a0 - g3 * wgt h0 / wgt c0) + Q a1 b1 c1 d1 g1 h1 * w.p + Q a2 b2 c2 d2 g2 h2 * w.q
  simp only [Q] at this
  --> this : 0 ≤ … * x ^ 2 + 2 * b0 * x * y + … * y ^ 2 + 2 * d0 * x * s + 2 * g0 * y * s + … * s ^ 2 + (a1 * x ^ 2 + 2 * b1 * x * y + c1 * y ^ 2 + 2 * d1 * x * s + 2 * g1 * y * s + h1 * s ^ 2) * w.p + (a2 * x ^ 2 + 2 * b2 * x * y + c2 * y ^ 2 + 2 * d2 * x * s + 2 * g2 * y * s + h2 * s ^ 2) * w.q
  linarith only [this, offd B a0 c0 x y, offd D a0 h0 x s, offd G c0 h0 y s, mul_le_mul_of_nonneg_right (abs_le.1 A).1 (sq_nonneg x), mul_le_mul_of_nonneg_right (abs_le.1 C).1 (sq_nonneg y), mul_le_mul_of_nonneg_right (abs_le.1 H).1 (sq_nonneg s)]
lemma taylor {F : ℕ → ℝ → ℝ} {lo c t M E : ℝ} (n : ℕ) (hd : ∀ k t, lo ≤ t → HasDerivAt (F k) (F (k + 1) t) t) (hB : ∀ t, lo ≤ t → |F (n + 1) t| ≤ M) (lc : lo ≤ c) (lt : lo ≤ t) (hD : |t - c| ≤ E) :
    |F 0 t - ∑ i ∈ range (n + 1), F i c * (t - c) ^ i / i.factorial| ≤ M * E ^ (n + 1) / (n + 1).factorial := by
  have L (s : ℝ) (h : s ∈ Set.Icc 0 1) : lo ≤ t - s * (t - c) := by linarith [mul_le_mul_of_nonneg_left lc h.1, mul_le_mul_of_nonneg_left lt (sub_nonneg.2 h.2)]
  have D (n : ℕ) (s) (h : s ∈ Set.Icc (0:ℝ) 1) : HasDerivAt (fun s => ∑ i ∈ range (n + 1), F i (t - s * (t - c)) * (t - c) ^ i / i.factorial * s ^ i) (-(F (n + 1) (t - s * (t - c)) * (t - c) ^ (n + 1) / n.factorial * s ^ n)) s := by
    have d (k) : HasDerivAt (fun s => F k (t - s * (t - c))) (F (k + 1) (t - s * (t - c)) * -(1 * (t - c))) s := (hd k _ (L s h)).comp s (((hasDerivAt_id' s).mul_const (t - c)).const_sub t)
    induction n with
    --> hB : ∀ (t : ℝ), lo ≤ t → |F (n + 1) t| ≤ M
    --> ⊢ HasDerivAt (fun s => ∑ i ∈ range (0 + 1), …) (-(F (0 + 1) (t - s * (t - c)) * (t - c) ^ (0 + 1) / ↑(Nat.factorial 0) * s ^ 0)) s
    | zero => simp; /-> ⊢ HasDerivAt (fun s => F 0 (t - s * (t - c))) (-(F 1 (t - s * (t - c)) * (t - c))) s -/ exact (d 0).congr_deriv (by ring)
    | succ n ih =>
      --> ih : HasDerivAt (fun s => ∑ i ∈ range (n + 1), F i (t - s * (t - c)) * (t - c) ^ i / ↑i.factorial * s ^ i) (-(F (n + 1) (t - s * (t - c)) * (t - c) ^ (n + 1) / ↑n.factorial * s ^ n)) s
      --> ⊢ HasDerivAt (fun s => ∑ i ∈ range (n + 1 + 1), …) (-(F (n + 1 + 1) (t - s * (t - c)) * (t - c) ^ (n + 1 + 1) / ↑(n + 1).factorial * s ^ (n + 1))) s
      simp only [sum_range_succ _ (n + 1)]
      --> ⊢ HasDerivAt (fun s => ∑ i ∈ range (n + 1), … + F (n + 1) (t - s * (t - c)) * (t - c) ^ (n + 1) / ↑(n + 1).factorial * s ^ (n + 1)) … s
      refine (ih.add ((((d (n + 1)).mul_const _).div_const _).mul (hasDerivAt_pow _ s))).congr_deriv ?_
      --> ⊢ -(… / ↑n.factorial * s ^ n) + (F (n + 1 + 1) (t - s * (t - c)) * -(1 * (t - c)) * (t - c) ^ (n + 1) / ↑(n + 1).factorial * s ^ (n + 1) + F (n + 1) (t - s * (t - c)) * (t - c) ^ (n + 1) / ↑(n + 1).factorial * (↑(n + 1) * s ^ (n + 1 - 1))) = -…
      simp [Nat.factorial_succ]; field_simp; /-> ⊢ (t - c) ^ (n + 1) * (-(F (n + 1) (t - s * (t - c)) * s ^ n * (↑n + 1)) + (F (n + 1 + 1) (t - s * (t - c)) * (c - t) * s ^ (n + 1) + F (n + 1) (t - s * (t - c)) * s ^ n * (↑n + 1))) = -(F (n + 1 + 1) (t - s * (t - c)) * s ^ (n + 1) * (t - c) ^ (n + 1 + 1)) -/ ring
  obtain ⟨s, hs, e⟩ := exists_ratio_hasDerivAt_eq_ratio_slope _ _ one_pos (fun s h => (D n s h).continuousAt.continuousWithinAt) (fun s h => D n s (Set.Ioo_subset_Icc_self h)) (fun s => s ^ (n + 1)) _ (by fun_prop) fun s _ => hasDerivAt_pow (n + 1) s
  --> s : ℝ;  hs : s ∈ Set.Ioo 0 1
  --> e : (1 ^ (n + 1) - 0 ^ (n + 1)) * -(F (n + 1) (t - s * (t - c)) * (t - c) ^ (n + 1) / ↑n.factorial * s ^ n) = (∑ i ∈ range (n + 1), F i (t - 1 * (t - c)) * (t - c) ^ i / ↑i.factorial * 1 ^ i - ∑ i ∈ range (n + 1), F i (t - 0 * (t - c)) * (t - c) ^ i / ↑i.factorial * 0 ^ i) * (↑(n + 1) * s ^ (n + 1 - 1))
  have z : ∑ i ∈ range (n + 1), F i (t - 0 * (t - c)) * (t - c) ^ i / i.factorial * 0 ^ i = F 0 t := by simp [sum_range_succ']
  rw [z] at e
  --> e : … = (… - F 0 t) * (↑(n + 1) * s ^ (n + 1 - 1))
  have : F 0 t - ∑ i ∈ range (n + 1), F i c * (t - c) ^ i / i.factorial = F (n + 1) (t - s * (t - c)) * (t - c) ^ (n + 1) / (n + 1).factorial := by
    have := hs.1
    --> this : 0 < s
    simp [Nat.factorial_succ] at e ⊢
    --> e : … = (∑ x ∈ range (n + 1), F x c * (t - c) ^ x / ↑x.factorial - F 0 t) * ((↑n + 1) * s ^ n)
    --> ⊢ … = … / ((↑n + 1) * ↑n.factorial)
    generalize ∑ i ∈ range (n + 1), F i c * (t - c) ^ i / i.factorial = S at e ⊢
    --> S : ℝ
    --> e : -(F (n + 1) (t - s * (t - c)) * (t - c) ^ (n + 1) / ↑n.factorial * s ^ n) = (S - F 0 t) * ((↑n + 1) * s ^ n)
    --> ⊢ F 0 t - S = F (n + 1) (t - s * (t - c)) * (t - c) ^ (n + 1) / ((↑n + 1) * ↑n.factorial)
    field_simp at e ⊢; /-> e : -(F (n + 1) (t - s * (t - c)) * (t - c) ^ (n + 1)) = ↑n.factorial * (S - F 0 t) * (↑n + 1)  ⊢ ↑n.factorial * (↑n + 1) * (F 0 t - S) = F (n + 1) (t - s * (t - c)) * (t - c) ^ (n + 1) -/ linarith only [e]
  rw [this, abs_div, Nat.abs_cast]
  --> ⊢ |F (n + 1) (t - s * (t - c)) * (t - c) ^ (n + 1)| / ↑(n + 1).factorial ≤ M * E ^ (n + 1) / ↑(n + 1).factorial
  exact div_le_div_of_nonneg_right (amul (hB _ (L s (Set.Ioo_subset_Icc_self hs))) (by rw [abs_pow]; gcongr)) (by positivity)
def EG : ℕ → ℕ → ℝ → ℝ
  | 0, n, x => x⁻¹ ^ n * expNegInvGlue x
  | k + 1, n, x => EG k (n + 2) x - n * EG k (n + 1) x
lemma EG_d (k n x) : HasDerivAt (fun x => EG k n x) (EG (k + 1) n x) x := by
  induction k generalizing n with
  | zero =>
    --> ⊢ HasDerivAt (fun x => EG 0 n x) (EG (0 + 1) n x) x
    have := expNegInvGlue.hasDerivAt_polynomial_eval_inv_mul (Polynomial.X ^ n) x
    --> this : HasDerivAt (fun x => Polynomial.eval x⁻¹ (Polynomial.X ^ n) * expNegInvGlue x) (Polynomial.eval x⁻¹ (Polynomial.X ^ 2 * (Polynomial.X ^ n - Polynomial.derivative (Polynomial.X ^ n))) * expNegInvGlue x) x
    simp only [Polynomial.eval_pow, Polynomial.eval_X] at this
    --> this : HasDerivAt (fun x => x⁻¹ ^ n * expNegInvGlue x) … x
    refine this.congr_deriv ?_
    --> ⊢ Polynomial.eval x⁻¹ (Polynomial.X ^ 2 * (Polynomial.X ^ n - Polynomial.derivative (Polynomial.X ^ n))) * expNegInvGlue x = EG (0 + 1) n x
    cases n <;> simp [EG, Polynomial.derivative_X_pow]; /-> this : HasDerivAt (fun x => x⁻¹ ^ (n✝ + 1) * expNegInvGlue x) (Polynomial.eval x⁻¹ (Polynomial.X ^ 2 * (Polynomial.X ^ (n✝ + 1) - Polynomial.derivative (Polynomial.X ^ (n✝ + 1)))) * expNegInvGlue x) x  ⊢ (x ^ 2)⁻¹ * ((x ^ (n✝ + 1))⁻¹ - (↑n✝ + 1) * (x ^ n✝)⁻¹) * expNegInvGlue x = (x ^ (n✝ + 1 + 2))⁻¹ * expNegInvGlue x - (↑n✝ + 1) * ((x ^ (n✝ + 1 + 1))⁻¹ * expNegInvGlue x) -/ ring
  --> ih : ∀ (n : ℕ), HasDerivAt (fun x => EG k n x) (EG (k + 1) n x) x
  --> ⊢ HasDerivAt (fun x => EG (k + 1) n x) (EG (k + 1 + 1) n x) x
  | succ k ih => exact (ih (n + 2)).sub ((ih (n + 1)).const_mul (n : ℝ))
def G (j k : ℕ) (t : ℝ) : ℝ := if j = 55 then if k = 0 then t else if k = 1 then 1 else 0 else (-(iR j / 12)) ^ k * exp 12 * EG k 0 ((1 - t * iR j) / 12)
lemma G_d (j k t) : HasDerivAt (G j k) (G j (k + 1) t) t := by
  unfold G
  --> ⊢ HasDerivAt (fun t => if j = 55 then if k = 0 then t else if k = 1 then 1 else 0 else (-(iR j / 12)) ^ k * rexp 12 * EG k 0 ((1 - t * iR j) / 12)) (if j = 55 then if k + 1 = 0 then t else if k + 1 = 1 then 1 else 0 else (-(iR j / 12)) ^ (k + 1) * rexp 12 * EG (k + 1) 0 ((1 - t * iR j) / 12)) t
  by_cases h : j = 55
  --> h : j = 55
  · rcases k with _ | k <;> simp [h, hasDerivAt_const, hasDerivAt_id']
  --> h : ¬j = 55
  simp only [if_neg h]
  --> ⊢ HasDerivAt (fun t => …) ((-(iR j / 12)) ^ (k + 1) * rexp 12 * EG (k + 1) 0 ((1 - t * iR j) / 12)) t
  exact (((EG_d k 0 _).comp t ((((hasDerivAt_id' t).mul_const (iR j)).const_sub 1).div_const 12)).const_mul _).congr_deriv (by ring)
lemma G_eq {j k : ℕ} {t : ℝ} (h : k ≤ 8) : G j k t = gk j k t := by
  unfold G gk gk0
  --> ⊢ (if j = 55 then if k = 0 then t else if k = 1 then 1 else 0 else (-(iR j / 12)) ^ k * rexp 12 * EG k 0 ((1 - t * iR j) / 12)) = if j = 55 then if k = 0 then t else if k = 1 then 1 else 0 else if (1 - t * iR j) / 12 ≤ 0 then 0 else (-(iR j / 12)) ^ k * Qp k ((1 - t * iR j) / 12) * ((1 / ((1 - t * iR j) / 12)) ^ (2 * k) * rexp (12 - 1 / ((1 - t * iR j) / 12)))
  congr 1
  --> ⊢ (-(iR j / 12)) ^ k * rexp 12 * EG k 0 ((1 - t * iR j) / 12) = if (1 - t * iR j) / 12 ≤ 0 then 0 else (-(iR j / 12)) ^ k * Qp k ((1 - t * iR j) / 12) * ((1 / ((1 - t * iR j) / 12)) ^ (2 * k) * rexp (12 - 1 / ((1 - t * iR j) / 12)))
  generalize (1 - t * iR j) / 12 = x
  --> x : ℝ
  --> ⊢ (-(iR j / 12)) ^ k * rexp 12 * EG k 0 x = if x ≤ 0 then 0 else (-(iR j / 12)) ^ k * Qp k x * ((1 / x) ^ (2 * k) * rexp (12 - 1 / x))
  generalize (-(iR j / 12)) ^ k = s
  --> s : ℝ
  --> ⊢ s * rexp 12 * EG k 0 x = if x ≤ 0 then 0 else s * Qp k x * ((1 / x) ^ (2 * k) * rexp (12 - 1 / x))
  split_ifs with p
  --> p : x ≤ 0  ⊢ s * rexp 12 * EG k 0 x = 0
  · have z (k n) : EG k n x = 0 := by induction k generalizing n <;> simp [EG, *]
    simp [z]
  --> p : ¬x ≤ 0  ⊢ s * rexp 12 * EG k 0 x = s * Qp k x * ((1 / x) ^ (2 * k) * rexp (12 - 1 / x))
  have e : exp (12 - 1 / x) = exp 12 * expNegInvGlue x := by simp [expNegInvGlue, p, sub_eq_add_neg, exp_add]
  have := not_le.1 p
  --> this : 0 < x
  rw [e]
  --> ⊢ s * rexp 12 * EG k 0 x = s * Qp k x * ((1 / x) ^ (2 * k) * (rexp 12 * expNegInvGlue x))
  interval_cases k <;> simp only [EG, Qp, Nat.reduceAdd, Nat.reduceEqDiff, if_true, if_false, Nat.reduceMul, Nat.cast_zero, zero_mul, Nat.cast_ofNat, sub_zero] <;> (conv_lhs => ring_nf) <;> field_simp <;> ring
lemma Qp_le {k x} (h : k ≤ 8) (a : 0 ≤ x) (b : 0 ≤ 1 - 12 * x) : |Qp k x| ≤ 1 := by
  have p (i j : ℕ) := mul_nonneg (pow_nonneg a i) (pow_nonneg b j)
  --> p : ∀ (i j : ℕ), 0 ≤ x ^ i * (1 - 12 * x) ^ j
  interval_cases k <;> simp only [Qp, Nat.reduceEqDiff, if_true, if_false, abs_le] <;> constructor <;> linarith only [p 0 7, p 1 6, p 2 5, p 3 4, p 4 3, p 5 2, p 6 1, p 7 0]
lemma G_le (j) {k lo t} (k2 : 2 ≤ k) (k8 : k ≤ 8) (l0 : 0 ≤ lo) (lt : lo ≤ t) : |G j k t| ≤ gb j k lo := by
  rw [G_eq k8]; unfold gk gb
  --> ⊢ |if j = 55 then if k = 0 then t else if k = 1 then 1 else 0 else gk0 k (iR j / 12) ((1 - t * iR j) / 12)| ≤ if j = 55 then 0 else gb0 k (iR j / 12) ((1 - lo * iR j) / 12)
  by_cases h : j = 55
  --> h : j = 55
  · simp [h, show k ≠ 0 by omega, show k ≠ 1 by omega]
  --> h : ¬j = 55
  have i : 0 ≤ iR j := abs_nonneg _
  have a : (1 - t * iR j) / 12 ≤ (1 - lo * iR j) / 12 := by gcongr
  have b : 0 ≤ 1 - 12 * ((1 - t * iR j) / 12) := by nlinarith
  simp only [if_neg h, gk0, gb0]
  --> ⊢ |if (1 - t * iR j) / 12 ≤ 0 then 0 else (-(iR j / 12)) ^ k * Qp k ((1 - t * iR j) / 12) * ((1 / ((1 - t * iR j) / 12)) ^ (2 * k) * rexp (12 - 1 / ((1 - t * iR j) / 12)))| ≤ if (1 - lo * iR j) / 12 ≤ 0 then 0 else (iR j / 12) ^ k * (max (1 / ((1 - lo * iR j) / 12)) ↑(2 * k) ^ (2 * k) * rexp (12 - max (1 / ((1 - lo * iR j) / 12)) ↑(2 * k)))
  generalize (1 - t * iR j) / 12 = x at *; generalize (1 - lo * iR j) / 12 = X at *
  --> x : ℝ;  b : 0 ≤ 1 - 12 * x;  X : ℝ;  a : x ≤ X
  --> ⊢ |if x ≤ 0 then 0 else (-(iR j / 12)) ^ k * Qp k x * ((1 / x) ^ (2 * k) * rexp (12 - 1 / x))| ≤ if X ≤ 0 then 0 else (iR j / 12) ^ k * (max (1 / X) ↑(2 * k) ^ (2 * k) * rexp (12 - max (1 / X) ↑(2 * k)))
  by_cases p : x ≤ 0
  --> p : x ≤ 0
  · rw [if_pos p, abs_zero]; /-> ⊢ 0 ≤ if X ≤ 0 then 0 else (iR j / 12) ^ k * (max (1 / X) ↑(2 * k) ^ (2 * k) * rexp (12 - max (1 / X) ↑(2 * k))) -/ positivity
  --> p : ¬x ≤ 0
  have x0 := not_le.1 p
  --> x0 : 0 < x
  rw [if_neg p, if_neg (by linarith)]
  --> ⊢ |(-(iR j / 12)) ^ k * Qp k x * ((1 / x) ^ (2 * k) * rexp (12 - 1 / x))| ≤ (iR j / 12) ^ k * (max (1 / X) ↑(2 * k) ^ (2 * k) * rexp (12 - max (1 / X) ↑(2 * k)))
  refine amul ((amul (le_refl _) (Qp_le k8 x0.le b)).trans_eq (by rw [abs_pow, abs_neg, abs_of_nonneg (by positivity), mul_one])) ?_
  --> ⊢ |(1 / x) ^ (2 * k) * rexp (12 - 1 / x)| ≤ max (1 / X) ↑(2 * k) ^ (2 * k) * rexp (12 - max (1 / X) ↑(2 * k))
  rw [abs_of_nonneg (by positivity)]
  --> ⊢ (1 / x) ^ (2 * k) * rexp (12 - 1 / x) ≤ max (1 / X) ↑(2 * k) ^ (2 * k) * rexp (12 - max (1 / X) ↑(2 * k))
  have X0 := x0.trans_le a
  --> X0 : 0 < X
  have c : 1 / X ≤ 1 / x := by gcongr
  have y0 : 0 < 1 / x := by positivity
  generalize 2 * k = n; generalize 1 / x = y at *
  --> n : ℕ;  y : ℝ;  c : 1 / X ≤ y;  y0 : 0 < y
  --> ⊢ y ^ n * rexp (12 - y) ≤ max (1 / X) ↑n ^ n * rexp (12 - max (1 / X) ↑n)
  have m0 : 0 < max (1 / X) n := by positivity
  have m1 : n * (y - max (1 / X) n) ≤ (y - max (1 / X) n) * max (1 / X) n := by rcases max_cases (1 / X) (n : ℝ) with ⟨e, f⟩ | ⟨e, f⟩ <;> rw [e] <;> nlinarith
  generalize max (1 / X) n = m at *
  --> m : ℝ;  m0 : 0 < m;  m1 : ↑n * (y - m) ≤ (y - m) * m  ⊢ y ^ n * rexp (12 - y) ≤ m ^ n * rexp (12 - m)
  calc _ ≤ (m * exp ((y - m) / m)) ^ n * exp (12 - y) := by gcongr; /-> ⊢ y ≤ m * rexp ((y - m) / m) -/ exact le_trans (by field_simp; simp) (mul_le_mul_of_nonneg_left (add_one_le_exp _) m0.le)
    _ ≤ _ := by
      rw [mul_pow, ← exp_nat_mul, mul_assoc, ← exp_add, ← mul_div_assoc]
      --> ⊢ m ^ n * rexp (↑n * (y - m) / m + (12 - y)) ≤ m ^ n * rexp (12 - m)
      exact mul_le_mul_of_nonneg_left (exp_le_exp.2 (by linarith [(div_le_iff₀ m0).2 m1])) (by positivity)
lemma rk_d (k) {t} (h : 0 < t) : HasDerivAt (rk k) (rk (k + 1) t) t := by
  have := sqrt_pos.2 h
  --> this : 0 < √t
  refine ((hasDerivAt_const t _).div ((hasDerivAt_sqrt h.ne').fun_pow (2 * k + 1)) (by positivity)).congr_deriv ?_
  --> ⊢ (0 * √t ^ (2 * k + 1) - (∏ i ∈ range k, (-(1 / 2) - ↑i)) * (↑(2 * k + 1) * √t ^ (2 * k + 1 - 1) * (1 / (2 * √t)))) / (√t ^ (2 * k + 1)) ^ 2 = rk (k + 1) t
  simp only [rk, prod_range_succ, Nat.add_sub_cancel]; push_cast
  --> ⊢ (0 * √t ^ (2 * k + 1) - (∏ i ∈ range k, (-(1 / 2) - ↑i)) * ((2 * ↑k + 1) * √t ^ (2 * k) * (1 / (2 * √t)))) / (√t ^ (2 * k + 1)) ^ 2 = (∏ i ∈ range k, (-(1 / 2) - ↑i)) * (-(1 / 2) - ↑k) / √t ^ (2 * (k + 1) + 1)
  generalize ∏ i ∈ range k, (-(1 / 2) - (i : ℝ)) = P
  --> P : ℝ
  --> ⊢ (0 * √t ^ (2 * k + 1) - P * …) / (√t ^ (2 * k + 1)) ^ 2 = P * (-(1 / 2) - ↑k) / √t ^ (2 * (k + 1) + 1)
  field_simp; /-> ⊢ (0 * √t ^ (2 * k + 1) * 2 * √t - P * (2 * ↑k + 1) * √t ^ (2 * k)) * √t ^ (2 * (k + 1) + 1) = (√t ^ (2 * k + 1)) ^ 2 * P * √t * (-1 - 2 * ↑k) -/ ring
lemma rk_le (k) {lo t} (h : 0 < lo) (l : lo ≤ t) : |rk k t| ≤ |rk k lo| := by
  simp only [rk, abs_div, abs_pow, abs_of_nonneg (sqrt_nonneg _)]; /-> ⊢ |∏ i ∈ range k, (-(1 / 2) - ↑i)| / √t ^ (2 * k + 1) ≤ |∏ i ∈ range k, (-(1 / 2) - ↑i)| / √lo ^ (2 * k + 1) -/ gcongr
lemma sq2 (a b : ℝ) : 0 ≤ a ^ 2 + b ^ 2 := by positivity
lemma mk_lt (k) : mkn k < 6 ∧ mkn k - 1 < 6 ∧ mkn k + 1 < 6 := by unfold mkn; /-> ⊢ (if k < 10 then 0 else if k < 20 then 1 else if k < 26 then 2 else if k < 30 then 3 else 4) < 6 ∧ (if k < 10 then 0 else if k < 20 then 1 else if k < 26 then 2 else if k < 30 then 3 else 4) - 1 < 6 ∧ (if k < 10 then 0 else if k < 20 then 1 else if k < 26 then 2 else if k < 30 then 3 else 4) + 1 < 6 -/ split_ifs <;> decide
def node (n : ℕ) : Nd := ⟨nd n 0, nd n 1, nd n 2, nd n 3, nd n 4, nd n 5, nd n 6, nd n 7, nd n 8, nd n 9, nf n, ng n⟩
def cell (c : ℕ) (i : Fin 4) : Nd := node (cn c i)
lemma cell_eq (c) : cell c 0 = node (cn c 0) ∧ cell c 1 = node (cn c 1) ∧ cell c 2 = node (cn c 2) ∧ cell c 3 = node (cn c 3) := ⟨rfl, rfl, rfl, rfl⟩
lemma cab : ca 0 = 0 ∧ ca 1 = 1 ∧ ca 2 = 0 ∧ ca 3 = 1 ∧ cb 0 = 0 ∧ cb 1 = 0 ∧ cb 2 = 1 ∧ cb 3 = 1 := ⟨rfl, rfl, rfl, rfl, rfl, rfl, rfl, rfl⟩
def U (c k a : ℕ) (P z : ℝ) : ℝ := ∑ j ∈ range 56, co c j * (G j k (P + (z - zc j) ^ 2) * (z - zc j) ^ a)
def fB (c : ℕ) (P z : ℝ) : ℝ := U c 0 1 P z + U (c + 1) 0 0 P z
def fD (c : ℕ) (P z : ℝ) : ℝ := 3 * U c 0 0 P z + 2 * (P * U c 1 0 P z + U c 1 2 P z + U (c + 1) 1 1 P z)
section
variable (ρ ζ a : ℝ) (f g : ℕ → ℝ) (k n : ℕ)
def ut : ℝ := mkn k * ρ ^ (mkn k - 1) * U (3 * k + 7) 0 0 (ρ ^ 2) ζ
def ur : ℝ := ρ ^ (mkn k + 1) * U (3 * k + 5) 0 0 (ρ ^ 2) ζ + ut ρ ζ k
def uz : ℝ := ρ ^ mkn k * fB (3 * k + 5) (ρ ^ 2) ζ
def ud : ℝ := ρ ^ mkn k * (mkn k * (U (3 * k + 5) 0 0 (ρ ^ 2) ζ + 2 * U (3 * k + 7) 1 0 (ρ ^ 2) ζ) + fD (3 * k + 5) (ρ ^ 2) ζ)
def uf : ℝ := (g k - 8 * f k + ud ρ ζ k) / 2
def k33 : ℝ := U 0 0 0 (ρ ^ 2) ζ / 2 + U 1 0 0 (ρ ^ 2) ζ
def k11 : ℝ := k33 ρ ζ + 2 * ρ ^ 2 * U 1 1 0 (ρ ^ 2) ζ
def k12 : ℝ := ρ * (2 * U 1 1 1 (ρ ^ 2) ζ + U 2 1 0 (ρ ^ 2) ζ)
def k22 : ℝ := k33 ρ ζ + 2 * (U 1 1 2 (ρ ^ 2) ζ + U 2 1 1 (ρ ^ 2) ζ)
def lap : ℝ := 6 * U 0 1 0 (ρ ^ 2) ζ + 4 * (ρ ^ 2 * U 0 2 0 (ρ ^ 2) ζ + U 0 2 2 (ρ ^ 2) ζ) + 30 * U 1 1 0 (ρ ^ 2) ζ + 40 * (ρ ^ 2 * U 1 2 0 (ρ ^ 2) ζ + U 1 2 2 (ρ ^ 2) ζ) + 8 * (ρ ^ 4 * U 1 3 0 (ρ ^ 2) ζ + 2 * ρ ^ 2 * U 1 3 2 (ρ ^ 2) ζ + U 1 3 4 (ρ ^ 2) ζ) + 20 * U 2 2 1 (ρ ^ 2) ζ + 8 * (ρ ^ 2 * U 2 3 1 (ρ ^ 2) ζ + U 2 3 3 (ρ ^ 2) ζ)
def m13 : ℝ := ρ * U 3 0 0 (ρ ^ 2) ζ - ∑ k ∈ range 32, ur ρ ζ k * uf ρ ζ f g k
def m23 : ℝ := fB 3 (ρ ^ 2) ζ - ∑ k ∈ range 32, uz ρ ζ k * uf ρ ζ f g k
def m33 : ℝ := 9 * (a - ∑ k ∈ range 32, f k * f k) - lap ρ ζ / 4 + fD 3 (ρ ^ 2) ζ - ∑ k ∈ range 32, uf ρ ζ f g k * uf ρ ζ f g k
def rn : ℝ := √(ρ ^ 2 + (ζ - zc n) ^ 2)
lemma rn_sq : rn ρ ζ n ^ 2 = ρ ^ 2 + (ζ - zc n) ^ 2 := sq_sqrt (sq2 _ _)
lemma rn_e : |ρ * (1 / rn ρ ζ n)| ≤ 1 ∧ |(ζ - zc n) * (1 / rn ρ ζ n)| ≤ 1 := by
  constructor <;> rw [mul_one_div, abs_div] <;> refine div_le_one_of_le₀ (sq_le_sq.1 ?_) (abs_nonneg _) <;> simp [rn_sq, sq_nonneg]
lemma rn_eq : rn ρ ζ n = ρ * (ρ * (1 / rn ρ ζ n)) + (ζ - zc n) * ((ζ - zc n) * (1 / rn ρ ζ n)) :=
  (mul_self_div_self _).symm.trans (by rw [← sq, rn_sq]; /-> ⊢ (ρ ^ 2 + (ζ - zc n) ^ 2) / rn ρ ζ n = ρ * (ρ * (1 / rn ρ ζ n)) + (ζ - zc n) * ((ζ - zc n) * (1 / rn ρ ζ n)) -/ ring)
def sb : ℝ := Gn n * G n 0 (ρ ^ 2 + (ζ - zc n) ^ 2) * (1 / rn ρ ζ n + 0.001 / rn ρ ζ n ^ 2)
def sd : ℝ := Gn n * (2 * G n 1 (ρ ^ 2 + (ζ - zc n) ^ 2) * (rn ρ ζ n + 0.001) + G n 0 (ρ ^ 2 + (ζ - zc n) ^ 2) * (2 / rn ρ ζ n + 0.001 / rn ρ ζ n ^ 2))
def yy : ℝ := qz n * (U 0 0 0 (ρ ^ 2) ζ / rn ρ ζ n + (ρ * U 1 0 0 (ρ ^ 2) ζ * ρ + fB 1 (ρ ^ 2) ζ * (ζ - zc n)) / rn ρ ζ n ^ 3)
structure Loc : Prop where
  w : 0 < U 0 0 0 (ρ ^ 2) ζ
  k : PSD (k11 ρ ζ) (k12 ρ ζ) (k22 ρ ζ) 0 0 (k33 ρ ζ)
  h : PSD (2 * U 0 1 0 (ρ ^ 2) ζ + CH + 4 * (ρ ^ 2 * U 0 2 0 (ρ ^ 2) ζ)) (4 * (ρ * U 0 2 1 (ρ ^ 2) ζ)) (2 * U 0 1 0 (ρ ^ 2) ζ + CH + 4 * U 0 2 2 (ρ ^ 2) ζ) 0 0 (2 * U 0 1 0 (ρ ^ 2) ζ + CH)
  t : ∑ k ∈ range 32, ut ρ ζ k * ut ρ ζ k ≤ k33 ρ ζ
  m : (∀ n < 4, 0 < rn ρ ζ n) → ∀ Z, 0 ≤ Z → Z ≤ Zm → PSD (k11 ρ ζ - ∑ k ∈ range 32, ur ρ ζ k * ur ρ ζ k) (k12 ρ ζ - ∑ k ∈ range 32, ur ρ ζ k * uz ρ ζ k) (k22 ρ ζ - ∑ k ∈ range 32, uz ρ ζ k * uz ρ ζ k)
    (m13 ρ ζ f g + ∑ n ∈ range 4, sb ρ ζ n * ρ) (m23 ρ ζ f g + ∑ n ∈ range 4, sb ρ ζ n * (ζ - zc n)) (m33 ρ ζ a f g + ∑ n ∈ range 4, sd ρ ζ n - Z * ∑ n ∈ range 4, yy ρ ζ n)
end
lemma sn_ex {ρ ζ} (P : ℕ → Prop) (hr : ∀ n < 4, 0 < rn ρ ζ n) : ∃ sn : ℕ → ℝ, (∀ n < 4, 0 < sn n) ∧ (∀ n, P n → sn n = 1) ∧ ∀ n, ¬P n → sn n = rn ρ ζ n := by
  classical
  exact ⟨fun n => if P n then 1 else rn ρ ζ n, fun n h => by have := hr n h; positivity, fun n h => if_pos h, fun n h => if_neg h⟩
lemma ta_eq {σ : ℝ} {sn : ℕ → ℝ} {n} (e : σ = sn 0 * sn 1 * sn 2 * sn 3) (h : n < 4) (r : ℝ) : σ / r = sn n / r * sn ((n + 1) % 4) * sn ((n + 2) % 4) * sn ((n + 3) % 4) := by
  interval_cases n <;> simp only [e, Nat.reduceAdd, Nat.reduceMod] <;> ring
lemma PSD.w0 {w b c d e f} (h : PSD (w - 0.001) b c d e f) : 0 < w := by linarith [h 1 0 0]
lemma PSD.tt {a b k S d e f} (h : PSD a b (k - S) d e f) : S ≤ k := by linarith [h 0 1 0]
lemma PSD.fin {σ a b c d e f d' e' f' Y : ℝ} (p : 0 < σ) (h : PSD a b c (σ * d + σ * d') (σ * e + σ * e') (σ ^ 2 * f + σ ^ 2 * f')) (k : PSD a b c (σ * d + σ * d') (σ * e + σ * e') (σ ^ 2 * f + σ ^ 2 * f' - Zm * (σ ^ 2 * Y))) :
    ∀ Z, 0 ≤ Z → Z ≤ Zm → PSD a b c (d + d') (e + e') (f + f' - Z * Y) := fun Z z0 z1 x y s => by
  --> ⊢ 0 ≤ a * x ^ 2 + 2 * b * x * y + c * y ^ 2 + 2 * (d + d') * x * s + 2 * (e + e') * y * s + (f + f' - Z * Y) * s ^ 2
  obtain ⟨s, rfl⟩ : ∃ t, s = σ * t := ⟨s / σ, by field_simp⟩
  --> ⊢ 0 ≤ … + 2 * (d + d') * x * (σ * s) + 2 * (e + e') * y * (σ * s) + (f + f' - Z * Y) * (σ * s) ^ 2
  rcases le_total 0 (Y * (σ * s) ^ 2) with u | u
  --> u : 0 ≤ Y * (σ * s) ^ 2
  · linarith only [k x y s, mul_le_mul_of_nonneg_right z1 u]
  --> u : Y * (σ * s) ^ 2 ≤ 0
  · linarith only [h x y s, mul_le_mul_of_nonneg_left u z0]
end BB
end

noncomputable section
namespace BB
open Finset Real Numerics
def pv (o : PQ) (A : ℕ → ℝ) : ℝ := A 0 + (A 1 * (o.p ^ 1 * o.q ^ 0) + A 2 * (o.p ^ 0 * o.q ^ 1)) + (A 3 * (o.p ^ 2 * o.q ^ 0) + A 4 * (o.p ^ 1 * o.q ^ 1) + A 5 * (o.p ^ 0 * o.q ^ 2)) + (A 6 * (o.p ^ 3 * o.q ^ 0) + A 7 * (o.p ^ 2 * o.q ^ 1) + A 8 * (o.p ^ 1 * o.q ^ 2) + A 9 * (o.p ^ 0 * o.q ^ 3))
structure TM (o : PQ) (A : ℕ → ℝ) (x : ℝ) : Prop where
  le : |x - pv o A| ≤ A 10
lemma PQ.m (o : PQ) (a b : ℕ) (c : ℝ) : |c * (o.p ^ a * o.q ^ b)| ≤ |c| := by
  simp only [abs_mul, abs_pow]
  --> ⊢ |c| * (|o.p| ^ a * |o.q| ^ b) ≤ |c|
  exact mul_le_of_le_one_right (abs_nonneg _) (mul_le_one₀ (pow_le_one₀ (abs_nonneg _) o.hp) (by positivity) (pow_le_one₀ (abs_nonneg _) o.hq))
lemma acg {x y a b : ℝ} (h : |x| ≤ a) (e : y = x) (k : a = b) : |y| ≤ b := e ▸ k ▸ h
lemma TM.cst (o c) : TM o (fun i => tcs i c) c := ⟨by simp [pv, tcs]⟩
lemma TM.err (o) {x c} (h : |x| ≤ c) : TM o (fun i => ter i c) x := ⟨by simpa [pv, ter]⟩
lemma TM.aff (o c a b) : TM o (fun i => taf i c a b) (c + (a * o.p + b * o.q)) := ⟨by simp [pv, taf]⟩
variable {o : PQ} {A B : ℕ → ℝ} {x y : ℝ}
lemma TM.cg (h : TM o A x) (e : y = x) : TM o A y := e ▸ h
lemma TM.as (h : TM o A x) (B) (e : B = A) : TM o B x := e ▸ h
lemma TM.add (h : TM o A x) (k : TM o B y) : TM o (fun i => A i + B i) (x + y) := ⟨acg (aadd h.1 k.1) (by simp only [pv]; ring) rfl⟩
lemma TM.sc (h : TM o A x) (c) : TM o (fun i => tsc i c (A i)) (c * x) := ⟨acg (amul (le_refl |c|) h.1) (by simp [pv, tsc]; ring) (by simp [tsc])⟩
lemma TM.sub (h : TM o A x) (k : TM o B y) : TM o (fun i => tsb i (A i) (B i)) (x - y) := ⟨acg (aadd h.1 ((abs_neg _).trans_le k.1)) (by simp [pv, tsb]; ring) (by simp [tsb])⟩
lemma TM.ite (c : Prop) [Decidable c] (h : c → TM o A x) (k : ¬c → TM o B x) : TM o (fun i => if c then A i else B i) x := by
  by_cases e : c
  --> e : c
  · simpa only [if_pos e] using h e
  --> e : ¬c
  · simpa only [if_neg e] using k e
lemma TM.sum (n : ℕ) {A : ℕ → ℕ → ℝ} {x : ℕ → ℝ} (h : ∀ j, j < n → TM o (A j) (x j)) : TM o (fun i => ∑ j ∈ range n, A j i) (∑ j ∈ range n, x j) := by
  induction n with
  --> h : ∀ j < 0, TM o (A j) (x j)  ⊢ TM o (fun i => ∑ j ∈ range 0, A j i) (∑ j ∈ range 0, x j)
  | zero => exact ⟨by simp [pv]⟩
  --> ih : (∀ j < n, TM o (A j) (x j)) → TM o (fun i => ∑ j ∈ range n, A j i) (∑ j ∈ range n, x j)
  --> h : ∀ j < n + 1, TM o (A j) (x j)
  --> ⊢ TM o (fun i => ∑ j ∈ range (n + 1), A j i) (∑ j ∈ range (n + 1), x j)
  | succ n ih => simpa only [sum_range_succ] using (ih fun j k => h j (by omega)).add (h n (by omega))
lemma TM.nrm (h : TM o A x) : |x| ≤ tnr (A 0) (A 1) (A 2) (A 3) (A 4) (A 5) (A 6) (A 7) (A 8) (A 9) (A 10) := acg (aadd (aadd (aadd (aadd (le_refl |A 0|) (aadd (o.m 1 0 (A 1)) (o.m 0 1 (A 2)))) (aadd (aadd (o.m 2 0 (A 3)) (o.m 1 1 (A 4))) (o.m 0 2 (A 5)))) (aadd (aadd (aadd (o.m 3 0 (A 6)) (o.m 2 1 (A 7))) (o.m 1 2 (A 8))) (o.m 0 3 (A 9)))) h.1) (by simp only [pv]; ring) rfl
lemma TM.mul (h : TM o A x) (k : TM o B y) : TM o (fun i => tmu i (A 0) (A 1) (A 2) (A 3) (A 4) (A 5) (A 6) (A 7) (A 8) (A 9) (A 10) (B 0) (B 1) (B 2) (B 3) (B 4) (B 5) (B 6) (B 7) (B 8) (B 9) (B 10)) (x * y) :=
  ⟨acg (aadd (aadd (aadd (aadd (amul (aadd (o.m 1 0 (A 1)) (o.m 0 1 (A 2))) (aadd (aadd (aadd (o.m 3 0 (B 6)) (o.m 2 1 (B 7))) (o.m 1 2 (B 8))) (o.m 0 3 (B 9)))) (amul (aadd (aadd (o.m 2 0 (A 3)) (o.m 1 1 (A 4))) (o.m 0 2 (A 5))) (aadd (aadd (aadd (o.m 2 0 (B 3)) (o.m 1 1 (B 4))) (o.m 0 2 (B 5))) (aadd (aadd (aadd (o.m 3 0 (B 6)) (o.m 2 1 (B 7))) (o.m 1 2 (B 8))) (o.m 0 3 (B 9)))))) (amul (aadd (aadd (aadd (o.m 3 0 (A 6)) (o.m 2 1 (A 7))) (o.m 1 2 (A 8))) (o.m 0 3 (A 9))) (aadd (aadd (aadd (o.m 1 0 (B 1)) (o.m 0 1 (B 2))) (aadd (aadd (o.m 2 0 (B 3)) (o.m 1 1 (B 4))) (o.m 0 2 (B 5)))) (aadd (aadd (aadd (o.m 3 0 (B 6)) (o.m 2 1 (B 7))) (o.m 1 2 (B 8))) (o.m 0 3 (B 9)))))) (amul h.1 k.nrm)) (amul k.1 (aadd (aadd (aadd (le_refl |A 0|) (aadd (o.m 1 0 (A 1)) (o.m 0 1 (A 2)))) (aadd (aadd (o.m 2 0 (A 3)) (o.m 1 1 (A 4))) (o.m 0 2 (A 5)))) (aadd (aadd (aadd (o.m 3 0 (A 6)) (o.m 2 1 (A 7))) (o.m 1 2 (A 8))) (o.m 0 3 (A 9)))))) (by simp [pv, tmu]; ring) (by simp [tmu, tme, tnr])⟩
lemma TM.tay {F : ℕ → ℝ → ℝ} {lo c t M E : ℝ} {D1 D2 D3 D4} (hd : ∀ k t, lo ≤ t → HasDerivAt (F k) (F (k + 1) t) t) (hB : ∀ t, lo ≤ t → |F 5 t| ≤ M) (lc : lo ≤ c) (lt : lo ≤ t) (hD : |t - c| ≤ E) (h1 : TM o D1 ((t - c))) (h2 : TM o D2 ((t - c) * (t - c))) (h3 : TM o D3 ((t - c) * (t - c) * (t - c))) (h4 : TM o D4 ((t - c) * (t - c) * (t - c) * (t - c))) :
    TM o (fun i => tty i (F 0 c) (F 1 c) (F 2 c) (F 3 c) (F 4 c) M E (D1 i) (D2 i) (D3 i) (D4 i)) (F 0 t) := by
  have := (((((TM.cst o (F 0 c)).add (h1.sc (F 1 c))).add (h2.sc (F 2 c / 2))).add (h3.sc (F 3 c / 6))).add (h4.sc (F 4 c / 24))).add (TM.err o (taylor 4 hd hB lc lt hD))
  --> this : TM o (fun i => tcs i (F 0 c) + tsc i (F 1 c) (D1 i) + tsc i (F 2 c / 2) (D2 i) + tsc i (F 3 c / 6) (D3 i) + tsc i (F 4 c / 24) (D4 i) + ter i (M * E ^ (4 + 1) / ↑(4 + 1).factorial)) (F 0 c + F 1 c * (t - c) + F 2 c / 2 * ((t - c) * (t - c)) + F 3 c / 6 * ((t - c) * (t - c) * (t - c)) + F 4 c / 24 * ((t - c) * (t - c) * (t - c) * (t - c)) + (F 0 t - ∑ i ∈ range (4 + 1), F i c * (t - c) ^ i / ↑i.factorial))
  refine (this.as _ ?_).cg ?_
  --> ⊢ … = fun i => tcs i (F 0 c) + tsc i (F 1 c) (D1 i) + tsc i (F 2 c / 2) (D2 i) + tsc i (F 3 c / 6) (D3 i) + tsc i (F 4 c / 24) (D4 i) + ter i (M * E ^ (4 + 1) / ↑(4 + 1).factorial)
  · simp [tty, ter, Nat.factorial]
  --> ⊢ F 0 t = F 0 c + F 1 c * (t - c) + F 2 c / 2 * ((t - c) * (t - c)) + F 3 c / 6 * ((t - c) * (t - c) * (t - c)) + F 4 c / 24 * ((t - c) * (t - c) * (t - c) * (t - c)) + (F 0 t - ∑ i ∈ range (4 + 1), F i c * (t - c) ^ i / ↑i.factorial)
  · simp [sum_range_succ, Nat.factorial]; /-> ⊢ F 0 t = … + (F 0 t - (F 0 c + F 1 c * (t - c) + F 2 c * (t - c) ^ 2 / 2 + F 3 c * (t - c) ^ 3 / 6 + F 4 c * (t - c) ^ 4 / 24)) -/ ring
lemma TM.G (j k0 k1 k2 k3 k4 : ℕ) {c t E : ℝ} {D1 D2 D3 D4} (hk : k0 < 4 ∧ k1 = k0 + 1 ∧ k2 = k0 + 2 ∧ k3 = k0 + 3 ∧ k4 = k0 + 4) (t0 : 0 ≤ t) (c0 : 0 ≤ c) (hD : |t - c| ≤ E) (h1 : TM o D1 ((t - c))) (h2 : TM o D2 ((t - c) * (t - c))) (h3 : TM o D3 ((t - c) * (t - c) * (t - c))) (h4 : TM o D4 ((t - c) * (t - c) * (t - c) * (t - c))) :
    TM o (fun i => tty i (gk j k0 c) (gk j k1 c) (gk j k2 c) (gk j k3 c) (gk j k4 c) (gb j (k0 + 5) (max (c - E) 0)) E (D1 i) (D2 i) (D3 i) (D4 i)) (G j k0 t) := by
  obtain ⟨hk, rfl, rfl, rfl, rfl⟩ := hk
  --> hk : k0 < 4
  --> ⊢ TM o (fun i => tty i (gk j k0 c) (gk j (k0 + 1) c) (gk j (k0 + 2) c) (gk j (k0 + 3) c) (gk j (k0 + 4) c) (gb j (k0 + 5) (max (c - E) 0)) E (D1 i) (D2 i) (D3 i) (D4 i)) (BB.G j k0 t)
  simp (disch := omega) only [← G_eq]
  --> ⊢ TM o (fun i => tty i (BB.G j k0 c) (BB.G j (k0 + 1) c) (BB.G j (k0 + 2) c) (BB.G j (k0 + 3) c) (BB.G j (k0 + 4) c) (gb j (k0 + 5) (max (c - E) 0)) E (D1 i) (D2 i) (D3 i) (D4 i)) (BB.G j k0 t)
  have := abs_le.1 hD
  --> this : -E ≤ t - c ∧ t - c ≤ E
  exact TM.tay (F := fun k => BB.G j (k0 + k)) (fun k t _ => G_d j _ t) (fun t h => G_le j (by omega) (by omega) (le_max_right _ _) h) (max_le (by linarith) c0) (max_le (by linarith) t0) hD h1 h2 h3 h4
lemma TM.R {c t E : ℝ} {D1 D2 D3 D4} (hf : 2 * E < c) (hD : |t - c| ≤ E) (h1 : TM o D1 ((t - c))) (h2 : TM o D2 ((t - c) * (t - c))) (h3 : TM o D3 ((t - c) * (t - c) * (t - c))) (h4 : TM o D4 ((t - c) * (t - c) * (t - c) * (t - c))) :
    TM o (fun i => tty i (rk 0 c) (rk 1 c) (rk 2 c) (rk 3 c) (rk 4 c) |rk 5 (c - E)| E (D1 i) (D2 i) (D3 i) (D4 i)) (1 / √t) := by
  have := abs_le.1 hD
  --> this : -E ≤ t - c ∧ t - c ≤ E
  exact (TM.tay (F := rk) (lo := c - E) (fun k t _ => rk_d k (by linarith)) (fun t h => rk_le _ (by linarith) h) (by linarith) (by linarith) hD h1 h2 h3 h4).cg (by simp [rk])
lemma TM.sh (h : TM o A x) {u v e} {w : PQ} (hp : o.p = u + e * w.p) (hq : o.q = v + e * w.q) :
    |x - (sh0 u v e (A 0) (A 1) (A 2) (A 3) (A 4) (A 5) (A 6) (A 7) (A 8) (A 9) (A 10) + sh1 u v e (A 0) (A 1) (A 2) (A 3) (A 4) (A 5) (A 6) (A 7) (A 8) (A 9) (A 10) * w.p + sh2 u v e (A 0) (A 1) (A 2) (A 3) (A 4) (A 5) (A 6) (A 7) (A 8) (A 9) (A 10) * w.q)| ≤ sh3 u v e (A 0) (A 1) (A 2) (A 3) (A 4) (A 5) (A 6) (A 7) (A 8) (A 9) (A 10) := by
  unfold sh3
  --> ⊢ … ≤ |(A 3 + 3 * A 6 * u + A 7 * v) * e * e| + |(A 4 + 2 * A 7 * u + 2 * A 8 * v) * e * e| + |(A 5 + A 8 * u + 3 * A 9 * v) * e * e| + |A 6 * e * e * e| + |A 7 * e * e * e| + |A 8 * e * e * e| + |A 9 * e * e * e| + A 10
  refine le_of_eq_of_le (congrArg abs ?_) (aadd (aadd (aadd (aadd (aadd (aadd (aadd (w.m 2 0 _) (w.m 1 1 _)) (w.m 0 2 _)) (w.m 3 0 _)) (w.m 2 1 _)) (w.m 1 2 _)) (w.m 0 3 _)) h.1)
  --> ⊢ … = … * (w.p ^ 2 * w.q ^ 0) + … * (w.p ^ 1 * w.q ^ 1) + … * (w.p ^ 0 * w.q ^ 2) + A 6 * e * e * e * (w.p ^ 3 * w.q ^ 0) + A 7 * e * e * e * (w.p ^ 2 * w.q ^ 1) + A 8 * e * e * e * (w.p ^ 1 * w.q ^ 2) + A 9 * e * e * e * (w.p ^ 0 * w.q ^ 3) + (x - pv o A)
  simp only [pv, hp, hq, sh0, sh1, sh2]; ring
lemma TM.psd {A0 A1 A2 A3 A4 A5 x0 x1 x2 x3 x4 x5 f} (h0 : TM o A0 x0) (h1 : TM o A1 x1) (h2 : TM o A2 x2) (h3 : TM o A3 x3) (h4 : TM o A4 x4) (h5 : TM o A5 x5) (H : psr (A0 0) (A0 1) (A0 2) (A0 3) (A0 4) (A0 5) (A0 6) (A0 7) (A0 8) (A0 9) (A0 10) (A1 0) (A1 1) (A1 2) (A1 3) (A1 4) (A1 5) (A1 6) (A1 7) (A1 8) (A1 9) (A1 10) (A2 0) (A2 1) (A2 2) (A2 3) (A2 4) (A2 5) (A2 6) (A2 7) (A2 8) (A2 9) (A2 10) (A3 0) (A3 1) (A3 2) (A3 3) (A3 4) (A3 5) (A3 6) (A3 7) (A3 8) (A3 9) (A3 10) (A4 0) (A4 1) (A4 2) (A4 3) (A4 4) (A4 5) (A4 6) (A4 7) (A4 8) (A4 9) (A4 10) (A5 0) (A5 1) (A5 2) (A5 3) (A5 4) (A5 5) (A5 6) (A5 7) (A5 8) (A5 9) (A5 10) f 0 0 1 = 0) : PSD x0 x1 x2 x3 x4 x5 := by
  obtain ⟨u, v, e, k, w, hp, hq⟩ := quad (x := o.p) (y := o.q) (F := psr (A0 0) (A0 1) (A0 2) (A0 3) (A0 4) (A0 5) (A0 6) (A0 7) (A0 8) (A0 9) (A0 10) (A1 0) (A1 1) (A1 2) (A1 3) (A1 4) (A1 5) (A1 6) (A1 7) (A1 8) (A1 9) (A1 10) (A2 0) (A2 1) (A2 2) (A2 3) (A2 4) (A2 5) (A2 6) (A2 7) (A2 8) (A2 9) (A2 10) (A3 0) (A3 1) (A3 2) (A3 3) (A3 4) (A3 5) (A3 6) (A3 7) (A3 8) (A3 9) (A3 10) (A4 0) (A4 1) (A4 2) (A4 3) (A4 4) (A4 5) (A4 6) (A4 7) (A4 8) (A4 9) (A4 10) (A5 0) (A5 1) (A5 2) (A5 3) (A5 4) (A5 5) (A5 6) (A5 7) (A5 8) (A5 9) (A5 10)) (T := ps1 (A0 0) (A0 1) (A0 2) (A0 3) (A0 4) (A0 5) (A0 6) (A0 7) (A0 8) (A0 9) (A0 10) (A1 0) (A1 1) (A1 2) (A1 3) (A1 4) (A1 5) (A1 6) (A1 7) (A1 8) (A1 9) (A1 10) (A2 0) (A2 1) (A2 2) (A2 3) (A2 4) (A2 5) (A2 6) (A2 7) (A2 8) (A2 9) (A2 10) (A3 0) (A3 1) (A3 2) (A3 3) (A3 4) (A3 5) (A3 6) (A3 7) (A3 8) (A3 9) (A3 10) (A4 0) (A4 1) (A4 2) (A4 3) (A4 4) (A4 5) (A4 6) (A4 7) (A4 8) (A4 9) (A4 10) (A5 0) (A5 1) (A5 2) (A5 3) (A5 4) (A5 5) (A5 6) (A5 7) (A5 8) (A5 9) (A5 10)) (fun f r z e => by rw [psr]) f H ⟨o, by simp, by simp⟩
  --> u v e : ℝ;  w : PQ;  hp : o.p = u + e * w.p;  hq : o.q = v + e * w.q
  exact ps0_ok w (h0.sh hp hq) (h1.sh hp hq) (h2.sh hp hq) (h3.sh hp hq) (h4.sh hp hq) (h5.sh hp hq) k
end BB
end

noncomputable section
namespace BB
open Finset Real Numerics
set_option maxHeartbeats 4000000 in
set_option maxRecDepth 100000 in
theorem lmi_ok {c : ℕ} {r z e ρ ζ s t a : ℝ} {f g : ℕ → ℝ} (o : PQ) (hρ : ρ = r + e * o.p) (hζ : ζ = z + e * o.q) (hs : s = (ρ - nd (cn c 0) 0) / nd (cn c 0) 2) (ht : t = (ζ - nd (cn c 0) 1) / nd (cn c 0) 2)
    (ha : a = av s t fun i => (cell c i).a) (hφ : f = fun k => av s t fun i => (cell c i).f k) (hγ : g = fun k => av s t fun i => (cell c i).g k) : lmi c r z e = 0 →
    CC (cell c) (nd (cn c 0) 2) (dcv c) s t (U 0 0 0 (ρ ^ 2) ζ) (ρ * U 1 0 0 (ρ ^ 2) ζ) (fB 1 (ρ ^ 2) ζ) ∧ Loc ρ ζ a f g := by
  delta lmi
  extract_lets -merge T0 T1 T2 t0 T4 T5 T6 T7 T8 Dn gv ge T12 T13 T14 T15 T16 T17 T18 T19 T20 T21 T22 T23 T24 T25 T26 T27 T28 T29 T30 T31 T32 T33 T34 T35 T36 T37 T38 T39 T40 T41 T42 T43 T44 T45 T46 T47 T48 T49 T50 T51 T52 T53 T54 T55 T56 T57 T58 T59 T60 T61 T62 T63 T64 T65 T66 T67 T68 T69 T70 T71 T72 T73 T74 T75 T76 T77 T78 T79 T80 T81 T82 T83 T84 T85 T86 T87 T88 T89 T90 T91 T92 T93 T94 T95 T96 T97 T98 T99 T100 T101 T102 T103 T104 T105 T106 T107 T108 T109 rv re T112 T113 T114 T115 T116 T117 T118 T119 T120 T121 T122 T123 T124 T125 T126 T127 T128 T129 T130 T131 T132 T133 T134 T135 T136 T137 T138 T139 T140 T141 T142
  --> T0 T1 T2 t0 : ℕ → ℝ;  T4 T5 T6 T7 T8 : ℕ → ℕ → ℝ;  Dn : ℕ → ℝ
  --> gv ge T12 T13 T14 T15 T16 T17 T18 T19 T20 T21 T22 T23 T24 : ℕ → ℕ → ℝ
  --> T25 T26 T27 T28 T29 T30 T31 T32 T33 T34 T35 T36 T37 : ℕ → ℝ
  --> T38 T39 T40 T41 T42 T43 T44 T45 T46 T47 T48 T49 T50 T51 T52 T53 T54 : ℕ → ℕ → ℝ
  --> T55 T56 T57 T58 T59 T60 T61 T62 T63 T64 T65 T66 T67 T68 T69 T70 T71 T72 T73 T74 T75 T76 T77 T78 T79 T80 T81 T82 T83 T84 T85 T86 T87 T88 T89 T90 T91 T92 T93 T94 T95 T96 T97 T98 T99 T100 T101 T102 T103 T104 T105 T106 T107 T108 T109 : ℕ → ℝ
  --> rv : ℕ → ℕ → ℝ;  re : ℕ → ℝ;  T112 T113 T114 T115 T116 T117 T118 T119 T120 : ℕ → ℕ → ℝ
  --> T121 T122 T123 T124 : ℕ → ℝ
  --> T125 T126 T127 T128 T129 T130 T131 T132 T133 T134 T135 T136 T137 T138 : ℕ → ℕ → ℝ
  --> T139 T140 T141 T142 : ℕ → ℝ  ⊢ (long)
  refine if6 fun H6 H5 H4 H3 H2 H1 => ?_
  have hT0 : TM o (T0 ) (ρ) := ((TM.aff o r e 0).as (T0 ) rfl).cg (by rw [hρ]; /-> ⊢ r + e * o.p = r + (e * o.p + 0 * o.q) -/ ring)
  have hT1 : TM o (T1 ) (ζ) := ((TM.aff o z 0 e).as (T1 ) rfl).cg (by rw [hζ]; /-> ⊢ z + e * o.q = z + (0 * o.p + e * o.q) -/ ring)
  have hT2 : TM o (T2 ) (ρ ^ 2) := ((hT0.mul hT0).as (T2 ) rfl).cg (by ring)
  have hT4 := fun (j : ℕ) => (hT1.sub (TM.cst o (zc j))).as (T4 j) rfl
  --> hT4 : ∀ (j : ℕ), TM o (T4 j) (ζ - zc j)
  have hT5 := fun (j : ℕ) => ((hT2.add (((hT4 j).mul (hT4 j)).cg (sq _))).sub (TM.cst o (t0 j))).as (T5 j) rfl
  --> hT5 : ∀ (j : ℕ), TM o (T5 j) (ρ ^ 2 + (ζ - zc j) ^ 2 - t0 j)
  have hT6 := fun (j : ℕ) => ((hT5 j).mul (hT5 j)).as (T6 j) rfl
  --> hT6 : ∀ (j : ℕ), TM o (T6 j) ((ρ ^ 2 + (ζ - zc j) ^ 2 - t0 j) * (ρ ^ 2 + (ζ - zc j) ^ 2 - t0 j))
  have hT7 := fun (j : ℕ) => ((hT6 j).mul (hT5 j)).as (T7 j) rfl
  --> hT7 : ∀ (j : ℕ), TM o (T7 j) ((ρ ^ 2 + (ζ - zc j) ^ 2 - t0 j) * (ρ ^ 2 + (ζ - zc j) ^ 2 - t0 j) * (ρ ^ 2 + (ζ - zc j) ^ 2 - t0 j))
  have hT8 := fun (j : ℕ) => ((hT7 j).mul (hT5 j)).as (T8 j) rfl
  --> hT8 : ∀ (j : ℕ), TM o (T8 j) ((ρ ^ 2 + (ζ - zc j) ^ 2 - t0 j) * (ρ ^ 2 + (ζ - zc j) ^ 2 - t0 j) * (ρ ^ 2 + (ζ - zc j) ^ 2 - t0 j) * (ρ ^ 2 + (ζ - zc j) ^ 2 - t0 j))
  have hD (j : ℕ) : |ρ ^ 2 + (ζ - zc j) ^ 2 - t0 j| ≤ Dn j := (hT5 j).nrm
  have hT12 (j : ℕ) : TM o (T12 j) (G j 0 (ρ ^ 2 + (ζ - zc j) ^ 2) * (ζ - zc j) ^ 0) := ((TM.G j 0 1 2 3 4 (by decide) (sq2 _ _) (sq2 r (z - zc j)) (hD j) (hT5 j) (hT6 j) (hT7 j) (hT8 j) (c := t0 j)).as (T12 j) rfl).cg (by ring)
  have hT13 (j : ℕ) : TM o (T13 j) (G j 0 (ρ ^ 2 + (ζ - zc j) ^ 2) * (ζ - zc j) ^ 1) := (((hT12 j).mul (hT4 j)).as (T13 j) rfl).cg (by ring)
  have hT14 (j : ℕ) : TM o (T14 j) (G j 1 (ρ ^ 2 + (ζ - zc j) ^ 2) * (ζ - zc j) ^ 0) := ((TM.G j 1 2 3 4 5 (by decide) (sq2 _ _) (sq2 r (z - zc j)) (hD j) (hT5 j) (hT6 j) (hT7 j) (hT8 j) (c := t0 j)).as (T14 j) rfl).cg (by ring)
  have hT15 (j : ℕ) : TM o (T15 j) (G j 1 (ρ ^ 2 + (ζ - zc j) ^ 2) * (ζ - zc j) ^ 1) := (((hT14 j).mul (hT4 j)).as (T15 j) rfl).cg (by ring)
  have hT16 (j : ℕ) : TM o (T16 j) (G j 1 (ρ ^ 2 + (ζ - zc j) ^ 2) * (ζ - zc j) ^ 2) := (((hT15 j).mul (hT4 j)).as (T16 j) rfl).cg (by ring)
  have hT17 (j : ℕ) : TM o (T17 j) (G j 2 (ρ ^ 2 + (ζ - zc j) ^ 2) * (ζ - zc j) ^ 0) := ((TM.G j 2 3 4 5 6 (by decide) (sq2 _ _) (sq2 r (z - zc j)) (hD j) (hT5 j) (hT6 j) (hT7 j) (hT8 j) (c := t0 j)).as (T17 j) rfl).cg (by ring)
  have hT18 (j : ℕ) : TM o (T18 j) (G j 2 (ρ ^ 2 + (ζ - zc j) ^ 2) * (ζ - zc j) ^ 1) := (((hT17 j).mul (hT4 j)).as (T18 j) rfl).cg (by ring)
  have hT19 (j : ℕ) : TM o (T19 j) (G j 2 (ρ ^ 2 + (ζ - zc j) ^ 2) * (ζ - zc j) ^ 2) := (((hT18 j).mul (hT4 j)).as (T19 j) rfl).cg (by ring)
  have hT20 (j : ℕ) : TM o (T20 j) (G j 3 (ρ ^ 2 + (ζ - zc j) ^ 2) * (ζ - zc j) ^ 0) := ((TM.G j 3 4 5 6 7 (by decide) (sq2 _ _) (sq2 r (z - zc j)) (hD j) (hT5 j) (hT6 j) (hT7 j) (hT8 j) (c := t0 j)).as (T20 j) rfl).cg (by ring)
  have hT21 (j : ℕ) : TM o (T21 j) (G j 3 (ρ ^ 2 + (ζ - zc j) ^ 2) * (ζ - zc j) ^ 1) := (((hT20 j).mul (hT4 j)).as (T21 j) rfl).cg (by ring)
  have hT22 (j : ℕ) : TM o (T22 j) (G j 3 (ρ ^ 2 + (ζ - zc j) ^ 2) * (ζ - zc j) ^ 2) := (((hT21 j).mul (hT4 j)).as (T22 j) rfl).cg (by ring)
  have hT23 (j : ℕ) : TM o (T23 j) (G j 3 (ρ ^ 2 + (ζ - zc j) ^ 2) * (ζ - zc j) ^ 3) := (((hT22 j).mul (hT4 j)).as (T23 j) rfl).cg (by ring)
  have hT24 (j : ℕ) : TM o (T24 j) (G j 3 (ρ ^ 2 + (ζ - zc j) ^ 2) * (ζ - zc j) ^ 4) := (((hT23 j).mul (hT4 j)).as (T24 j) rfl).cg (by ring)
  have hT25 := (TM.cst o 1).as (T25 ) rfl
  --> hT25 : TM o T25 1
  have hT26 := (TM.cst o 0).as (T26 ) rfl
  --> hT26 : TM o T26 0
  have hT27 := (hT2.mul hT0).as (T27 ) rfl
  --> hT27 : TM o T27 (ρ ^ 2 * ρ)
  have hT28 := (hT2.mul hT2).as (T28 ) rfl
  --> hT28 : TM o T28 (ρ ^ 2 * ρ ^ 2)
  have hT29 := (hT28.mul hT0).as (T29 ) rfl
  --> hT29 : TM o T29 (ρ ^ 2 * ρ ^ 2 * ρ)
  have hT30 : TM o (T30 ) (s) := (((hT0.sub (TM.cst o (nd (cn c 0) 0))).sc (1 / (nd (cn c 0) 2))).as (T30 ) rfl).cg (by rw [hs]; /-> ⊢ (ρ - nd (cn c 0) 0) / nd (cn c 0) 2 = 1 / nd (cn c 0) 2 * (ρ - nd (cn c 0) 0) -/ ring)
  have hT31 : TM o (T31 ) (t) := (((hT1.sub (TM.cst o (nd (cn c 0) 1))).sc (1 / (nd (cn c 0) 2))).as (T31 ) rfl).cg (by rw [ht]; /-> ⊢ (ζ - nd (cn c 0) 1) / nd (cn c 0) 2 = 1 / nd (cn c 0) 2 * (ζ - nd (cn c 0) 1) -/ ring)
  have hT32 := (hT25.sub hT30).as (T32 ) rfl
  --> hT32 : TM o T32 (1 - s)
  have hT33 := (hT25.sub hT31).as (T33 ) rfl
  --> hT33 : TM o T33 (1 - t)
  have hT34 := (hT32.mul hT33).as (T34 ) rfl
  --> hT34 : TM o T34 ((1 - s) * (1 - t))
  have hT35 := (hT30.mul hT33).as (T35 ) rfl
  --> hT35 : TM o T35 (s * (1 - t))
  have hT36 := (hT32.mul hT31).as (T36 ) rfl
  --> hT36 : TM o T36 ((1 - s) * t)
  have hT37 := (hT30.mul hT31).as (T37 ) rfl
  --> hT37 : TM o T37 (s * t)
  have hT38 (m : ℕ) (hm : m < 6) : TM o (T38 m) (ρ ^ m) := TM.as (TM.ite (m = 0) (fun hf => (hT25.cg (by subst hf; ring))) fun hf => (TM.ite (m = 1) (fun hf => (hT0.cg (by subst hf; ring))) fun hf => (TM.ite (m = 2) (fun hf => (hT2.cg (by subst hf; ring))) fun hf => (TM.ite (m = 3) (fun hf => (hT27.cg (by subst hf; ring))) fun hf => (TM.ite (m = 4) (fun hf => (hT28.cg (by subst hf; ring))) fun hf => (hT29.cg (by rw [show m = 5 by clear H1 H2 H3 H4 H5 H6; omega]; ring))))))) (T38 m) (by exact rfl)
  have hT39 (k : ℕ) : TM o (T39 k) (U ((3 * k) + 7) 0 0 (ρ ^ 2) ζ) := ((TM.sum 56 fun j hj => ((hT12 j).sc (co ((3 * k) + 7) j))).as (T39 k) rfl).cg rfl
  have hT40 (k : ℕ) : TM o (T40 k) (ut ρ ζ k) := ((((hT38 ((mkn k) - 1) (mk_lt k).2.1).mul (hT39 k)).sc (((mkn k) : ℕ) : ℝ)).as (T40 k) rfl).cg (by simp only [ut, Nat.reduceAdd] <;> ring)
  have hT41 (k : ℕ) : TM o (T41 k) (U ((3 * k) + 5) 0 0 (ρ ^ 2) ζ) := ((TM.sum 56 fun j hj => ((hT12 j).sc (co ((3 * k) + 5) j))).as (T41 k) rfl).cg rfl
  have hT42 (k : ℕ) : TM o (T42 k) (ur ρ ζ k) := ((((hT38 ((mkn k) + 1) (mk_lt k).2.2).mul (hT41 k)).add (hT40 k)).as (T42 k) rfl).cg (by simp only [ur, Nat.reduceAdd] <;> ring)
  have hT43 (k : ℕ) : TM o (T43 k) (U ((3 * k) + 5) 0 1 (ρ ^ 2) ζ) := ((TM.sum 56 fun j hj => ((hT13 j).sc (co ((3 * k) + 5) j))).as (T43 k) rfl).cg rfl
  have hT44 (k : ℕ) : TM o (T44 k) (U (((3 * k) + 5) + 1) 0 0 (ρ ^ 2) ζ) := ((TM.sum 56 fun j hj => ((hT12 j).sc (co (((3 * k) + 5) + 1) j))).as (T44 k) rfl).cg rfl
  have hT45 (k : ℕ) : TM o (T45 k) (fB ((3 * k) + 5) (ρ ^ 2) ζ) := (((hT43 k).add (hT44 k)).as (T45 k) rfl).cg (by simp only [fB, Nat.reduceAdd] <;> ring)
  have hT46 (k : ℕ) : TM o (T46 k) (uz ρ ζ k) := (((hT38 (mkn k) (mk_lt k).1).mul (hT45 k)).as (T46 k) rfl).cg (by simp only [uz, Nat.reduceAdd] <;> ring)
  have hT47 (k : ℕ) : TM o (T47 k) (f k) := (((((hT34.sc (nf (cn c 0) k)).add (hT35.sc (nf (cn c 1) k))).add (hT36.sc (nf (cn c 2) k))).add (hT37.sc (nf (cn c 3) k))).as (T47 k) rfl).cg (by simp only [hφ, av_eq, cell_eq, node]; /-> k : ℕ  ⊢ (1 - s) * (1 - t) * nf (cn c 0) k + s * (1 - t) * nf (cn c 1) k + (1 - s) * t * nf (cn c 2) k + s * t * nf (cn c 3) k = nf (cn c 0) k * ((1 - s) * (1 - t)) + nf (cn c 1) k * (s * (1 - t)) + nf (cn c 2) k * ((1 - s) * t) + nf (cn c 3) k * (s * t) -/ ring)
  have hT48 (k : ℕ) : TM o (T48 k) (g k) := (((((hT34.sc (ng (cn c 0) k)).add (hT35.sc (ng (cn c 1) k))).add (hT36.sc (ng (cn c 2) k))).add (hT37.sc (ng (cn c 3) k))).as (T48 k) rfl).cg (by simp only [hγ, av_eq, cell_eq, node]; /-> k : ℕ  ⊢ (1 - s) * (1 - t) * ng (cn c 0) k + s * (1 - t) * ng (cn c 1) k + (1 - s) * t * ng (cn c 2) k + s * t * ng (cn c 3) k = ng (cn c 0) k * ((1 - s) * (1 - t)) + ng (cn c 1) k * (s * (1 - t)) + ng (cn c 2) k * ((1 - s) * t) + ng (cn c 3) k * (s * t) -/ ring)
  have hT49 (k : ℕ) : TM o (T49 k) (U ((3 * k) + 7) 1 0 (ρ ^ 2) ζ) := ((TM.sum 56 fun j hj => ((hT14 j).sc (co ((3 * k) + 7) j))).as (T49 k) rfl).cg rfl
  have hT50 (k : ℕ) : TM o (T50 k) (U ((3 * k) + 5) 1 0 (ρ ^ 2) ζ) := ((TM.sum 56 fun j hj => ((hT14 j).sc (co ((3 * k) + 5) j))).as (T50 k) rfl).cg rfl
  have hT51 (k : ℕ) : TM o (T51 k) (U ((3 * k) + 5) 1 2 (ρ ^ 2) ζ) := ((TM.sum 56 fun j hj => ((hT16 j).sc (co ((3 * k) + 5) j))).as (T51 k) rfl).cg rfl
  have hT52 (k : ℕ) : TM o (T52 k) (U (((3 * k) + 5) + 1) 1 1 (ρ ^ 2) ζ) := ((TM.sum 56 fun j hj => ((hT15 j).sc (co (((3 * k) + 5) + 1) j))).as (T52 k) rfl).cg rfl
  have hT53 := fun (k : ℕ) => ((((hT41 k).add ((hT49 k).sc 2)).sc (((mkn k) : ℕ) : ℝ)).add (((hT41 k).sc 3).add ((((hT2.mul (hT50 k)).add (hT51 k)).add (hT52 k)).sc 2))).as (T53 k) rfl
  --> hT53 : ∀ (k : ℕ), TM o (T53 k) (↑(mkn k) * (U (3 * k + 5) 0 0 (ρ ^ 2) ζ + 2 * U (3 * k + 7) 1 0 (ρ ^ 2) ζ) + (3 * U (3 * k + 5) 0 0 (ρ ^ 2) ζ + 2 * (ρ ^ 2 * U (3 * k + 5) 1 0 (ρ ^ 2) ζ + U (3 * k + 5) 1 2 (ρ ^ 2) ζ + U (3 * k + 5 + 1) 1 1 (ρ ^ 2) ζ)))
  have hT54 (k : ℕ) : TM o (T54 k) (uf ρ ζ f g k) := (((((hT48 k).sub ((hT47 k).sc 8)).add ((hT38 (mkn k) (mk_lt k).1).mul (hT53 k))).sc 0.5).as (T54 k) rfl).cg (by simp only [uf, ud, fD, Nat.reduceAdd] <;> ring)
  have hT55 : TM o (T55 ) (U 0 0 0 (ρ ^ 2) ζ) := ((TM.sum 56 fun j hj => ((hT12 j).sc (co 0 j))).as (T55 ) rfl).cg rfl
  have hT56 : TM o (T56 ) (U 1 0 0 (ρ ^ 2) ζ) := ((TM.sum 56 fun j hj => ((hT12 j).sc (co 1 j))).as (T56 ) rfl).cg rfl
  have hT57 : TM o (T57 ) (k33 ρ ζ) := (((hT55.sc 0.5).add hT56).as (T57 ) rfl).cg (by simp only [k33, Nat.reduceAdd] <;> ring)
  have hT58 : TM o (T58 ) (U 1 1 0 (ρ ^ 2) ζ) := ((TM.sum 56 fun j hj => ((hT14 j).sc (co 1 j))).as (T58 ) rfl).cg rfl
  have hT59 : TM o (T59 ) (k11 ρ ζ) := ((hT57.add ((hT2.mul hT58).sc 2)).as (T59 ) rfl).cg (by simp only [k11, Nat.reduceAdd] <;> ring)
  have hT60 : TM o (T60 ) (U 1 1 1 (ρ ^ 2) ζ) := ((TM.sum 56 fun j hj => ((hT15 j).sc (co 1 j))).as (T60 ) rfl).cg rfl
  have hT61 : TM o (T61 ) (U 2 1 0 (ρ ^ 2) ζ) := ((TM.sum 56 fun j hj => ((hT14 j).sc (co 2 j))).as (T61 ) rfl).cg rfl
  have hT62 := ((hT60.sc 2).add hT61).as (T62 ) rfl
  --> hT62 : TM o T62 (2 * U 1 1 1 (ρ ^ 2) ζ + U 2 1 0 (ρ ^ 2) ζ)
  have hT63 : TM o (T63 ) (k12 ρ ζ) := ((hT0.mul hT62).as (T63 ) rfl).cg (by simp only [k12, Nat.reduceAdd] <;> ring)
  have hT64 : TM o (T64 ) (U 1 1 2 (ρ ^ 2) ζ) := ((TM.sum 56 fun j hj => ((hT16 j).sc (co 1 j))).as (T64 ) rfl).cg rfl
  have hT65 : TM o (T65 ) (U 2 1 1 (ρ ^ 2) ζ) := ((TM.sum 56 fun j hj => ((hT15 j).sc (co 2 j))).as (T65 ) rfl).cg rfl
  have hT66 : TM o (T66 ) (k22 ρ ζ) := ((hT57.add ((hT64.add hT65).sc 2)).as (T66 ) rfl).cg (by simp only [k22, Nat.reduceAdd] <;> ring)
  have p1 := TM.psd hT59 hT63 hT66 hT26 hT26 hT57 H1
  --> p1 : PSD (k11 ρ ζ) (k12 ρ ζ) (k22 ρ ζ) 0 0 (k33 ρ ζ)
  have hT67 : TM o (T67 ) (U 0 1 0 (ρ ^ 2) ζ) := ((TM.sum 56 fun j hj => ((hT14 j).sc (co 0 j))).as (T67 ) rfl).cg rfl
  have hT68 := ((hT67.sc 2).add (TM.cst o (CH))).as (T68 ) rfl
  --> hT68 : TM o T68 (2 * U 0 1 0 (ρ ^ 2) ζ + CH)
  have hT69 : TM o (T69 ) (U 0 2 0 (ρ ^ 2) ζ) := ((TM.sum 56 fun j hj => ((hT17 j).sc (co 0 j))).as (T69 ) rfl).cg rfl
  have hT70 : TM o (T70 ) (U 0 2 1 (ρ ^ 2) ζ) := ((TM.sum 56 fun j hj => ((hT18 j).sc (co 0 j))).as (T70 ) rfl).cg rfl
  have hT71 : TM o (T71 ) (U 0 2 2 (ρ ^ 2) ζ) := ((TM.sum 56 fun j hj => ((hT19 j).sc (co 0 j))).as (T71 ) rfl).cg rfl
  have hT72 := (hT68.add ((hT2.mul hT69).sc 4)).as (T72 ) rfl
  --> hT72 : TM o T72 (2 * U 0 1 0 (ρ ^ 2) ζ + CH + 4 * (ρ ^ 2 * U 0 2 0 (ρ ^ 2) ζ))
  have hT73 := ((hT0.mul hT70).sc 4).as (T73 ) rfl
  --> hT73 : TM o T73 (4 * (ρ * U 0 2 1 (ρ ^ 2) ζ))
  have hT74 := (hT68.add (hT71.sc 4)).as (T74 ) rfl
  --> hT74 : TM o T74 (2 * U 0 1 0 (ρ ^ 2) ζ + CH + 4 * U 0 2 2 (ρ ^ 2) ζ)
  have p2 := TM.psd hT72 hT73 hT74 hT26 hT26 hT68 H2
  --> p2 : PSD (2 * U 0 1 0 (ρ ^ 2) ζ + CH + 4 * (ρ ^ 2 * U 0 2 0 (ρ ^ 2) ζ)) (4 * (ρ * U 0 2 1 (ρ ^ 2) ζ)) (2 * U 0 1 0 (ρ ^ 2) ζ + CH + 4 * U 0 2 2 (ρ ^ 2) ζ) 0 0 (2 * U 0 1 0 (ρ ^ 2) ζ + CH)
  have hT75 := (hT55.sub (TM.cst o 0.001)).as (T75 ) rfl
  --> hT75 : TM o T75 (U 0 0 0 (ρ ^ 2) ζ - 1e-3)
  have hT76 := (hT57.sub (TM.sum 32 fun k hk => ((hT40 k).mul (hT40 k)))).as (T76 ) rfl
  --> hT76 : TM o T76 (k33 ρ ζ - ∑ j ∈ range 32, ut ρ ζ j * ut ρ ζ j)
  have p3 := TM.psd hT75 hT26 hT76 hT26 hT26 hT25 H3
  --> p3 : PSD (U 0 0 0 (ρ ^ 2) ζ - 1e-3) 0 (k33 ρ ζ - ∑ j ∈ range 32, ut ρ ζ j * ut ρ ζ j) 0 0 1
  have hT77 := (hT0.mul hT56).as (T77 ) rfl
  --> hT77 : TM o T77 (ρ * U 1 0 0 (ρ ^ 2) ζ)
  have hT78 : TM o (T78 ) (U 1 0 1 (ρ ^ 2) ζ) := ((TM.sum 56 fun j hj => ((hT13 j).sc (co 1 j))).as (T78 ) rfl).cg rfl
  have hT79 : TM o (T79 ) (U 2 0 0 (ρ ^ 2) ζ) := ((TM.sum 56 fun j hj => ((hT12 j).sc (co 2 j))).as (T79 ) rfl).cg rfl
  have hT80 : TM o (T80 ) (fB 1 (ρ ^ 2) ζ) := ((hT78.add hT79).as (T80 ) rfl).cg (by simp only [fB, Nat.reduceAdd] <;> ring)
  have hT81 := ((((hT34.sc (nd (cn c 0) 3)).add (hT35.sc (nd (cn c 1) 3))).add (hT36.sc (nd (cn c 2) 3))).add (hT37.sc (nd (cn c 3) 3))).as (T81 ) rfl
  --> hT81 : TM o T81 (nd (cn c 0) 3 * ((1 - s) * (1 - t)) + nd (cn c 1) 3 * (s * (1 - t)) + nd (cn c 2) 3 * ((1 - s) * t) + nd (cn c 3) 3 * (s * t))
  have hT82 := (hT55.sub hT81).as (T82 ) rfl
  --> hT82 : TM o T82 (U 0 0 0 (ρ ^ 2) ζ - (nd (cn c 0) 3 * ((1 - s) * (1 - t)) + nd (cn c 1) 3 * (s * (1 - t)) + nd (cn c 2) 3 * ((1 - s) * t) + nd (cn c 3) 3 * (s * t)))
  have hT83 := ((hT77.sub ((((hT34.sc (nd (cn c 0) 4)).add (hT35.sc (nd (cn c 1) 4))).add (hT36.sc (nd (cn c 2) 4))).add (hT37.sc (nd (cn c 3) 4)))).add ((((hT35.sc (nd (cn c 1) 3)).add (hT37.sc (nd (cn c 3) 3))).sub (hT30.mul hT81)).sc (nd (cn c 0) 2))).as (T83 ) rfl
  --> hT83 : TM o T83 (ρ * U 1 0 0 (ρ ^ 2) ζ - (nd (cn c 0) 4 * ((1 - s) * (1 - t)) + nd (cn c 1) 4 * (s * (1 - t)) + nd (cn c 2) 4 * ((1 - s) * t) + nd (cn c 3) 4 * (s * t)) + nd (cn c 0) 2 * (nd (cn c 1) 3 * (s * (1 - t)) + nd (cn c 3) 3 * (s * t) - s * (nd (cn c 0) 3 * ((1 - s) * (1 - t)) + nd (cn c 1) 3 * (s * (1 - t)) + nd (cn c 2) 3 * ((1 - s) * t) + nd (cn c 3) 3 * (s * t))))
  have hT84 := ((hT80.sub ((((hT34.sc (nd (cn c 0) 5)).add (hT35.sc (nd (cn c 1) 5))).add (hT36.sc (nd (cn c 2) 5))).add (hT37.sc (nd (cn c 3) 5)))).add ((((hT36.sc (nd (cn c 2) 3)).add (hT37.sc (nd (cn c 3) 3))).sub (hT31.mul hT81)).sc (nd (cn c 0) 2))).as (T84 ) rfl
  --> hT84 : TM o T84 (fB 1 (ρ ^ 2) ζ - (nd (cn c 0) 5 * ((1 - s) * (1 - t)) + nd (cn c 1) 5 * (s * (1 - t)) + nd (cn c 2) 5 * ((1 - s) * t) + nd (cn c 3) 5 * (s * t)) + nd (cn c 0) 2 * (nd (cn c 2) 3 * ((1 - s) * t) + nd (cn c 3) 3 * (s * t) - t * (nd (cn c 0) 3 * ((1 - s) * (1 - t)) + nd (cn c 1) 3 * (s * (1 - t)) + nd (cn c 2) 3 * ((1 - s) * t) + nd (cn c 3) 3 * (s * t))))
  have hT85 := (TM.cst o (4 * (dcv c))).as (T85 ) rfl
  --> hT85 : TM o T85 (4 * dcv c)
  have p4 := TM.psd hT82 hT26 hT82 hT83 hT84 hT85 H4
  refine ⟨p4.cg (by simp only [av_eq, cell_eq, node, cab]; and_intros <;> first | trivial | ring), p3.w0, p1, p2, p3.tt, fun hr => ?_⟩
  --> hr : ∀ n < 4, 0 < rn ρ ζ n
  --> ⊢ ∀ (Z : ℝ), 0 ≤ Z → Z ≤ Zm → PSD (k11 ρ ζ - ∑ k ∈ range 32, ur ρ ζ k * ur ρ ζ k) (k12 ρ ζ - ∑ k ∈ range 32, ur ρ ζ k * uz ρ ζ k) (k22 ρ ζ - ∑ k ∈ range 32, uz ρ ζ k * uz ρ ζ k) (m13 ρ ζ f g + ∑ n ∈ range 4, sb ρ ζ n * ρ) (m23 ρ ζ f g + ∑ n ∈ range 4, sb ρ ζ n * (ζ - zc n)) (m33 ρ ζ a f g + ∑ n ∈ range 4, sd ρ ζ n - Z * ∑ n ∈ range 4, yy ρ ζ n)
  have hT86 : TM o (T86 ) (U 1 2 2 (ρ ^ 2) ζ) := ((TM.sum 56 fun j hj => ((hT19 j).sc (co 1 j))).as (T86 ) rfl).cg rfl
  have hT87 : TM o (T87 ) (U 2 2 1 (ρ ^ 2) ζ) := ((TM.sum 56 fun j hj => ((hT18 j).sc (co 2 j))).as (T87 ) rfl).cg rfl
  have hT88 : TM o (T88 ) (U 1 3 4 (ρ ^ 2) ζ) := ((TM.sum 56 fun j hj => ((hT24 j).sc (co 1 j))).as (T88 ) rfl).cg rfl
  have hT89 : TM o (T89 ) (U 2 3 3 (ρ ^ 2) ζ) := ((TM.sum 56 fun j hj => ((hT23 j).sc (co 2 j))).as (T89 ) rfl).cg rfl
  have hT90 : TM o (T90 ) (U 1 2 0 (ρ ^ 2) ζ) := ((TM.sum 56 fun j hj => ((hT17 j).sc (co 1 j))).as (T90 ) rfl).cg rfl
  have hT91 : TM o (T91 ) (U 1 3 2 (ρ ^ 2) ζ) := ((TM.sum 56 fun j hj => ((hT22 j).sc (co 1 j))).as (T91 ) rfl).cg rfl
  have hT92 : TM o (T92 ) (U 2 3 1 (ρ ^ 2) ζ) := ((TM.sum 56 fun j hj => ((hT21 j).sc (co 2 j))).as (T92 ) rfl).cg rfl
  have hT93 : TM o (T93 ) (U 1 3 0 (ρ ^ 2) ζ) := ((TM.sum 56 fun j hj => ((hT20 j).sc (co 1 j))).as (T93 ) rfl).cg rfl
  have hT94 := ((((hT69.sc 4).add (hT90.sc 40)).add (hT91.sc 16)).add ((hT92.add (hT2.mul hT93)).sc 8)).as (T94 ) rfl
  --> hT94 : TM o T94 (4 * U 0 2 0 (ρ ^ 2) ζ + 40 * U 1 2 0 (ρ ^ 2) ζ + 16 * U 1 3 2 (ρ ^ 2) ζ + 8 * (U 2 3 1 (ρ ^ 2) ζ + ρ ^ 2 * U 1 3 0 (ρ ^ 2) ζ))
  have hT95 : TM o (T95 ) (lap ρ ζ) := ((((((((hT67.sc 6).add (hT71.sc 4)).add (hT58.sc 30)).add (hT86.sc 40)).add (hT87.sc 20)).add ((hT88.add hT89).sc 8)).add (hT2.mul hT94)).as (T95 ) rfl).cg (by simp only [lap, Nat.reduceAdd] <;> ring)
  have hT96 := (hT59.sub (TM.sum 32 fun k hk => ((hT42 k).mul (hT42 k)))).as (T96 ) rfl
  --> hT96 : TM o T96 (k11 ρ ζ - ∑ j ∈ range 32, ur ρ ζ j * ur ρ ζ j)
  have hT97 := (hT63.sub (TM.sum 32 fun k hk => ((hT42 k).mul (hT46 k)))).as (T97 ) rfl
  --> hT97 : TM o T97 (k12 ρ ζ - ∑ j ∈ range 32, ur ρ ζ j * uz ρ ζ j)
  have hT98 := (hT66.sub (TM.sum 32 fun k hk => ((hT46 k).mul (hT46 k)))).as (T98 ) rfl
  --> hT98 : TM o T98 (k22 ρ ζ - ∑ j ∈ range 32, uz ρ ζ j * uz ρ ζ j)
  have hT99 : TM o (T99 ) (U 3 0 0 (ρ ^ 2) ζ) := ((TM.sum 56 fun j hj => ((hT12 j).sc (co 3 j))).as (T99 ) rfl).cg rfl
  have hT100 : TM o (T100 ) (m13 ρ ζ f g) := (((hT0.mul hT99).sub (TM.sum 32 fun k hk => ((hT42 k).mul (hT54 k)))).as (T100 ) rfl).cg rfl
  have hT101 : TM o (T101 ) (U 3 0 1 (ρ ^ 2) ζ) := ((TM.sum 56 fun j hj => ((hT13 j).sc (co 3 j))).as (T101 ) rfl).cg rfl
  have hT102 : TM o (T102 ) (U 4 0 0 (ρ ^ 2) ζ) := ((TM.sum 56 fun j hj => ((hT12 j).sc (co 4 j))).as (T102 ) rfl).cg rfl
  have hT103 : TM o (T103 ) (fB 3 (ρ ^ 2) ζ) := ((hT101.add hT102).as (T103 ) rfl).cg (by simp only [fB, Nat.reduceAdd] <;> ring)
  have hT104 : TM o (T104 ) (m23 ρ ζ f g) := ((hT103.sub (TM.sum 32 fun k hk => ((hT46 k).mul (hT54 k)))).as (T104 ) rfl).cg rfl
  have hT105 : TM o (T105 ) (a) := (((((hT34.sc (nd (cn c 0) 9)).add (hT35.sc (nd (cn c 1) 9))).add (hT36.sc (nd (cn c 2) 9))).add (hT37.sc (nd (cn c 3) 9))).as (T105 ) rfl).cg (by simp only [ha, av_eq, cell_eq, node]; /-> ⊢ (1 - s) * (1 - t) * nd (cn c 0) 9 + s * (1 - t) * nd (cn c 1) 9 + (1 - s) * t * nd (cn c 2) 9 + s * t * nd (cn c 3) 9 = nd (cn c 0) 9 * ((1 - s) * (1 - t)) + nd (cn c 1) 9 * (s * (1 - t)) + nd (cn c 2) 9 * ((1 - s) * t) + nd (cn c 3) 9 * (s * t) -/ ring)
  have hT106 : TM o (T106 ) (U 3 1 0 (ρ ^ 2) ζ) := ((TM.sum 56 fun j hj => ((hT14 j).sc (co 3 j))).as (T106 ) rfl).cg rfl
  have hT107 : TM o (T107 ) (U 3 1 2 (ρ ^ 2) ζ) := ((TM.sum 56 fun j hj => ((hT16 j).sc (co 3 j))).as (T107 ) rfl).cg rfl
  have hT108 : TM o (T108 ) (U 4 1 1 (ρ ^ 2) ζ) := ((TM.sum 56 fun j hj => ((hT15 j).sc (co 4 j))).as (T108 ) rfl).cg rfl
  have hT109 : TM o (T109 ) (m33 ρ ζ a f g) := ((((((hT105.sub (TM.sum 32 fun k hk => ((hT47 k).mul (hT47 k)))).sc 9).sub (hT95.sc 0.25)).add ((hT99.sc 3).add ((((hT2.mul hT106).add hT107).add hT108).sc 2))).sub (TM.sum 32 fun k hk => ((hT54 k).mul (hT54 k)))).as (T109 ) rfl).cg (by simp only [m33, fD, Nat.reduceAdd] <;> ring)
  obtain ⟨sn, s0, s1, s2⟩ := sn_ex (fun n => 2 * Dn n < t0 n) hr
  --> sn : ℕ → ℝ;  s0 : ∀ n < 4, 0 < sn n;  s1 : ∀ (n : ℕ), 2 * Dn n < t0 n → sn n = 1
  --> s2 : ∀ (n : ℕ), ¬2 * Dn n < t0 n → sn n = rn ρ ζ n
  obtain ⟨σ, eσ⟩ : ∃ σ, σ = sn 0 * sn 1 * sn 2 * sn 3 := ⟨_, rfl⟩
  have hT112 (n : ℕ) (hn : n < 4) (hf : 2 * Dn n < t0 n) : TM o (T112 n) (1 / rn ρ ζ n) := ((TM.R hf (hD n) (hT5 n) (hT6 n) (hT7 n) (hT8 n)).as (T112 n) rfl).cg rfl
  have hT113 (n : ℕ) (hn : n < 4) : TM o (T113 n) (ρ * (1 / rn ρ ζ n)) := TM.as (TM.ite (2 * Dn n < t0 n) (fun hf => (hT0.mul (hT112 n hn hf))) fun hf => (TM.err o (rn_e ρ ζ n).1)) (T113 n) (by exact rfl)
  have hT114 (n : ℕ) (hn : n < 4) : TM o (T114 n) ((ζ - zc n) * (1 / rn ρ ζ n)) := TM.as (TM.ite (2 * Dn n < t0 n) (fun hf => ((hT4 n).mul (hT112 n hn hf))) fun hf => (TM.err o (rn_e ρ ζ n).2)) (T114 n) (by exact rfl)
  have hT115 (n : ℕ) (hn : n < 4) : TM o (T115 n) (rn ρ ζ n) := (((hT0.mul (hT113 n hn)).add ((hT4 n).mul (hT114 n hn))).as (T115 n) rfl).cg (rn_eq ρ ζ n)
  have hT116 (n : ℕ) (hn : n < 4) : TM o (T116 n) (sn n) := TM.as (TM.ite (2 * Dn n < t0 n) (fun hf => (hT25.cg (s1 n hf))) fun hf => ((hT115 n hn).cg (s2 n hf))) (T116 n) (by exact rfl)
  have hT117 (n : ℕ) (hn : n < 4) : TM o (T117 n) (sn n / rn ρ ζ n) := TM.as (TM.ite (2 * Dn n < t0 n) (fun hf => ((hT112 n hn hf).cg (by rw [s1 n hf]))) fun hf => (hT25.cg (by rw [s2 n hf, div_self (hr n hn).ne']))) (T117 n) (by exact rfl)
  have hT118 := fun (n : ℕ) (hn : n < 4) => ((hT117 n hn).mul (hT116 ((n + 1) % 4) (Nat.mod_lt _ four_pos))).as (T118 n) rfl
  --> hT118 : ∀ n < 4, TM o (T118 n) (sn n / rn ρ ζ n * sn ((n + 1) % 4))
  have hT119 := fun (n : ℕ) (hn : n < 4) => ((hT118 n hn).mul (hT116 ((n + 2) % 4) (Nat.mod_lt _ four_pos))).as (T119 n) rfl
  --> hT119 : ∀ n < 4, TM o (T119 n) (sn n / rn ρ ζ n * sn ((n + 1) % 4) * sn ((n + 2) % 4))
  have hT120 (n : ℕ) (hn : n < 4) : TM o (T120 n) (σ / rn ρ ζ n) := (((hT119 n hn).mul (hT116 ((n + 3) % 4) (Nat.mod_lt _ four_pos))).as (T120 n) rfl).cg (ta_eq eσ hn _)
  have hT121 := ((hT116 0 (by decide)).mul (hT116 1 (by decide))).as (T121 ) rfl
  --> hT121 : TM o T121 (sn 0 * sn 1)
  have hT122 := (hT121.mul (hT116 2 (by decide))).as (T122 ) rfl
  --> hT122 : TM o T122 (sn 0 * sn 1 * sn 2)
  have hT123 : TM o (T123 ) (σ) := ((hT122.mul (hT116 3 (by decide))).as (T123 ) rfl).cg eσ
  have hT124 : TM o (T124 ) (σ ^ 2) := ((hT123.mul hT123).as (T124 ) rfl).cg (by ring)
  have hT125 := fun (n : ℕ) (hn : n < 4) => ((hT12 n).sc (Gn n)).as (T125 n) rfl
  --> hT125 : ∀ n < 4, TM o (T125 n) (Gn n * (G n 0 (ρ ^ 2 + (ζ - zc n) ^ 2) * (ζ - zc n) ^ 0))
  have hT126 := fun (n : ℕ) (hn : n < 4) => ((hT14 n).sc (Gn n)).as (T126 n) rfl
  --> hT126 : ∀ n < 4, TM o (T126 n) (Gn n * (G n 1 (ρ ^ 2 + (ζ - zc n) ^ 2) * (ζ - zc n) ^ 0))
  have hT127 := fun (n : ℕ) (hn : n < 4) => (hT123.add ((hT120 n hn).sc 0.001)).as (T127 n) rfl
  --> hT127 : ∀ n < 4, TM o (T127 n) (σ + 1e-3 * (σ / rn ρ ζ n))
  have hT128 := fun (n : ℕ) (hn : n < 4) => ((hT125 n hn).mul (hT127 n hn)).as (T128 n) rfl
  --> hT128 : ∀ n < 4, TM o (T128 n) (Gn n * (G n 0 (ρ ^ 2 + (ζ - zc n) ^ 2) * (ζ - zc n) ^ 0) * (σ + 1e-3 * (σ / rn ρ ζ n)))
  have hT129 (n : ℕ) (hn : n < 4) : TM o (T129 n) (σ * (sb ρ ζ n * ρ)) := (((hT128 n hn).mul (hT113 n hn)).as (T129 n) rfl).cg (by simp only [sb, Nat.reduceAdd] <;> ring)
  have hT130 (n : ℕ) (hn : n < 4) : TM o (T130 n) (σ * (sb ρ ζ n * (ζ - zc n))) := (((hT128 n hn).mul (hT114 n hn)).as (T130 n) rfl).cg (by simp only [sb, Nat.reduceAdd] <;> ring)
  have hT131 := fun (n : ℕ) (hn : n < 4) => ((hT115 n hn).add (TM.cst o 0.001)).as (T131 n) rfl
  --> hT131 : ∀ n < 4, TM o (T131 n) (rn ρ ζ n + 1e-3)
  have hT132 := fun (n : ℕ) (hn : n < 4) => ((hT126 n hn).mul (hT131 n hn)).as (T132 n) rfl
  --> hT132 : ∀ n < 4, TM o (T132 n) (Gn n * (G n 1 (ρ ^ 2 + (ζ - zc n) ^ 2) * (ζ - zc n) ^ 0) * (rn ρ ζ n + 1e-3))
  have hT133 := fun (n : ℕ) (hn : n < 4) => ((hT123.sc 2).add ((hT120 n hn).sc 0.001)).as (T133 n) rfl
  --> hT133 : ∀ n < 4, TM o (T133 n) (2 * σ + 1e-3 * (σ / rn ρ ζ n))
  have hT134 := fun (n : ℕ) (hn : n < 4) => ((hT125 n hn).mul (hT133 n hn)).as (T134 n) rfl
  --> hT134 : ∀ n < 4, TM o (T134 n) (Gn n * (G n 0 (ρ ^ 2 + (ζ - zc n) ^ 2) * (ζ - zc n) ^ 0) * (2 * σ + 1e-3 * (σ / rn ρ ζ n)))
  have hT135 (n : ℕ) (hn : n < 4) : TM o (T135 n) (σ ^ 2 * sd ρ ζ n) := (((((hT132 n hn).mul hT124).sc 2).add ((hT134 n hn).mul (hT120 n hn))).as (T135 n) rfl).cg (by simp only [sd, Nat.reduceAdd] <;> ring)
  have hT136 := fun (n : ℕ) (hn : n < 4) => ((hT77.mul (hT113 n hn)).add (hT80.mul (hT114 n hn))).as (T136 n) rfl
  --> hT136 : ∀ n < 4, TM o (T136 n) (ρ * U 1 0 0 (ρ ^ 2) ζ * (ρ * (1 / rn ρ ζ n)) + fB 1 (ρ ^ 2) ζ * ((ζ - zc n) * (1 / rn ρ ζ n)))
  have hT137 := fun (n : ℕ) (hn : n < 4) => ((hT55.mul hT123).add ((hT136 n hn).mul (hT120 n hn))).as (T137 n) rfl
  --> hT137 : ∀ n < 4, TM o (T137 n) (U 0 0 0 (ρ ^ 2) ζ * σ + (ρ * U 1 0 0 (ρ ^ 2) ζ * (ρ * (1 / rn ρ ζ n)) + fB 1 (ρ ^ 2) ζ * ((ζ - zc n) * (1 / rn ρ ζ n))) * (σ / rn ρ ζ n))
  have hT138 (n : ℕ) (hn : n < 4) : TM o (T138 n) (σ ^ 2 * yy ρ ζ n) := ((((hT137 n hn).mul (hT120 n hn)).sc (qz n)).as (T138 n) rfl).cg (by simp only [yy, Nat.reduceAdd] <;> ring)
  have hT139 := ((hT123.mul hT100).add ((TM.sum 4 fun n hn => (hT129 n hn)).cg (mul_sum _ _ _))).as (T139 ) rfl
  --> hT139 : TM o T139 (σ * m13 ρ ζ f g + σ * ∑ i ∈ range 4, sb ρ ζ i * ρ)
  have hT140 := ((hT123.mul hT104).add ((TM.sum 4 fun n hn => (hT130 n hn)).cg (mul_sum _ _ _))).as (T140 ) rfl
  --> hT140 : TM o T140 (σ * m23 ρ ζ f g + σ * ∑ i ∈ range 4, sb ρ ζ i * (ζ - zc i))
  have hT141 := ((hT124.mul hT109).add ((TM.sum 4 fun n hn => (hT135 n hn)).cg (mul_sum _ _ _))).as (T141 ) rfl
  --> hT141 : TM o T141 (σ ^ 2 * m33 ρ ζ a f g + σ ^ 2 * ∑ i ∈ range 4, sd ρ ζ i)
  have p5 := TM.psd hT96 hT97 hT98 hT139 hT140 hT141 H5
  --> p5 : PSD (k11 ρ ζ - ∑ j ∈ range 32, ur ρ ζ j * ur ρ ζ j) (k12 ρ ζ - ∑ j ∈ range 32, ur ρ ζ j * uz ρ ζ j) (k22 ρ ζ - ∑ j ∈ range 32, uz ρ ζ j * uz ρ ζ j) (σ * m13 ρ ζ f g + σ * ∑ i ∈ range 4, sb ρ ζ i * ρ) (σ * m23 ρ ζ f g + σ * ∑ i ∈ range 4, sb ρ ζ i * (ζ - zc i)) (σ ^ 2 * m33 ρ ζ a f g + σ ^ 2 * ∑ i ∈ range 4, sd ρ ζ i)
  have hT142 := (hT141.sub (((TM.sum 4 fun n hn => (hT138 n hn)).cg (mul_sum _ _ _)).sc (Zm))).as (T142 ) rfl
  --> hT142 : TM o T142 (σ ^ 2 * m33 ρ ζ a f g + σ ^ 2 * ∑ i ∈ range 4, sd ρ ζ i - Zm * (σ ^ 2 * ∑ i ∈ range 4, yy ρ ζ i))
  have p6 := TM.psd hT96 hT97 hT98 hT139 hT140 hT142 H6
  --> p6 : PSD (k11 ρ ζ - ∑ j ∈ range 32, ur ρ ζ j * ur ρ ζ j) (k12 ρ ζ - ∑ j ∈ range 32, ur ρ ζ j * uz ρ ζ j) (k22 ρ ζ - ∑ j ∈ range 32, uz ρ ζ j * uz ρ ζ j) (σ * m13 ρ ζ f g + σ * ∑ i ∈ range 4, sb ρ ζ i * ρ) (σ * m23 ρ ζ f g + σ * ∑ i ∈ range 4, sb ρ ζ i * (ζ - zc i)) (σ ^ 2 * m33 ρ ζ a f g + σ ^ 2 * ∑ i ∈ range 4, sd ρ ζ i - Zm * (σ ^ 2 * ∑ i ∈ range 4, yy ρ ζ i))
  exact PSD.fin (by rw [eσ]; exact mul_pos (mul_pos (mul_pos (s0 0 (by decide)) (s0 1 (by decide))) (s0 2 (by decide))) (s0 3 (by decide))) p5 p6
end BB
end

noncomputable section
namespace BB
open Finset Real Numerics
@[fun_prop] lemma G_sm (j k) : Sm (G j k) := contDiff_infty.2 fun n => by
  --> ⊢ ContDiff ℝ (↑n) (G j k)
  induction n generalizing k with
  --> ⊢ ContDiff ℝ (↑0) (G j k)
  | zero => exact contDiff_zero.2 (continuous_iff_continuousAt.2 fun t => (G_d j k t).continuousAt)
  | succ n ih =>
    --> ih : ∀ (k : ℕ), ContDiff ℝ (↑n) (G j k)  ⊢ ContDiff ℝ (↑(n + 1)) (G j k)
    push_cast
    --> ⊢ ContDiff ℝ (↑n + 1) (G j k)
    exact contDiff_succ_iff_deriv.2 ⟨fun t => (G_d j k t).differentiableAt, by simp, by rw [show deriv (G j k) = G j (k + 1) from funext fun t => (G_d j k t).deriv]; /-> ⊢ ContDiff ℝ (↑n) (G j (k + 1)) -/ exact ih _⟩
def PS (y : Space) : ℝ := y 0 ^ 2 + y 1 ^ 2
def UU (c k a : ℕ) (y : Space) : ℝ := U c k a (PS y) (y 2)
def HH (m : ℕ) (δ : ℝ) (y : Space) : ℝ := Complex.reCLM (Complex.exp (δ * Complex.I) * (y 0 • (1 : ℂ) + y 1 • Complex.I) ^ m)
def GG (n : ℕ) (y : Space) : ℝ := Gn n * G n 0 (PS y + (y 2 - zc n) ^ 2)
@[fun_prop] lemma PS_sm : Sm PS := by unfold PS; /-> ⊢ ContDiff ℝ ↑⊤ fun y => y.ofLp 0 ^ 2 + y.ofLp 1 ^ 2 -/ fun_prop
@[fun_prop] lemma UU_sm (c k a) : Sm (UU c k a) := by unfold UU U; /-> ⊢ ContDiff ℝ ↑⊤ fun y => ∑ j ∈ range 56, co c j * (G j k (PS y + (y.ofLp 2 - zc j) ^ 2) * (y.ofLp 2 - zc j) ^ a) -/ fun_prop
@[fun_prop] lemma HH_sm (m δ) : Sm (HH m δ) := Complex.reCLM.contDiff.comp (by fun_prop)
lemma GG_sm (n) : Sm (GG n) := by unfold GG; /-> ⊢ ContDiff ℝ ↑⊤ fun y => Gn n * G n 0 (PS y + (y.ofLp 2 - zc n) ^ 2) -/ fun_prop
section
variable (v y : Space) {f g : Space → ℝ}
lemma hasDt (h : Sm f) (t : ℝ) : HasDerivAt (fun t : ℝ => f (y + t • v)) (Dv v f (y + t • v)) t :=
  ((h.differentiable (by simp) _).hasFDerivAt.comp_hasDerivAt t (((hasDerivAt_id' t).smul_const v).const_add y)).congr_deriv (by rw [Dv_fd h, one_smul])
lemma hco (i) : HasDerivAt (fun t : ℝ => (y + t • v) i) (v i) 0 := (((hasDerivAt_id' (0:ℝ)).mul_const (v i)).const_add (y i)).congr_deriv (one_mul _)
lemma hPS : HasDerivAt (fun t : ℝ => PS (y + t • v)) (2 * (y 0 * v 0 + y 1 * v 1)) 0 := (((hco v y 0).fun_pow 2).fun_add ((hco v y 1).fun_pow 2)).congr_deriv (by simp; /-> ⊢ 2 * y.ofLp 0 * v.ofLp 0 + 2 * y.ofLp 1 * v.ofLp 1 = 2 * (y.ofLp 0 * v.ofLp 0 + y.ofLp 1 * v.ofLp 1) -/ ring)
lemma D_mul (h : Sm f) (k : Sm g) : Dv v (fun x => f x * g x) = fun x => Dv v f x * g x + f x * Dv v g x := funext (Dv_mul h k v)
lemma D_add (h : Sm f) (k : Sm g) : Dv v (fun x => f x + g x) = fun x => Dv v f x + Dv v g x := funext (Dv_add h k v)
lemma D_c (c : ℝ) : Dv v (fun _ => c) = fun _ => 0 := by funext x; /-> x : Space  ⊢ Dv v (fun x => c) x = 0 -/ simp [Dv]
lemma D_co (i) : Dv v (fun y : Space => y i) = fun _ => v i := funext fun y => (hco v y i).deriv
lemma D_PS : Dv v PS = fun y => 2 * (y 0 * v 0 + y 1 * v 1) := funext fun y => (hPS v y).deriv
lemma hG (j k) : HasDerivAt (fun t : ℝ => G j k (PS (y + t • v) + ((y + t • v) 2 - zc j) ^ 2)) (G j (k + 1) (PS y + (y 2 - zc j) ^ 2) * (2 * (y 0 * v 0 + y 1 * v 1 + (y 2 - zc j) * v 2))) 0 :=
  ((G_d j k _).comp 0 ((hPS v y).fun_add (((hco v y 2).sub_const (zc j)).fun_pow 2))).congr_deriv (by simp only [zero_smul, add_zero]; push_cast; /-> ⊢ G j (k + 1) (PS y + (y.ofLp 2 - zc j) ^ 2) * (2 * (y.ofLp 0 * v.ofLp 0 + y.ofLp 1 * v.ofLp 1) + 2 * (y.ofLp 2 - zc j) ^ 1 * v.ofLp 2) = G j (k + 1) (PS y + (y.ofLp 2 - zc j) ^ 2) * (2 * (y.ofLp 0 * v.ofLp 0 + y.ofLp 1 * v.ofLp 1 + (y.ofLp 2 - zc j) * v.ofLp 2)) -/ ring)
lemma D_UU (c k a) : Dv v (UU c k a) = fun y => 2 * (y 0 * v 0 + y 1 * v 1) * UU c (k + 1) a y + v 2 * (2 * UU c (k + 1) (a + 1) y + a * UU c k (a - 1) y) := funext fun y => by
  --> ⊢ Dv v (UU c k a) y = 2 * (y.ofLp 0 * v.ofLp 0 + y.ofLp 1 * v.ofLp 1) * UU c (k + 1) a y + v.ofLp 2 * (2 * UU c (k + 1) (a + 1) y + ↑a * UU c k (a - 1) y)
  refine (HasDerivAt.fun_sum (u := range 56) fun j _ => ((hG v y j k).fun_mul (((hco v y 2).sub_const (zc j)).fun_pow a)).const_mul (co c j)).deriv.trans ?_
  --> ⊢ ∑ i ∈ range 56, co c i * (G i (k + 1) (PS y + (y.ofLp 2 - zc i) ^ 2) * (2 * (y.ofLp 0 * v.ofLp 0 + y.ofLp 1 * v.ofLp 1 + (y.ofLp 2 - zc i) * v.ofLp 2)) * ((y + 0 • v).ofLp 2 - zc i) ^ a + G i k (PS (y + 0 • v) + ((y + 0 • v).ofLp 2 - zc i) ^ 2) * (↑a * ((y + 0 • v).ofLp 2 - zc i) ^ (a - 1) * v.ofLp 2)) = …
  simp only [UU, U, mul_sum, ← sum_add_distrib, zero_smul, add_zero]
  exact sum_congr rfl fun j _ => by ring
lemma D_GG (n) : Dv v (GG n) y = Gn n * (G n 1 (PS y + (y 2 - zc n) ^ 2) * (2 * (y 0 * v 0 + y 1 * v 1 + (y 2 - zc n) * v 2))) := ((hG v y n 0).const_mul (Gn n)).deriv
lemma D_HH (m δ) : Dv v (HH m δ) = fun y => m * (HH (m - 1) δ y * v 0 + HH (m - 1) (δ + π / 2) y * v 1) := funext fun y => by
  --> ⊢ Dv v (HH m δ) y = ↑m * (HH (m - 1) δ y * v.ofLp 0 + HH (m - 1) (δ + π / 2) y * v.ofLp 1)
  refine (Complex.reCLM.hasFDerivAt.comp_hasDerivAt 0 (((((hco v y 0).smul_const (1 : ℂ)).fun_add ((hco v y 1).smul_const Complex.I)).fun_pow m).const_mul (Complex.exp (δ * Complex.I)))).deriv.trans ?_
  --> ⊢ Complex.reCLM (Complex.exp (↑δ * Complex.I) * (↑m * ((y + 0 • v).ofLp 0 • 1 + (y + 0 • v).ofLp 1 • Complex.I) ^ (m - 1) * (v.ofLp 0 • 1 + v.ofLp 1 • Complex.I))) = …
  simp only [HH, zero_smul, add_zero]
  --> ⊢ Complex.reCLM (Complex.exp (↑δ * Complex.I) * (↑m * (y.ofLp 0 • 1 + y.ofLp 1 • Complex.I) ^ (m - 1) * …)) = ↑m * (Complex.reCLM (Complex.exp (↑δ * Complex.I) * (y.ofLp 0 • 1 + y.ofLp 1 • Complex.I) ^ (m - 1)) * v.ofLp 0 + Complex.reCLM (Complex.exp (↑(δ + π / 2) * Complex.I) * (y.ofLp 0 • 1 + y.ofLp 1 • Complex.I) ^ (m - 1)) * v.ofLp 1)
  generalize (y 0 • (1 : ℂ) + y 1 • Complex.I) ^ (m - 1) = z
  --> z : ℂ
  --> ⊢ Complex.reCLM (Complex.exp (↑δ * Complex.I) * (↑m * z * …)) = ↑m * (Complex.reCLM (Complex.exp (↑δ * Complex.I) * z) * v.ofLp 0 + Complex.reCLM (… * z) * v.ofLp 1)
  simp only [Complex.reCLM_apply, Complex.mul_re, Complex.exp_ofReal_mul_I_re, Complex.exp_ofReal_mul_I_im, cos_add_pi_div_two, sin_add_pi_div_two]
  --> ⊢ cos δ * (((↑m).re * z.re - (↑m).im * z.im) * ….re - (↑m * z).im * (v.ofLp 0 • 1 + v.ofLp 1 • Complex.I).im) - sin δ * (↑m * z * (v.ofLp 0 • 1 + v.ofLp 1 • Complex.I)).im = ↑m * ((cos δ * z.re - sin δ * z.im) * v.ofLp 0 + (-sin δ * z.re - cos δ * z.im) * v.ofLp 1)
  simp; /-> ⊢ cos δ * (↑m * z.re * v.ofLp 0 - ↑m * z.im * v.ofLp 1) - sin δ * (↑m * z.re * v.ofLp 1 + ↑m * z.im * v.ofLp 0) = ↑m * (… + (-(sin δ * z.re) - cos δ * z.im) * v.ofLp 1) -/ ring
end
lemma e3a (k i) : e3 k i = if i = k then 1 else 0 := by simp [e3]
def VV (c : ℕ) : VF := ![fun y => y 0 * UU c 0 0 y, fun y => y 1 * UU c 0 0 y, fun y => UU c 0 1 y + UU (c + 1) 0 0 y]
@[fun_prop] lemma VV_sm (c k) : Sm (VV c k) := by fin_cases k <;> dsimp [VV] <;> fun_prop
lemma VV_e (c) : VV c 0 = (fun y => y 0 * UU c 0 0 y) ∧ VV c 1 = (fun y => y 1 * UU c 0 0 y) ∧ VV c 2 = fun y => UU c 0 1 y + UU (c + 1) 0 0 y := ⟨rfl, rfl, rfl⟩
macro "dvs" : tactic => `(tactic| simp (disch := fun_prop) only [dvg, grad, KV, Fin.sum_univ_three, VV_e, D_mul, D_add, D_c, D_co, D_PS, D_UU, D_HH, e3a, Fin.reduceEq, if_true, if_false, mul_zero, zero_mul, add_zero, zero_add, mul_one, one_mul, Nat.reduceAdd, Nat.reduceSub, Nat.cast_zero, Nat.cast_one, Nat.cast_ofNat])
lemma dvg_VV (c) : dvg (VV c) = fun y => 3 * UU c 0 0 y + 2 * (PS y * UU c 1 0 y + UU c 1 2 y + UU (c + 1) 1 1 y) := by funext y; dvs; unfold PS; /-> y : Space  ⊢ UU c 0 0 y + y.ofLp 0 * (2 * y.ofLp 0 * UU c 1 0 y) + (UU c 0 0 y + y.ofLp 1 * (2 * y.ofLp 1 * UU c 1 0 y)) + (2 * UU c 1 2 y + UU c 0 0 y + 2 * UU (c + 1) 1 1 y) = 3 * UU c 0 0 y + 2 * ((y.ofLp 0 ^ 2 + y.ofLp 1 ^ 2) * UU c 1 0 y + UU c 1 2 y + UU (c + 1) 1 1 y) -/ ring
def uu (k : ℕ) (δ : ℝ) : VF := fun i y => HH (mkn k) δ y * VV (3 * k + 5) i y + UU (3 * k + 7) 0 0 y * Dv (e3 i) (HH (mkn k) δ) y
lemma uu_sm (k δ i) : Sm (uu k δ i) := ((HH_sm _ _).mul (VV_sm _ _)).add ((UU_sm _ _ _).mul (Dv_sm (HH_sm _ _) _))
lemma zq (n : Fin 4) : zn n = zc n ∧ qn n = qz n := by fin_cases n <;> simp [zn, zc, qn, qz]
lemma ax_pt (z θ) : ax z = pt 0 z θ := by simp [ax, pt]
section
variable (ρ ζ θ : ℝ) (p : Fin 3 → ℝ)
lemma PS_pt : PS (pt ρ ζ θ) = ρ ^ 2 := by simp only [PS, pt0, pt1]; /-> ⊢ (ρ * cos θ) ^ 2 + (ρ * sin θ) ^ 2 = ρ ^ 2 -/ linear_combination ρ ^ 2 * sin_sq_add_cos_sq θ
lemma UU_pt (c k a) : UU c k a (pt ρ ζ θ) = U c k a (ρ ^ 2) ζ := by rw [UU, PS_pt, pt2]
lemma HH_pt (m δ) : HH m δ (pt ρ ζ θ) = ρ ^ m * cos (m * θ + δ) := by
  have : (ρ * cos θ) • (1 : ℂ) + (ρ * sin θ) • Complex.I = ρ * Complex.exp (θ * Complex.I) := by simp [Complex.exp_mul_I]; /-> ⊢ ↑ρ * Complex.cos ↑θ + ↑ρ * Complex.sin ↑θ * Complex.I = ↑ρ * (Complex.cos ↑θ + Complex.sin ↑θ * Complex.I) -/ ring
  rw [HH, pt0, pt1, this, ← Complex.exp_ofReal_mul_I_re, ← Complex.re_ofReal_mul, Complex.reCLM_apply]
  --> ⊢ (Complex.exp (↑δ * Complex.I) * (↑ρ * Complex.exp (↑θ * Complex.I)) ^ m).re = (↑(ρ ^ m) * Complex.exp (↑(↑m * θ + δ) * Complex.I)).re
  congr 1; push_cast; rw [add_mul, Complex.exp_add, mul_assoc (m : ℂ), Complex.exp_nat_mul]; /-> ⊢ Complex.exp (↑δ * Complex.I) * … = ↑ρ ^ m * (Complex.exp (↑θ * Complex.I) ^ m * Complex.exp (↑δ * Complex.I)) -/ ring
def pR : ℝ := p 0 * cos θ + p 1 * sin θ
def pT : ℝ := p 1 * cos θ - p 0 * sin θ
lemma lap_eq : dvg (grad (UU 0 0 0)) (pt ρ ζ θ) + dvg (grad (dvg (VV 1))) (pt ρ ζ θ) = lap ρ ζ := by
  simp only [lap, ← UU_pt ρ ζ θ]
  --> ⊢ … = 6 * UU 0 1 0 (pt ρ ζ θ) + 4 * (ρ ^ 2 * UU 0 2 0 (pt ρ ζ θ) + UU 0 2 2 (pt ρ ζ θ)) + 30 * UU 1 1 0 (pt ρ ζ θ) + 40 * (ρ ^ 2 * UU 1 2 0 (pt ρ ζ θ) + UU 1 2 2 (pt ρ ζ θ)) + 8 * (ρ ^ 4 * UU 1 3 0 (pt ρ ζ θ) + 2 * ρ ^ 2 * UU 1 3 2 (pt ρ ζ θ) + UU 1 3 4 (pt ρ ζ θ)) + 20 * UU 2 2 1 (pt ρ ζ θ) + 8 * (ρ ^ 2 * UU 2 3 1 (pt ρ ζ θ) + UU 2 3 3 (pt ρ ζ θ))
  rw [dvg_VV, show ρ ^ 4 = (ρ ^ 2) ^ 2 by ring, ← PS_pt ρ ζ θ]
  dvs; unfold PS; ring
lemma KV_eq : UU 0 0 0 (pt ρ ζ θ) * (∑ k, p k ^ 2 / 2) + KV (VV 1) (pt ρ ζ θ) p = k11 ρ ζ * pR θ p ^ 2 + 2 * k12 ρ ζ * pR θ p * p 2 + k22 ρ ζ * p 2 ^ 2 + k33 ρ ζ * pT θ p ^ 2 := by
  dvs
  linear_combination (norm := (simp only [UU_pt, pt0, pt1, k11, k12, k22, k33, pR, pT]; ring1)) -(k33 ρ ζ * (p 0 ^ 2 + p 1 ^ 2)) * sin_sq_add_cos_sq θ
lemma uu_dot (k δ) : ∑ i, uu k δ i (pt ρ ζ θ) * p i = cos (mkn k * θ + δ) * (ur ρ ζ k * pR θ p + uz ρ ζ k * p 2) - sin (mkn k * θ + δ) * (ut ρ ζ k * pT θ p) := by
  unfold uu ur uz ut fB pR pT; dvs
  simp only [UU_pt, HH_pt, pt0, pt1, ← add_assoc _ δ, cos_add_pi_div_two]
  rcases mkn k with _ | m
  · push_cast; ring
  --> m : ℕ  ⊢ (long)
  rw [show (↑(m + 1) : ℝ) * θ + δ = m * θ + δ + θ by push_cast; ring, cos_add _ θ, sin_add _ θ, Nat.add_sub_cancel]
  linear_combination -(U (3 * k + 7) 0 0 (ρ ^ 2) ζ * (↑(m + 1) : ℝ) * ρ ^ m * (cos (m * θ + δ) * p 0 - sin (m * θ + δ) * p 1)) * sin_sq_add_cos_sq θ
lemma uu_div (k δ) : dvg (uu k δ) (pt ρ ζ θ) = cos (mkn k * θ + δ) * ud ρ ζ k := by
  unfold uu ud fD; dvs
  simp only [UU_pt, HH_pt, pt0, pt1, ← add_assoc _ _ (π / 2), cos_add_pi_div_two, sin_add_pi_div_two]
  have e (m : ℕ) : m * ρ ^ (m - 1) * ρ * (cos ((m - 1 : ℕ) * θ + δ) * cos θ - sin ((m - 1 : ℕ) * θ + δ) * sin θ) = m * ρ ^ m * cos (m * θ + δ) := by
    rcases m with _ | m
    --> ⊢ ↑0 * ρ ^ (0 - 1) * ρ * (cos (↑(0 - 1) * θ + δ) * cos θ - sin (↑(0 - 1) * θ + δ) * sin θ) = ↑0 * ρ ^ 0 * cos (↑0 * θ + δ)
    · simp
    --> ⊢ ↑(m + 1) * ρ ^ (m + 1 - 1) * ρ * (cos (↑(m + 1 - 1) * θ + δ) * cos θ - sin (↑(m + 1 - 1) * θ + δ) * sin θ) = ↑(m + 1) * ρ ^ (m + 1) * cos (↑(m + 1) * θ + δ)
    rw [← cos_add, Nat.add_sub_cancel]; push_cast; /-> ⊢ (↑m + 1) * ρ ^ m * ρ * cos (↑m * θ + δ + θ) = (↑m + 1) * ρ ^ (m + 1) * cos ((↑m + 1) * θ + δ) -/ ring_nf
  linear_combination (U (3 * k + 5) 0 0 (ρ ^ 2) ζ + 2 * U (3 * k + 7) 1 0 (ρ ^ 2) ζ) * e (mkn k) + ρ ^ mkn k * cos (mkn k * θ + δ) * 2 * ρ ^ 2 * U (3 * k + 5) 1 0 (ρ ^ 2) ζ * sin_sq_add_cos_sq θ
lemma sub_ax (n : Fin 4) : pt ρ ζ θ - ax (zn n) = pt ρ (ζ - zc n) θ := by rw [ax_pt _ θ, pt_sub, sub_zero, (zq n).1]
lemma pt_rn (n) : ‖pt ρ (ζ - zc n) θ‖ = rn ρ ζ n := pt_n _ _ _
lemma VV_pt (c) : vec (VV c) (pt ρ ζ θ) = pt (ρ * U c 0 0 (ρ ^ 2) ζ) (fB c (ρ ^ 2) ζ) θ := by
  ext k; /-> k : Fin 3  ⊢ (vec (VV c) (pt ρ ζ θ)).ofLp k = (pt (ρ * U c 0 0 (ρ ^ 2) ζ) (fB c (ρ ^ 2) ζ) θ).ofLp k -/ fin_cases k <;> simp [vec, VV, UU_pt, fB] <;> ring
lemma SG_eq (s) (n : Fin 4) (h : 0 < rn ρ ζ n) : SG (GG n) (ax (zn n)) (pt ρ ζ θ) s p = sd ρ ζ n * s ^ 2 + sb ρ ζ n * ρ * (2 * s * pR θ p) + sb ρ ζ n * (ζ - zc n) * (2 * s * p 2) := by
  simp only [SG, sub_ax, pt_rn, Fin.sum_univ_three, D_GG, e3a, Fin.reduceEq, if_true, if_false, PS_pt, pt0, pt1, pt2, sd, sb, pR]
  simp only [GG, PS_pt, pt2]
  have e : (1 / rn ρ ζ n + 0.001 / rn ρ ζ n ^ 2) * (ρ ^ 2 * (sin θ ^ 2 + cos θ ^ 2) + (ζ - zc n) ^ 2) = rn ρ ζ n + 0.001 := by rw [sin_sq_add_cos_sq, mul_one, ← rn_sq]; /-> ⊢ (1 / rn ρ ζ ↑n + 1e-3 / rn ρ ζ ↑n ^ 2) * rn ρ ζ ↑n ^ 2 = rn ρ ζ ↑n + 1e-3 -/ field_simp
  linear_combination 2 * Gn n * G n 1 (ρ ^ 2 + (ζ - zc n) ^ 2) * s ^ 2 * e
lemma Y_eq : UU 0 0 0 (pt ρ ζ θ) * V1 (pt ρ ζ θ) + YV (VV 1) (pt ρ ζ θ) = ∑ n ∈ range 4, yy ρ ζ n := by
  simp only [V1, YV, cf, mul_sum, ← sum_add_distrib, sum_range, sub_ax, pt_rn, VV_pt, pt_in, sub_self, cos_zero, UU_pt]
  --> ⊢ ∑ x, (U 0 0 0 (ρ ^ 2) ζ * (qn x * (1 / rn ρ ζ ↑x)) + qn x * ((ρ * U 1 0 0 (ρ ^ 2) ζ * ρ * 1 + fB 1 (ρ ^ 2) ζ * (ζ - zc ↑x)) / rn ρ ζ ↑x ^ 3)) = ∑ i, yy ρ ζ ↑i
  exact sum_congr rfl fun n _ => by rw [(zq n).2, yy]; /-> n : Fin 4;  x✝ : n ∈ univ  ⊢ U 0 0 0 (ρ ^ 2) ζ * (qz ↑n * (1 / rn ρ ζ ↑n)) + qz ↑n * ((ρ * U 1 0 0 (ρ ^ 2) ζ * ρ * 1 + fB 1 (ρ ^ 2) ζ * (ζ - zc ↑n)) / rn ρ ζ ↑n ^ 3) = qz ↑n * (U 0 0 0 (ρ ^ 2) ζ / rn ρ ζ ↑n + (ρ * U 1 0 0 (ρ ^ 2) ζ * ρ + fB 1 (ρ ^ 2) ζ * (ζ - zc ↑n)) / rn ρ ζ ↑n ^ 3) -/ ring
def cz (m : ℕ × ℕ) : ℝ := cos (mkn m.1 * θ + m.2 * (π / 2))
variable {ρ ζ} {a Z : ℝ} {f g : ℕ → ℝ}
lemma Loc.one (l : Loc ρ ζ a f g) (z0 : 0 ≤ Z) (z1 : Z ≤ Zm) {y} (e : y = pt ρ ζ θ) (hn : ∀ n, y ≠ ax (zn n)) (s : ℝ) :
    ∑ m ∈ range 32 ×ˢ range 2, ((∑ k, uu m.1 (m.2 * (π / 2)) k y * p k + (g m.1 * cz θ m - 8 * (f m.1 * cz θ m) + dvg (uu m.1 (m.2 * (π / 2))) y) / 2 * s) ^ 2 + 9 * (f m.1 * cz θ m) ^ 2 * s ^ 2) ≤
    UU 0 0 0 y * (∑ k, p k ^ 2 / 2) + KV (VV 1) y p + DV (VV 3) y s p + ∑ n : Fin 4, SG (GG n) (ax (zn n)) y s p + (9 * a - (dvg (grad (UU 0 0 0)) y + dvg (grad (dvg (VV 1))) y) / 4 - Z * (UU 0 0 0 y * V1 y + YV (VV 1) y)) * s ^ 2 := by
  subst e
  --> hn : ∀ (n : Fin 4), pt ρ ζ θ ≠ ax (zn n)  ⊢ (long)
  have r (n : Fin 4) : 0 < rn ρ ζ n := by rw [← pt_rn ρ ζ θ, ← sub_ax]; /-> ⊢ 0 < ‖pt ρ ζ θ - ax (zn n)‖ -/ exact norm_pos_iff.2 (sub_ne_zero.2 (hn n))
  have m := l.m (fun n h => r ⟨n, h⟩) Z z0 z1 (pR θ p) (p 2) s
  --> m : 0 ≤ (k11 ρ ζ - ∑ k ∈ range 32, ur ρ ζ k * ur ρ ζ k) * pR θ p ^ 2 + 2 * (k12 ρ ζ - ∑ k ∈ range 32, ur ρ ζ k * uz ρ ζ k) * pR θ p * p 2 + (k22 ρ ζ - ∑ k ∈ range 32, uz ρ ζ k * uz ρ ζ k) * p 2 ^ 2 + 2 * (m13 ρ ζ f g + ∑ n ∈ range 4, sb ρ ζ n * ρ) * pR θ p * s + 2 * (m23 ρ ζ f g + ∑ n ∈ range 4, sb ρ ζ n * (ζ - zc n)) * p 2 * s + (m33 ρ ζ a f g + ∑ n ∈ range 4, sd ρ ζ n - Z * ∑ n ∈ range 4, yy ρ ζ n) * s ^ 2
  --> ⊢ (long)
  have d : DV (VV 3) (pt ρ ζ θ) s p = fD 3 (ρ ^ 2) ζ * s ^ 2 + 2 * s * (ρ * U 3 0 0 (ρ ^ 2) ζ * pR θ p + fB 3 (ρ ^ 2) ζ * p 2) := by
    simp only [DV, dvg_VV, Fin.sum_univ_three, VV_e, UU_pt, PS_pt, pt0, pt1, fD, fB, pR]; ring
  have S : ∑ n : Fin 4, SG (GG n) (ax (zn n)) (pt ρ ζ θ) s p = (∑ n ∈ range 4, sd ρ ζ n) * s ^ 2 + (∑ n ∈ range 4, sb ρ ζ n * ρ) * (2 * s * pR θ p) + (∑ n ∈ range 4, sb ρ ζ n * (ζ - zc n)) * (2 * s * p 2) := by
    simp only [sum_mul, ← sum_add_distrib]; rw [sum_range]; /-> ⊢ … = ∑ i, (sd ρ ζ ↑i * s ^ 2 + sb ρ ζ ↑i * ρ * (2 * s * pR θ p) + sb ρ ζ ↑i * (ζ - zc ↑i) * (2 * s * p 2)) -/ exact sum_congr rfl fun n _ => SG_eq _ _ _ _ _ _ (r n)
  rw [KV_eq, lap_eq, Y_eq, d, S, sum_product]
  simp only [uu_dot, uu_div, cz]
  generalize pR θ p = x at m ⊢; generalize pT θ p = t
  --> x : ℝ;  m : 0 ≤ … * x ^ 2 + … * x * p 2 + … + … * x * s + … + …;  t : ℝ  ⊢ (long)
  refine le_trans (b := (∑ k ∈ range 32, ur ρ ζ k * ur ρ ζ k) * x ^ 2 + (∑ k ∈ range 32, ur ρ ζ k * uz ρ ζ k) * (2 * x * p 2) + (∑ k ∈ range 32, uz ρ ζ k * uz ρ ζ k) * p 2 ^ 2 + (∑ k ∈ range 32, ur ρ ζ k * uf ρ ζ f g k) * (2 * x * s)
    + (∑ k ∈ range 32, uz ρ ζ k * uf ρ ζ f g k) * (2 * p 2 * s) + (∑ k ∈ range 32, uf ρ ζ f g k * uf ρ ζ f g k) * s ^ 2 + (∑ k ∈ range 32, f k * f k) * (9 * s ^ 2) + (∑ k ∈ range 32, ut ρ ζ k * ut ρ ζ k) * t ^ 2) (le_of_eq ?_) ?_
  · simp only [sum_mul, ← sum_add_distrib]
    refine sum_congr rfl fun k _ => ?_
    --> k : ℕ;  x✝ : k ∈ range 32  ⊢ (long)
    simp only [sum_range_succ, sum_range_zero, Nat.cast_zero, Nat.cast_one, zero_mul, one_mul, add_zero, cos_add_pi_div_two, sin_add_pi_div_two]
    linear_combination (norm := (unfold uf; ring1)) ((ur ρ ζ k * x + uz ρ ζ k * p 2 + uf ρ ζ f g k * s) ^ 2 + (ut ρ ζ k * t) ^ 2 + 9 * f k ^ 2 * s ^ 2) * sin_sq_add_cos_sq (mkn k * θ)
  · unfold m13 m23 m33 at m
    --> m : 0 ≤ … + 2 * (ρ * U 3 0 0 (ρ ^ 2) ζ - ∑ k ∈ range 32, ur ρ ζ k * uf ρ ζ f g k + ∑ n ∈ range 4, sb ρ ζ n * ρ) * x * s + 2 * (fB 3 (ρ ^ 2) ζ - ∑ k ∈ range 32, uz ρ ζ k * uf ρ ζ f g k + …) * p 2 * s + (9 * (a - ∑ k ∈ range 32, f k * f k) - lap ρ ζ / 4 + fD 3 (ρ ^ 2) ζ - ∑ k ∈ range 32, uf ρ ζ f g k * uf ρ ζ f g k + ∑ n ∈ range 4, sd ρ ζ n - Z * ∑ n ∈ range 4, yy ρ ζ n) * s ^ 2
    --> ⊢ (long)
    linarith only [m, mul_le_mul_of_nonneg_right l.t (sq_nonneg t)]
lemma Loc.two (l : Loc ρ ζ a f g) (D : Space) : 0 ≤ Dv D (Dv D (UU 0 0 0)) (pt ρ ζ θ) + CH * ‖D‖ ^ 2 ∧ 0 ≤ UU 0 0 0 (pt ρ ζ θ) * ‖D‖ ^ 2 / 2 + ∑ k, Dv D (VV 1 k) (pt ρ ζ θ) * D k := by
  rw [nsq]; constructor
  --> ⊢ 0 ≤ Dv D (Dv D (UU 0 0 0)) (pt ρ ζ θ) + CH * ∑ k, D.ofLp k ^ 2
  · refine (l.h (pR θ D) (D 2) (pT θ D)).trans_eq ?_
    --> ⊢ (2 * U 0 1 0 (ρ ^ 2) ζ + CH + 4 * (ρ ^ 2 * U 0 2 0 (ρ ^ 2) ζ)) * pR θ D.ofLp ^ 2 + 2 * (4 * (ρ * U 0 2 1 (ρ ^ 2) ζ)) * pR θ D.ofLp * D.ofLp 2 + (2 * U 0 1 0 (ρ ^ 2) ζ + CH + 4 * U 0 2 2 (ρ ^ 2) ζ) * D.ofLp 2 ^ 2 + 2 * 0 * pR θ D.ofLp * pT θ D.ofLp + 2 * 0 * D.ofLp 2 * pT θ D.ofLp + (2 * U 0 1 0 (ρ ^ 2) ζ + CH) * pT θ D.ofLp ^ 2 = …
    dvs; simp only [UU_pt, pt0, pt1, pR, pT]
    linear_combination (2 * U 0 1 0 (ρ ^ 2) ζ + CH) * (D 0 ^ 2 + D 1 ^ 2) * sin_sq_add_cos_sq θ
  --> ⊢ 0 ≤ (UU 0 0 0 (pt ρ ζ θ) * ∑ k, D.ofLp k ^ 2) / 2 + ∑ k, Dv D (VV 1 k) (pt ρ ζ θ) * D.ofLp k
  · refine (l.k (pR θ D) (D 2) (pT θ D)).trans_eq ?_
    --> ⊢ k11 ρ ζ * pR θ D.ofLp ^ 2 + 2 * k12 ρ ζ * pR θ D.ofLp * D.ofLp 2 + k22 ρ ζ * D.ofLp 2 ^ 2 + 2 * 0 * pR θ D.ofLp * pT θ D.ofLp + 2 * 0 * D.ofLp 2 * pT θ D.ofLp + k33 ρ ζ * pT θ D.ofLp ^ 2 = …
    linear_combination (norm := (dvs; ring1)) -KV_eq ρ ζ θ D
end
lemma nearV (h : ∀ y, ∃ ρ ζ θ a f g, y = pt ρ ζ θ ∧ Loc ρ ζ a f g) {x y : Space} (n : x ≠ y) : 0.75 * (UU 0 0 0 x + UU 0 0 0 y) / ‖x - y‖ - CH * ‖x - y‖ / 24 ≤ PP (UU 0 0 0) (vec (VV 1)) x y := by
  have k := near1 (K := CH * ‖x - y‖ ^ 4) (fun t => (hasDt (x - y) y (UU_sm 0 0 0) t).mul_const (‖x - y‖ ^ 2)) (fun t => (hasDt (x - y) y (Dv_sm (UU_sm 0 0 0) (x - y)) t).mul_const (‖x - y‖ ^ 2))
    (fun t => HasDerivAt.fun_sum (u := univ) fun k _ => (hasDt (x - y) y (VV_sm 1 k) t).mul_const ((x - y) k))
    (fun t => by obtain ⟨ρ, ζ, θ, a, f, g, e, l⟩ := h (y + t • (x - y)); rw [e]; /-> t ρ ζ θ a : ℝ;  f g : ℕ → ℝ;  e : y + t • (x - y) = pt ρ ζ θ;  l : Loc ρ ζ a f g  ⊢ 0 ≤ Dv (x - y) (Dv (x - y) (UU 0 0 0)) (pt ρ ζ θ) * ‖x - y‖ ^ 2 + CH * ‖x - y‖ ^ 4 -/ linarith only [mul_nonneg (l.two θ (x - y)).1 (sq_nonneg ‖x - y‖)])
    (fun t => by obtain ⟨ρ, ζ, θ, a, f, g, e, l⟩ := h (y + t • (x - y)); rw [e]; /-> t ρ ζ θ a : ℝ;  f g : ℕ → ℝ;  e : y + t • (x - y) = pt ρ ζ θ;  l : Loc ρ ζ a f g  ⊢ 0 ≤ UU 0 0 0 (pt ρ ζ θ) * ‖x - y‖ ^ 2 / 2 + ∑ i, Dv (x - y) (VV 1 i) (pt ρ ζ θ) * (x - y).ofLp i -/ exact (l.two θ (x - y)).2)
  --> k : 0 ≤ ∑ i, VV 1 i (y + 1 • (x - y)) * (x - y).ofLp i - ∑ i, VV 1 i (y + 0 • (x - y)) * (x - y).ofLp i + (UU 0 0 0 (y + 0 • (x - y)) * ‖x - y‖ ^ 2 + UU 0 0 0 (y + 1 • (x - y)) * ‖x - y‖ ^ 2) / 4 + CH * ‖x - y‖ ^ 4 / 24
  simp only [one_smul, zero_smul, add_zero, add_sub_cancel, Fin.sum_univ_three] at k
  --> k : 0 ≤ VV 1 0 x * (x - y).ofLp 0 + VV 1 1 x * (x - y).ofLp 1 + VV 1 2 x * (x - y).ofLp 2 - (VV 1 0 y * (x - y).ofLp 0 + VV 1 1 y * (x - y).ofLp 1 + VV 1 2 y * (x - y).ofLp 2) + (UU 0 0 0 y * ‖x - y‖ ^ 2 + UU 0 0 0 x * ‖x - y‖ ^ 2) / 4 + CH * ‖x - y‖ ^ 4 / 24
  have p := norm_pos_iff.2 (sub_ne_zero.2 n)
  --> p : 0 < ‖x - y‖
  refine sub_nonneg.1 ((div_nonneg k (pow_pos p 3).le).trans_eq ?_)
  --> ⊢ (VV 1 0 x * (x - y).ofLp 0 + VV 1 1 x * (x - y).ofLp 1 + VV 1 2 x * (x - y).ofLp 2 - (VV 1 0 y * (x - y).ofLp 0 + VV 1 1 y * (x - y).ofLp 1 + VV 1 2 y * (x - y).ofLp 2) + (UU 0 0 0 y * ‖x - y‖ ^ 2 + UU 0 0 0 x * ‖x - y‖ ^ 2) / 4 + CH * ‖x - y‖ ^ 4 / 24) / ‖x - y‖ ^ 3 = PP (UU 0 0 0) (vec (VV 1)) x y - (… - CH * ‖x - y‖ / 24)
  simp only [PP, cf, inn, vec, PiLp.sub_apply]; field_simp; ring
lemma GG_nn (n : Fin 4) (h : 0 ≤ Gn n) (y) : 0 ≤ GG n y := by
  rw [GG, G_eq (by simp), gk, if_neg (by omega)]; simp only [gk0, Qp, pow_zero, if_true, mul_zero]; /-> ⊢ 0 ≤ Gn ↑n * if (1 - (PS y + (y.ofLp 2 - zc ↑n) ^ 2) * iR ↑n) / 12 ≤ 0 then 0 else 1 * 1 * (1 * rexp (12 - 1 / ((1 - (PS y + (y.ofLp 2 - zc ↑n) ^ 2) * iR ↑n) / 12))) -/ positivity
lemma VV_z (h : ∀ i < 4, ∀ j < 4, i = j ∨ gk j 0 ((zc i - zc j) ^ 2) = 0) (n k) : VV 1 k (ax (zn n)) = 0 := by
  have : fB 1 0 (zc n) = res n - ∑ j ∈ range 56, if j = n then res j else 0 := by
    rw [res]; simp only [fB, U, ← sum_add_distrib, ← sum_sub_distrib]
    --> ⊢ ∑ x ∈ range 56, (co 1 x * (G x 0 (0 + (zc ↑n - zc x) ^ 2) * (zc ↑n - zc x) ^ 1) + co (1 + 1) x * (G x 0 (0 + (zc ↑n - zc x) ^ 2) * (zc ↑n - zc x) ^ 0)) = ∑ x ∈ range 56, (gk x 0 ((zc ↑n - zc x) ^ 2) * (co0 1 x * (zc ↑n - zc x) + co0 2 x) - if x = ↑n then res x else 0)
    refine sum_congr rfl fun j _ => ?_
    --> j : ℕ;  x✝ : j ∈ range 56
    --> ⊢ co 1 j * (G j 0 (0 + (zc ↑n - zc j) ^ 2) * (zc ↑n - zc j) ^ 1) + co (1 + 1) j * (G j 0 (0 + (zc ↑n - zc j) ^ 2) * (zc ↑n - zc j) ^ 0) = gk j 0 ((zc ↑n - zc j) ^ 2) * (co0 1 j * (zc ↑n - zc j) + co0 2 j) - if j = ↑n then res j else 0
    rw [G_eq (by simp), zero_add]
    --> ⊢ co 1 j * (gk j 0 ((zc ↑n - zc j) ^ 2) * (zc ↑n - zc j) ^ 1) + co (1 + 1) j * (gk j 0 ((zc ↑n - zc j) ^ 2) * (zc ↑n - zc j) ^ 0) = …
    by_cases a : j = n
    --> a : j = ↑n
    · have : gk n 0 0 = 1 := by rw [gk, if_neg (by omega)]; /-> ⊢ gk0 0 (iR ↑n / 12) ((1 - 0 * iR ↑n) / 12) = 1 -/ norm_num [gk0, Qp]
      simp [a, this, co]
    --> a : ¬j = ↑n
    by_cases b : j < 4
    --> b : j < 4
    · simp [(h n n.2 j b).resolve_left (Ne.symm a), a]
    --> b : ¬j < 4
    simp [a, b, co]; /-> ⊢ co0 1 j * (gk j 0 ((zc ↑n - zc j) ^ 2) * (zc ↑n - zc j)) + co0 2 j * gk j 0 ((zc ↑n - zc j) ^ 2) = … -/ ring
  rw [sum_ite_eq', if_pos (mem_range.2 (by omega)), sub_self] at this
  --> this : fB 1 0 (zc ↑n) = 0
  show vec (VV 1) _ k = 0
  --> ⊢ (vec (VV 1) (ax (zn n))).ofLp k = 0
  rw [ax_pt _ 0, VV_pt, (zq n).1]
  --> ⊢ (pt (0 * U 1 0 0 (0 ^ 2) (zc ↑n)) (fB 1 (0 ^ 2) (zc ↑n)) 0).ofLp k = 0
  fin_cases k <;> simp [this]
end BB
end

noncomputable section
namespace BB
open Finset Real Numerics
def Sup : Prop := ∀ j < 55, |zc j| ≤ 70 ∧ 1 ≤ (70 - |zc j|) ^ 2 * iR j
lemma G_tail (h : Sup) {ρ ζ : ℝ} (R : 70 ≤ √(ρ ^ 2 + ζ ^ 2)) (j k) (hj : j < 55) : G j k (ρ ^ 2 + (ζ - zc j) ^ 2) = 0 := by
  obtain ⟨a, b⟩ := h j hj
  --> a : |zc j| ≤ 70;  b : 1 ≤ (70 - |zc j|) ^ 2 * iR j
  have c := (le_abs_self _).trans (amul (abs_le_sqrt (le_add_of_nonneg_left (sq_nonneg ρ)) : |ζ| ≤ _) (le_refl |zc j|))
  --> c : ζ * zc j ≤ √(ρ ^ 2 + ζ ^ 2) * |zc j|
  have d : (70 - |zc j|) ^ 2 ≤ ρ ^ 2 + (ζ - zc j) ^ 2 := by
    linarith [pow_le_pow_left₀ (sub_nonneg.2 a) (sub_le_sub_right R |zc j|) 2, sq_sqrt (sq2 ρ ζ), sq_abs (zc j)]
  have p : (1 - (ρ ^ 2 + (ζ - zc j) ^ 2) * iR j) / 12 ≤ 0 := by linarith [mul_le_mul_of_nonneg_right d (show 0 ≤ iR j from abs_nonneg _)]
  have z (k n x) (p : x ≤ 0) : EG k n x = 0 := by clear * - p; induction k generalizing n <;> simp [EG, *]
  rw [G, if_neg hj.ne, z _ _ _ p, mul_zero]
lemma U_tail (h : Sup) {ρ ζ : ℝ} (R : 70 ≤ √(ρ ^ 2 + ζ ^ 2)) (c k a) : U c k a (ρ ^ 2) ζ = (if c = 0 then 1 else if c = 1 then -0.165 else 0) * ((if k = 0 then ρ ^ 2 + ζ ^ 2 else if k = 1 then 1 else 0) * ζ ^ a) := by
  rw [U, sum_range_succ, sum_eq_zero fun j m => by rw [G_tail h R j k (mem_range.1 m)]; /-> j : ℕ;  m : j ∈ range 55  ⊢ co c j * (0 * (ζ - zc j) ^ a) = 0 -/ simp]
  --> ⊢ 0 + co c 55 * (G 55 k (ρ ^ 2 + (ζ - zc 55) ^ 2) * (ζ - zc 55) ^ a) = …
  simp [co, co0, G, zc]
lemma tail1 {s b c : ℝ} (s0 : 0 < s) (hb : |b| ≤ 0.09) (hc : |c| ≤ 1) (e : s ^ 2 = 1 - 2 * (c * b) + b ^ 2) : 1 / s - 0.165 * (1 - c * b) / s ^ 3 ≤ 0.835 + 0.67 * (c * b) + 0.735 * b ^ 2 := by
  have l : 0.91 ≤ s := le_of_sq_le_sq (by nlinarith [(le_abs_self _).trans (amul hc (le_refl |b|)), sq_abs b, sq_nonneg (|b| - 0.09)]) s0.le
  have p (i : ℕ) := mul_nonneg (sq_nonneg (s - 1)) (pow_nonneg (sub_nonneg.2 l) i)
  --> p : ∀ (i : ℕ), 0 ≤ (s - 1) ^ 2 * (s - 0.91) ^ i
  have A : (0.9175 * s ^ 2 - 0.0825) / s ^ 3 ≤ 0.835 - 0.335 * (s ^ 2 - 1) + 0.21 * (s ^ 2 - 1) ^ 2 := by
    rw [div_le_iff₀ (by positivity)]; /-> ⊢ 0.9175 * s ^ 2 - 825e-4 ≤ (0.835 - 0.335 * (s ^ 2 - 1) + 0.21 * (s ^ 2 - 1) ^ 2) * s ^ 3 -/ linarith only [p 0, p 1, p 2, p 3, p 4, p 5]
  have B : b ^ 2 / s ^ 3 ≤ b ^ 2 / 0.91 ^ 3 := by gcongr
  have C : (b - 2 * c) ^ 2 ≤ 2.09 ^ 2 := by rw [abs_le] at hb hc; /-> hb : -9e-2 ≤ b ∧ b ≤ 9e-2;  hc : -1 ≤ c ∧ c ≤ 1 -/ apply sq_le_sq' <;> linarith [hb.1, hb.2, hc.1, hc.2]
  rw [show 1 / s = s ^ 2 / s ^ 3 by field_simp]
  --> ⊢ s ^ 2 / s ^ 3 - 0.165 * (1 - c * b) / s ^ 3 ≤ 0.835 + 0.67 * (c * b) + 0.735 * b ^ 2
  rw [e] at A ⊢
  --> A : (0.9175 * (1 - 2 * (c * b) + b ^ 2) - 825e-4) / s ^ 3 ≤ 0.835 - 0.335 * (1 - 2 * (c * b) + b ^ 2 - 1) + 0.21 * (1 - 2 * (c * b) + b ^ 2 - 1) ^ 2
  --> ⊢ (1 - 2 * (c * b) + b ^ 2) / s ^ 3 - 0.165 * (1 - c * b) / s ^ 3 ≤ 0.835 + 0.67 * (c * b) + 0.735 * b ^ 2
  norm_num at B
  --> B : b ^ 2 / s ^ 3 ≤ b ^ 2 / (753571 / 1000000)
  linear_combination A + 0.0825 * B + 0.21 * mul_le_mul_of_nonneg_left C (sq_nonneg b) + mul_nonneg (show (0:ℝ) ≤ 0.735 + 0.335 - 0.21 * 2.09 ^ 2 - 0.0825 / 0.753571 by norm_num) (sq_nonneg b)
lemma tail2 {R r z ζ : ℝ} (hR : 70 ≤ R) (r0 : 0 < r) (hz : |z| ≤ 6) (hζ : |ζ / R| ≤ 1) (e : r ^ 2 = R ^ 2 - 2 * ζ * z + z ^ 2) :
    R ^ 2 / r - 0.165 * R ^ 2 * (R ^ 2 - ζ * z) / r ^ 3 ≤ 0.835 * R + 0.67 * (ζ / R) * z + 0.0105 * z ^ 2 := by
  have R0 : 0 < R := by linarith
  have k := mul_le_mul_of_nonneg_left (tail1 (b := z / R) (div_pos r0 R0) (by rw [abs_div, abs_of_pos R0, div_le_iff₀ R0]; linarith) hζ (by rw [div_pow, e]; field_simp)) R0.le
  --> k : R * (1 / (r / R) - 0.165 * (1 - ζ / R * (z / R)) / (r / R) ^ 3) ≤ R * (0.835 + 0.67 * (ζ / R * (z / R)) + 0.735 * (z / R) ^ 2)
  calc _ ≤ 0.835 * R + 0.67 * (ζ / R) * z + 0.735 * (z ^ 2 / R) := (le_of_eq (by field_simp)).trans (k.trans_eq (by field_simp))
    _ ≤ _ := by linarith [show z ^ 2 / R ≤ z ^ 2 / 70 by gcongr]
def TL (ρ ζ a : ℝ) (f g : ℕ → ℝ) : Prop := Zm * (0.835 * √(ρ ^ 2 + ζ ^ 2) + 0.12) + 0.2625 + ∑ k ∈ range 32, (f k * f k * 25 + f k * g k * (-4) + g k * g k * 0.25) ≤ 9 * a
lemma TL.loc {ρ ζ a f g} (T : TL ρ ζ a f g) (h : Sup) (C0 : 0 ≤ CH) (R : 70 ≤ √(ρ ^ 2 + ζ ^ 2)) : Loc ρ ζ a f g := by
  have u := U_tail h R
  --> u : ∀ (c k a : ℕ), U c k a (ρ ^ 2) ζ = (if c = 0 then 1 else if c = 1 then -0.165 else 0) * ((if k = 0 then ρ ^ 2 + ζ ^ 2 else if k = 1 then 1 else 0) * ζ ^ a)
  have q := sq_sqrt (sq2 ρ ζ)
  --> q : √(ρ ^ 2 + ζ ^ 2) ^ 2 = ρ ^ 2 + ζ ^ 2
  have z (k) : ut ρ ζ k = 0 ∧ ur ρ ζ k = 0 ∧ uz ρ ζ k = 0 ∧ ud ρ ζ k = 0 := by simp [ut, ur, uz, ud, fB, fD, u]
  have K (c) (c0 : 0 ≤ c) : PSD (k11 ρ ζ) (k12 ρ ζ) (k22 ρ ζ) 0 0 c := fun x y s => by
    --> c : ℝ;  c0 : 0 ≤ c;  x y s : ℝ
    --> ⊢ 0 ≤ k11 ρ ζ * x ^ 2 + 2 * k12 ρ ζ * x * y + k22 ρ ζ * y ^ 2 + 2 * 0 * x * s + 2 * 0 * y * s + c * s ^ 2
    simp [k11, k12, k22, k33, u]
    --> ⊢ 0 ≤ ((ρ ^ 2 + ζ ^ 2) / 2 + -(0.165 * (ρ ^ 2 + ζ ^ 2)) + -(2 * ρ ^ 2 * 0.165)) * x ^ 2 + -(2 * (ρ * (2 * (0.165 * ζ))) * x * y) + ((ρ ^ 2 + ζ ^ 2) / 2 + -(0.165 * (ρ ^ 2 + ζ ^ 2)) + -(2 * (0.165 * ζ ^ 2))) * y ^ 2 + c * s ^ 2
    linarith [mul_nonneg c0 (sq_nonneg s), mul_nonneg (sq2 ρ ζ) (sq2 x y), sq_nonneg (ρ * y - ζ * x)]
  have k3 : 0 ≤ k33 ρ ζ := by simp [k33, u]; /-> ⊢ 0.165 * (ρ ^ 2 + ζ ^ 2) ≤ (ρ ^ 2 + ζ ^ 2) / 2 -/ linarith [sq2 ρ ζ]
  refine ⟨by simp [u]; nlinarith, K _ k3, fun x y s => by simp [u]; positivity, by simpa [z] using k3, fun r Z z0 z1 => ?_⟩
  --> r : ∀ n < 4, 0 < rn ρ ζ n;  Z : ℝ;  z0 : 0 ≤ Z;  z1 : Z ≤ Zm
  --> ⊢ PSD (k11 ρ ζ - ∑ k ∈ range 32, ur ρ ζ k * ur ρ ζ k) (k12 ρ ζ - ∑ k ∈ range 32, ur ρ ζ k * uz ρ ζ k) (k22 ρ ζ - ∑ k ∈ range 32, uz ρ ζ k * uz ρ ζ k) (m13 ρ ζ f g + ∑ n ∈ range 4, sb ρ ζ n * ρ) (m23 ρ ζ f g + ∑ n ∈ range 4, sb ρ ζ n * (ζ - zc n)) (m33 ρ ζ a f g + ∑ n ∈ range 4, sd ρ ζ n - Z * ∑ n ∈ range 4, yy ρ ζ n)
  have s (n) (l : n < 4) : sb ρ ζ n = 0 ∧ sd ρ ζ n = 0 := by simp [sb, sd, G_tail h R n _ (by omega)]
  refine (K _ ?_).cg ⟨by simp [z], by simp [z], by simp [z], by simp [m13, z, u, sum_range_succ, s], by simp [m23, fB, z, u, sum_range_succ, s], rfl⟩
  --> ⊢ 0 ≤ m33 ρ ζ a f g + ∑ n ∈ range 4, sd ρ ζ n - Z * ∑ n ∈ range 4, yy ρ ζ n
  have c : |ζ / √(ρ ^ 2 + ζ ^ 2)| ≤ 1 := by rw [abs_div]; /-> ⊢ |ζ| / |√(ρ ^ 2 + ζ ^ 2)| ≤ 1 -/ exact div_le_one_of_le₀ (sq_le_sq.1 (by linarith [sq_nonneg ρ])) (abs_nonneg _)
  have y (n) (l : n < 4) : yy ρ ζ n ≤ qz n * (0.835 * √(ρ ^ 2 + ζ ^ 2) + 0.67 * (ζ / √(ρ ^ 2 + ζ ^ 2)) * zc n + 0.0105 * zc n ^ 2) := by
    refine mul_le_mul_of_nonneg_left (le_trans (le_of_eq ?_) (tail2 R (r n l) (by interval_cases n <;> norm_num [zc, abs_le]) c (by rw [rn_sq, q]; ring))) (by unfold qz; /-> ⊢ 0 ≤ if n = 0 then 4 / 9 else if n = 1 then 3 / 9 else 1 / 9 -/ positivity)
    --> ⊢ U 0 0 0 (ρ ^ 2) ζ / rn ρ ζ n + (ρ * U 1 0 0 (ρ ^ 2) ζ * ρ + fB 1 (ρ ^ 2) ζ * (ζ - zc n)) / rn ρ ζ n ^ 3 = √(ρ ^ 2 + ζ ^ 2) ^ 2 / rn ρ ζ n - 0.165 * √(ρ ^ 2 + ζ ^ 2) ^ 2 * (√(ρ ^ 2 + ζ ^ 2) ^ 2 - ζ * zc n) / rn ρ ζ n ^ 3
    rw [q]; simp [fB, u]; /-> ⊢ (ρ ^ 2 + ζ ^ 2) / rn ρ ζ n + (-(ρ * (0.165 * (ρ ^ 2 + ζ ^ 2)) * ρ) + -(0.165 * ((ρ ^ 2 + ζ ^ 2) * ζ) * (ζ - zc n))) / rn ρ ζ n ^ 3 = (ρ ^ 2 + ζ ^ 2) / rn ρ ζ n - 0.165 * (ρ ^ 2 + ζ ^ 2) * (ρ ^ 2 + ζ ^ 2 - ζ * zc n) / rn ρ ζ n ^ 3 -/ ring
  have Y : ∑ n ∈ range 4, yy ρ ζ n ≤ 0.835 * √(ρ ^ 2 + ζ ^ 2) + 0.12 := (sum_le_sum fun n m => y n (mem_range.1 m)).trans (by
    --> ⊢ ∑ i ∈ range 4, qz i * (0.835 * √(ρ ^ 2 + ζ ^ 2) + 0.67 * (ζ / √(ρ ^ 2 + ζ ^ 2)) * zc i + 105e-4 * zc i ^ 2) ≤ 0.835 * √(ρ ^ 2 + ζ ^ 2) + 0.12
    norm_num [sum_range_succ, qz, zc]; linarith only [(abs_le.1 c).1, (abs_le.1 c).2])
  have e : ∑ k ∈ range 32, (f k * f k * 25 + f k * g k * (-4) + g k * g k * 0.25) = 9 * ∑ k ∈ range 32, f k * f k + ∑ k ∈ range 32, uf ρ ζ f g k * uf ρ ζ f g k := by
    rw [mul_sum, ← sum_add_distrib]; /-> ⊢ … = ∑ x ∈ range 32, (9 * (f x * f x) + uf ρ ζ f g x * uf ρ ζ f g x) -/ exact sum_congr rfl fun k _ => by simp only [uf, z]; /-> k : ℕ;  x✝ : k ∈ range 32  ⊢ f k * f k * 25 + f k * g k * -4 + g k * g k * 0.25 = 9 * (f k * f k) + (g k - 8 * f k + 0) / 2 * ((g k - 8 * f k + 0) / 2) -/ ring
  rw [TL, e] at T
  --> T : Zm * (0.835 * √(ρ ^ 2 + ζ ^ 2) + 0.12) + 0.2625 + (9 * ∑ k ∈ range 32, f k * f k + ∑ k ∈ range 32, uf ρ ζ f g k * uf ρ ζ f g k) ≤ 9 * a
  rw [sum_eq_zero fun n m => (s n (mem_range.1 m)).2, m33, show lap ρ ζ = 1.05 by norm_num [lap, u], show fD 3 (ρ ^ 2) ζ = 0 by simp [fD, u]]
  --> ⊢ 0 ≤ 9 * (a - ∑ k ∈ range 32, f k * f k) - 1.05 / 4 + 0 - ∑ k ∈ range 32, uf ρ ζ f g k * uf ρ ζ f g k + 0 - Z * ∑ n ∈ range 4, yy ρ ζ n
  linarith only [T, (mul_le_mul_of_nonneg_left Y z0).trans (mul_le_mul_of_nonneg_right z1 (by positivity))]
lemma TL.cv {ρ ζ a f g ρ' ζ' a' f' g'} {s t : ℝ} (T : TL ρ ζ a f g) (T' : TL ρ' ζ' a' f' g') (z : 0 ≤ Zm) (s0 : 0 ≤ s) (t0 : 0 ≤ t) (e : s + t = 1) :
    TL (s * ρ + t * ρ') (s * ζ + t * ζ') (s * a + t * a') (fun k => s * f k + t * f' k) (fun k => s * g k + t * g' k) := by
  have A : ‖pt (s * ρ + t * ρ') (s * ζ + t * ζ') 0‖ ≤ s * ‖pt ρ ζ 0‖ + t * ‖pt ρ' ζ' 0‖ := by
    rw [← norm_smul_of_nonneg s0, ← norm_smul_of_nonneg t0]
    --> ⊢ ‖pt (s * ρ + t * ρ') (s * ζ + t * ζ') 0‖ ≤ ‖s • pt ρ ζ 0‖ + ‖t • pt ρ' ζ' 0‖
    exact (congrArg _ (by ext k; fin_cases k <;> simp)).trans_le (norm_add_le _ _)
  simp only [pt_n] at A
  --> A : √((s * ρ + t * ρ') ^ 2 + (s * ζ + t * ζ') ^ 2) ≤ s * √(ρ ^ 2 + ζ ^ 2) + t * √(ρ' ^ 2 + ζ' ^ 2)
  let q (f g : ℝ) := f * f * 25 + f * g * (-4) + g * g * 0.25
  obtain rfl : t = 1 - s := by linarith
  --> ⊢ TL (s * ρ + (1 - s) * ρ') (s * ζ + (1 - s) * ζ') (s * a + (1 - s) * a') (fun k => s * f k + (1 - s) * f' k) fun k => s * g k + (1 - s) * g' k
  have B : ∑ k ∈ range 32, q (s * f k + (1 - s) * f' k) (s * g k + (1 - s) * g' k) ≤ s * ∑ k ∈ range 32, q (f k) (g k) + (1 - s) * ∑ k ∈ range 32, q (f' k) (g' k) := by
    rw [mul_sum, mul_sum, ← sum_add_distrib]
    --> ⊢ … ≤ ∑ x ∈ range 32, (s * q (f x) (g x) + (1 - s) * q (f' x) (g' x))
    exact sum_le_sum fun k _ => by simp only [q]; /-> k : ℕ;  x✝ : k ∈ range 32  ⊢ (s * f k + (1 - s) * f' k) * (s * f k + (1 - s) * f' k) * 25 + (s * f k + (1 - s) * f' k) * (s * g k + (1 - s) * g' k) * -4 + (s * g k + (1 - s) * g' k) * (s * g k + (1 - s) * g' k) * 0.25 ≤ s * (f k * f k * 25 + f k * g k * -4 + g k * g k * 0.25) + (1 - s) * (f' k * f' k * 25 + f' k * g' k * -4 + g' k * g' k * 0.25) -/ linarith only [mul_nonneg (mul_nonneg s0 t0) (sq2 (3 * (f k - f' k)) (4 * (f k - f' k) - (g k - g' k) / 2))]
  simp only [q, TL] at B T T' ⊢
  --> T : Zm * (0.835 * √(ρ ^ 2 + ζ ^ 2) + 0.12) + 0.2625 + ∑ k ∈ range 32, (f k * f k * 25 + f k * g k * -4 + g k * g k * 0.25) ≤ 9 * a
  --> T' : Zm * (0.835 * √(ρ' ^ 2 + ζ' ^ 2) + 0.12) + 0.2625 + ∑ k ∈ range 32, (f' k * f' k * 25 + f' k * g' k * -4 + g' k * g' k * 0.25) ≤ 9 * a'
  --> B : ∑ x ∈ range 32, ((s * f x + (1 - s) * f' x) * (s * f x + (1 - s) * f' x) * 25 + (s * f x + (1 - s) * f' x) * (s * g x + (1 - s) * g' x) * -4 + (s * g x + (1 - s) * g' x) * (s * g x + (1 - s) * g' x) * 0.25) ≤ s * ∑ x ∈ range 32, (f x * f x * 25 + f x * g x * -4 + g x * g x * 0.25) + (1 - s) * ∑ x ∈ range 32, (f' x * f' x * 25 + f' x * g' x * -4 + g' x * g' x * 0.25)
  --> ⊢ Zm * (0.835 * √((s * ρ + (1 - s) * ρ') ^ 2 + (s * ζ + (1 - s) * ζ') ^ 2) + 0.12) + 0.2625 + ∑ x ∈ range 32, ((s * f x + (1 - s) * f' x) * (s * f x + (1 - s) * f' x) * 25 + (s * f x + (1 - s) * f' x) * (s * g x + (1 - s) * g' x) * -4 + (s * g x + (1 - s) * g' x) * (s * g x + (1 - s) * g' x) * 0.25) ≤ 9 * (s * a + (1 - s) * a')
  linarith only [B, mul_le_mul_of_nonneg_left A z, mul_le_mul_of_nonneg_left T s0, mul_le_mul_of_nonneg_left T' t0]
def TN (n : Nd) : Prop := TL n.r n.z n.a n.f n.g
lemma sqrt_sc (k a b : ℝ) : √((k ^ 2 * a) ^ 2 + (k ^ 2 * b) ^ 2) = k ^ 2 * √(a ^ 2 + b ^ 2) := by
  rw [mul_pow, mul_pow, ← mul_add, sqrt_mul (sq_nonneg _), sqrt_sq (sq_nonneg _)]
lemma TN.sc {n} (T : TN n) (z : 0 ≤ Zm) (α) (L : ℕ) : TN (Sc α L n) := by
  have l : 1 ≤ lam L ^ 2 := by rw [lam_sq]; /-> ⊢ 1 ≤ 2 ^ L -/ exact one_le_pow₀ one_le_two
  show Zm * (0.835 * √((lam L ^ 2 * n.r) ^ 2 + (lam L ^ 2 * n.z) ^ 2) + 0.12) + 0.2625 + qf 25 (-4) 0.25 (Sc α L n) ≤ 9 * (lam L ^ 2 * n.a)
  change Zm * _ + _ + qf 25 (-4) 0.25 n ≤ _ at T
  --> T : Zm * (0.835 * √(n.r ^ 2 + n.z ^ 2) + 0.12) + 0.2625 + qf 25 (-4) 0.25 n ≤ 9 * n.a
  rw [sqrt_sc, qf_sc]
  --> ⊢ Zm * (0.835 * (lam ↑L ^ 2 * √(n.r ^ 2 + n.z ^ 2)) + 0.12) + 0.2625 + lam ↑L ^ 2 * qf 25 (-4) 0.25 n ≤ 9 * (lam ↑L ^ 2 * n.a)
  linarith [mul_le_mul_of_nonneg_left T (sq_nonneg (lam L)), mul_le_mul_of_nonneg_left l z]
lemma Cell.tl {c s t ρ ζ w vr vz} (k : Cell c s t ρ ζ w vr vz) (z : 0 ≤ Zm) (T : ∀ i, TN (c i)) :
    TL ρ ζ (av s t fun i => (c i).a) (fun k => av s t fun i => (c i).f k) (fun k => av s t fun i => (c i).g k) := by
  obtain ⟨⟨s0, s1, t0, t1⟩, r, z', h, dc, rfl, rfl, g, -⟩ := k
  --> s0 : 0 ≤ s;  s1 : 0 ≤ 1 - s;  t0 : 0 ≤ t;  t1 : 0 ≤ 1 - t;  r z' h dc : ℝ;  g : Geo c r z' h dc
  --> ⊢ TL (r + h * s) (z' + h * t) (av s t fun i => (c i).a) … fun k => av s t fun i => (c i).g k
  convert (TL.cv (T 0) (T 1) z s1 s0 (by ring)).cv (TL.cv (T 2) (T 3) z s1 s0 (by ring)) z t1 t0 (by ring) using 1
  --> ⊢ r + h * s = (1 - t) * ((1 - s) * (c 0).r + s * (c 1).r) + t * ((1 - s) * (c 2).r + s * (c 3).r)
  · simp only [g.g, cab]; /-> ⊢ r + h * s = (1 - t) * ((1 - s) * (r + h * 0) + s * (r + h * 1)) + t * ((1 - s) * (r + h * 0) + s * (r + h * 1)) -/ ring
  --> ⊢ z' + h * t = (1 - t) * ((1 - s) * (c 0).z + s * (c 1).z) + t * ((1 - s) * (c 2).z + s * (c 3).z)
  · simp only [g.g, cab]; /-> ⊢ z' + h * t = (1 - t) * ((1 - s) * (z' + h * 0) + s * (z' + h * 0)) + t * ((1 - s) * (z' + h * 1) + s * (z' + h * 1)) -/ ring
  --> ⊢ (av s t fun i => (c i).a) = (1 - t) * ((1 - s) * (c 0).a + s * (c 1).a) + t * ((1 - s) * (c 2).a + s * (c 3).a)
  · rw [av_eq]; /-> ⊢ (1 - s) * (1 - t) * (c 0).a + s * (1 - t) * (c 1).a + (1 - s) * t * (c 2).a + s * t * (c 3).a = … -/ ring
  --> ⊢ … = fun k => (1 - t) * ((1 - s) * (c 0).f k + s * (c 1).f k) + t * ((1 - s) * (c 2).f k + s * (c 3).f k)
  all_goals funext k; rw [av_eq]; ring
end BB
end

noncomputable section
namespace BB
open Finset Real Numerics
lemma bern {g0 c1 c2 c3 c4 c5 c6 c7 g1 m f x : ℝ} (hx : |x| ≤ 1) (f0 : 0 < f) (h : g1 ≤ g0 ∨ m * m ≤ g0 * f) (e1 : g1 = |c1| * 0.5) (e2 : m = g0 - g1) (e3 : f = m - g1 - c2 - |c3| - |c4| - |c5| - |c6| - |c7|) :
    c1 * x + c2 * x ^ 2 + c3 * x ^ 3 + c4 * x ^ 4 + c5 * x ^ 5 + c6 * x ^ 6 + c7 * x ^ 7 ≤ g0 := by
  have A : 0 ≤ g0 * (1 - |x|) ^ 2 + 2 * m * |x| * (1 - |x|) + f * |x| ^ 2 := by
    rcases h with h | h
    --> h : g1 ≤ g0
    · have : 0 ≤ g0 := le_trans (by rw [e1]; positivity) h
      have : 0 ≤ m := by linarith
      have := sub_nonneg.2 hx
      --> this : 0 ≤ 1 - |x|
      positivity
    --> h : m * m ≤ g0 * f
    · exact nonneg_of_mul_nonneg_right (by linarith only [sq_nonneg (f * |x| + m * (1 - |x|)), mul_le_mul_of_nonneg_right h (sq_nonneg (1 - |x|))]) f0
  have B : 0 ≤ g0 + 2 * (m - g0) * |x| + (g0 - 2 * m + f) * |x| ^ 2 := by linarith only [A]
  have p (c : ℝ) (n : ℕ) := mul_le_mul_of_nonneg_right ((le_abs_self _).trans (amul (le_refl |c|) ((abs_pow x n).trans_le (pow_le_one₀ (abs_nonneg _) hx)))) (sq_nonneg x)
  --> p : ∀ (c : ℝ) (n : ℕ), c * x ^ n * x ^ 2 ≤ |c| * 1 * x ^ 2
  rw [sq_abs, e3, e2, e1] at B
  --> B : 0 ≤ g0 + 2 * (g0 - |c1| * 0.5 - g0) * |x| + (g0 - 2 * (g0 - |c1| * 0.5) + (g0 - |c1| * 0.5 - |c1| * 0.5 - c2 - |c3| - |c4| - |c5| - |c6| - |c7|)) * x ^ 2
  linarith only [B, p c3 1, p c4 2, p c5 3, p c6 4, p c7 5, (le_abs_self _).trans_eq (abs_mul c1 x)]
def Pq (b0 b1 b2 b3 b4 x : ℝ) : ℝ := b0 + b1 * x + b2 * x ^ 2 + b3 * x ^ 3 + b4 * x ^ 4
def T3 (B N s : ℝ) : Prop := 0 ≤ N → 0 ≤ s → B * √s ^ 3 ≤ N
def S4 (B N s A : ℝ) : Prop := 0 ≤ s → 0 ≤ A ∧ B * √s ^ 3 ≤ N
section
variable {b0 b1 b2 b3 b4 n0 n1 s0 s1 a0 a1 x : ℝ}
lemma th0_ok (h : th0 b0 b1 b2 b3 b4 n0 n1 s0 s1 = 0) (hx : |x| ≤ 1) : T3 (Pq b0 b1 b2 b3 b4 x) (n0 - n1 * x) (s0 - s1 * x) := fun N S => by
  --> ⊢ Pq b0 b1 b2 b3 b4 x * √(s0 - s1 * x) ^ 3 ≤ n0 - n1 * x
  rcases le_total (Pq b0 b1 b2 b3 b4 x) 0 with B | B
  --> B : Pq b0 b1 b2 b3 b4 x ≤ 0
  · exact (mul_nonpos_of_nonpos_of_nonneg B (by positivity)).trans N
  --> B : 0 ≤ Pq b0 b1 b2 b3 b4 x
  obtain ⟨f0, p, o⟩ := if0 h
  --> p : 0 < s0
  have K := bern hx f0 o rfl rfl rfl
  rw [show s0 - s1 * x = s0 * (1 - s1 / s0 * x) by field_simp] at S ⊢
  --> S : 0 ≤ s0 * (1 - s1 / s0 * x)  ⊢ Pq b0 b1 b2 b3 b4 x * √(s0 * (1 - s1 / s0 * x)) ^ 3 ≤ n0 - n1 * x
  clear f0 o h
  generalize s1 / s0 = k at *
  --> k : ℝ;  S : 0 ≤ s0 * (1 - k * x)  ⊢ Pq b0 b1 b2 b3 b4 x * √(s0 * (1 - k * x)) ^ 3 ≤ n0 - n1 * x
  have y2 := sq_sqrt (nonneg_of_mul_nonneg_right S p)
  --> y2 : √(1 - k * x) ^ 2 = 1 - k * x
  have y0 := sqrt_nonneg (1 - k * x)
  --> y0 : 0 ≤ √(1 - k * x)
  rw [sqrt_mul p.le, mul_pow, pow_succ √s0, sq_sqrt p.le, mul_left_comm, ← le_div_iff₀' (by positivity)]
  --> ⊢ Pq b0 b1 b2 b3 b4 x * √(1 - k * x) ^ 3 ≤ (n0 - n1 * x) / (s0 * √s0)
  generalize √(1 - k * x) = y at *; generalize s0 * √s0 = q at *
  --> y : ℝ;  y2 : y ^ 2 = 1 - k * x;  y0 : 0 ≤ y;  q : ℝ
  --> ⊢ Pq b0 b1 b2 b3 b4 x * y ^ 3 ≤ (n0 - n1 * x) / q
  have Y : y ^ 3 ≤ 1 - 1.5 * (k * x) + 0.375 * (k * x) ^ 2 + (k * x) ^ 3 / 16 + (k * x) ^ 4 / 16 := by
    rw [show k * x = 1 - y ^ 2 by linarith only [y2]]; /-> ⊢ y ^ 3 ≤ 1 - 1.5 * (1 - y ^ 2) + 0.375 * (1 - y ^ 2) ^ 2 + (1 - y ^ 2) ^ 3 / 16 + (1 - y ^ 2) ^ 4 / 16 -/ linarith only [show 0 ≤ (y - 1) ^ 4 * (y ^ 4 + 4 * y ^ 3 + 5 * y ^ 2) by positivity]
  have X := mul_le_mul_of_nonneg_left (mul_le_mul_of_nonneg_left ((sq_le_one_iff_abs_le_one x).2 hx) (sq_nonneg (k ^ 2 * x))) B
  --> X : Pq b0 b1 b2 b3 b4 x * ((k ^ 2 * x) ^ 2 * x ^ 2) ≤ Pq b0 b1 b2 b3 b4 x * ((k ^ 2 * x) ^ 2 * 1)
  replace Y := mul_le_mul_of_nonneg_left Y B
  --> Y : Pq b0 b1 b2 b3 b4 x * y ^ 3 ≤ Pq b0 b1 b2 b3 b4 x * (… + (k * x) ^ 4 / 16)
  unfold Pq at X Y ⊢
  --> X : (b0 + b1 * x + b2 * x ^ 2 + b3 * x ^ 3 + b4 * x ^ 4) * ((k ^ 2 * x) ^ 2 * x ^ 2) ≤ (b0 + b1 * x + b2 * x ^ 2 + b3 * x ^ 3 + b4 * x ^ 4) * ((k ^ 2 * x) ^ 2 * 1)
  --> Y : (b0 + b1 * x + b2 * x ^ 2 + b3 * x ^ 3 + b4 * x ^ 4) * y ^ 3 ≤ (b0 + b1 * x + b2 * x ^ 2 + b3 * x ^ 3 + b4 * x ^ 4) * …
  --> ⊢ (b0 + b1 * x + b2 * x ^ 2 + b3 * x ^ 3 + b4 * x ^ 4) * y ^ 3 ≤ (n0 - n1 * x) / q
  linear_combination Y + X / 16 + K
lemma thr_ok (f) (h : th0 b0 b1 b2 b3 b4 n0 n1 s0 s1 = 0 ∨ thr f b0 b1 b2 b3 b4 n0 n1 s0 s1 = 0) (hx : |x| ≤ 1) : T3 (Pq b0 b1 b2 b3 b4 x) (n0 - n1 * x) (s0 - s1 * x) := by
  induction f generalizing b0 b1 b2 b3 b4 n0 n1 s0 s1 x with
  --> h : th0 b0 b1 b2 b3 b4 n0 n1 s0 s1 = 0 ∨ thr 0 b0 b1 b2 b3 b4 n0 n1 s0 s1 = 0
  | zero => exact th0_ok (h.resolve_right (by rw [thr]; simp)) hx
  | succ f ih =>
    --> ih : ∀ {b0 b1 b2 b3 b4 n0 n1 s0 s1 x : ℝ}, th0 b0 b1 b2 b3 b4 n0 n1 s0 s1 = 0 ∨ thr f b0 b1 b2 b3 b4 n0 n1 s0 s1 = 0 → |x| ≤ 1 → T3 (Pq b0 b1 b2 b3 b4 x) (n0 - n1 * x) (s0 - s1 * x)
    --> h : th0 b0 b1 b2 b3 b4 n0 n1 s0 s1 = 0 ∨ thr (f + 1) b0 b1 b2 b3 b4 n0 n1 s0 s1 = 0
    rcases h with h | h
    --> h : th0 b0 b1 b2 b3 b4 n0 n1 s0 s1 = 0
    · exact th0_ok h hx
    --> h : thr (f + 1) b0 b1 b2 b3 b4 n0 n1 s0 s1 = 0
    rw [thr] at h
    obtain ⟨a, b⟩ := if0 ((if_neg f.succ_ne_zero).symm.trans h)
    obtain ⟨l, u⟩ := abs_le.1 hx
    --> l : -1 ≤ x;  u : x ≤ 1
    rcases le_total 0 x with p | p
    --> p : 0 ≤ x
    · convert ih (x := 2 * x - 1) a (abs_le.2 ⟨by linarith, by linarith⟩) using 1 <;> (try unfold Pq) <;> ring
    --> p : x ≤ 0
    · convert ih (x := 2 * x + 1) b (abs_le.2 ⟨by linarith, by linarith⟩) using 1 <;> (try unfold Pq) <;> ring
lemma mx_le (c : ℝ) (hx : |x| ≤ 1) : -|c| ≤ c * x ∧ c * x ≤ |c| := abs_le.1 ((amul le_rfl hx).trans_eq (mul_one _))
lemma seg_ok (h : seg b0 b1 b2 b3 b4 n0 n1 s0 s1 a0 a1 = 0) (hx : |x| ≤ 1) : S4 (Pq b0 b1 b2 b3 b4 x) (n0 - n1 * x) (s0 - s1 * x) (a0 - a1 * x) := fun S => by
  --> ⊢ 0 ≤ a0 - a1 * x ∧ Pq b0 b1 b2 b3 b4 x * √(s0 - s1 * x) ^ 3 ≤ n0 - n1 * x
  obtain ⟨a, b, c⟩ := if0 h
  --> a : |n1| ≤ n0;  b : |a1| ≤ a0
  --> c : th0 b0 b1 b2 b3 b4 n0 n1 s0 s1 = 0 ∨ thr 24 b0 b1 b2 b3 b4 n0 n1 s0 s1 = 0
  exact ⟨by linarith [(mx_le a1 hx).2], thr_ok _ c hx (by linarith [(mx_le n1 hx).2]) S⟩
lemma sgs_ok {lo up} (h : sgs lo up b0 b1 b2 b3 b4 n0 n1 s0 s1 a0 a1 = 0) (l : lo ≤ x) (u : x ≤ up) : S4 (Pq b0 b1 b2 b3 b4 x) (n0 - n1 * x) (s0 - s1 * x) (a0 - a1 * x) := by
  obtain ⟨a, b, a0, b0, e, rfl⟩ := Icc_subset_segment ⟨l, u⟩
  --> h : sgs lo up b0✝ b1 b2 b3 b4 n0 n1 s0 s1 a0✝ a1 = 0;  a b : ℝ;  a0 : 0 ≤ a;  b0 : 0 ≤ b
  --> e : a + b = 1;  l : lo ≤ a • lo + b • up;  u : a • lo + b • up ≤ up
  --> ⊢ S4 (Pq b0✝ b1 b2 b3 b4 (a • lo + b • up)) (n0 - n1 * (a • lo + b • up)) (s0 - s1 * (a • lo + b • up)) (a0✝ - a1 * (a • lo + b • up))
  obtain rfl : a = 1 - b := by linarith
  --> ⊢ S4 (Pq b0✝ b1 b2 b3 b4 ((1 - b) • lo + b • up)) (n0 - n1 * ((1 - b) • lo + b • up)) (s0 - s1 * ((1 - b) • lo + b • up)) (a0✝ - a1 * ((1 - b) • lo + b • up))
  simp only [smul_eq_mul]
  --> ⊢ S4 (Pq b0✝ b1 b2 b3 b4 ((1 - b) * lo + b * up)) (n0 - n1 * ((1 - b) * lo + b * up)) (s0 - s1 * ((1 - b) * lo + b * up)) (a0✝ - a1 * ((1 - b) * lo + b * up))
  convert seg_ok (x := 2 * b - 1) h (abs_le.2 ⟨by linarith, by linarith⟩) using 1 <;> (try unfold Pq) <;> ring
lemma prc_ok {H W B N s A} (h : prc b0 b1 b2 b3 b4 n0 n1 s0 s1 a0 a1 H W = 0) (hx : |x| ≤ 1) (eB : B = Pq b0 b1 b2 b3 b4 x) (eN : N = n0 - n1 * x) (es : s = s0 - s1 * x) (eA : A = a0 - a1 * x) :
    (3.17 * H ^ 2 ≤ s → 0 ≤ A ∧ B * √s ^ 3 ≤ N) ∧ (s ≤ 21.3 * H ^ 2 → B ≤ 0.75 * W / (3.2 * H) - CH * (3.2 * H) / 24) := by
  subst eB eN es eA
  --> ⊢ (3.17 * H ^ 2 ≤ s0 - s1 * x → 0 ≤ a0 - a1 * x ∧ Pq b0 b1 b2 b3 b4 x * √(s0 - s1 * x) ^ 3 ≤ n0 - n1 * x) ∧ (s0 - s1 * x ≤ 21.3 * H ^ 2 → Pq b0 b1 b2 b3 b4 x ≤ …)
  obtain ⟨l, u⟩ := abs_le.1 hx
  --> l : -1 ≤ x;  u : x ≤ 1
  obtain ⟨p, q⟩ := mx_le s1 hx
  --> p : -|s1| ≤ s1 * x;  q : s1 * x ≤ |s1|
  by_cases c : 21.3 * (H * H) < s0 - |s1|
  --> c : 21.3 * (H * H) < s0 - |s1|
  · exact ⟨fun k => seg_ok ((if_pos c).symm.trans h) hx (le_trans (by positivity) k), fun k => by linarith⟩
  --> c : ¬21.3 * (H * H) < s0 - |s1|
  obtain ⟨a, b⟩ := if0 ((if_neg c).symm.trans h)
  --> a : s0 + |s1| < 3.17 * (H * H) ∨ sgs (-1) (if 0 < s1 then min 1 ((s0 - 3.17 * (H * H)) / s1) else 1) b0 b1 b2 b3 b4 n0 n1 s0 s1 a0 a1 = 0
  --> b : sgs (if 0 < s1 then max (-1) ((s0 - 21.3 * (H * H)) / s1) else -1) 1 b0 b1 b2 b3 b4 (0.75 * W / (3.2 * H) - CH * (3.2 * H) / 24) 0 1 0 1 0 = 0
  refine ⟨fun k => sgs_ok (a.resolve_left (by linarith)) l ?_ (le_trans (by positivity) k), fun k => ?_⟩
  --> k : 3.17 * H ^ 2 ≤ s0 - s1 * x  ⊢ x ≤ if 0 < s1 then min 1 ((s0 - 3.17 * (H * H)) / s1) else 1
  · split_ifs with z
    --> z : 0 < s1  ⊢ x ≤ min 1 ((s0 - 3.17 * (H * H)) / s1)
    exacts [le_min u ((le_div_iff₀ z).2 (by linarith)), u]
  --> k : s0 - s1 * x ≤ 21.3 * H ^ 2  ⊢ Pq b0 b1 b2 b3 b4 x ≤ 0.75 * W / (3.2 * H) - CH * (3.2 * H) / 24
  · simpa using (sgs_ok b (by split_ifs with z; exacts [max_le l ((div_le_iff₀ z).2 (by linarith)), l]) u (by simp)).2
end
def xn (e : ℕ) : Nd := ⟨XN e 0, XN e 1, XN e 2, XN e 3, XN e 4, XN e 5, XN e 6, XN e 7, XN e 8, XN e 9, XF e, XG e⟩
lemma xn_eq (e) : xn e = Sc ang (eL e) (node (eM e)) := rfl
lemma pairc_ok {n m} (h : pairc n m = 0) : NP CH (xn n) (xn m) := fun θ => by
  --> ⊢ NQ CH (xn n) (xn m) (Bb (xn n) (xn m) θ) (ds (cos θ) (xn n).r (xn m).r ((xn n).z - (xn m).z)) (ds (cos θ) ((xn n).vr + ((xn n).w + (xn m).w) / 6 * (xn n).r) ((xn m).vr + ((xn n).w + (xn m).w) / 6 * (xn m).r) ((xn n).vz - (xn m).vz + ((xn n).w + (xn m).w) / 6 * ((xn n).z - (xn m).z))) (dt (cos θ) (xn n).vr (xn m).vr ((xn n).vz - (xn m).vz) (xn n).r (xn m).r ((xn n).z - (xn m).z))
  have a (e) : XA e 0 = XN e 0 ^ 2 ∧ XA e 1 = 2 * XN e 0 ∧ XA e 2 = XN e 4 * XN e 0 - 1.09 * XN e 8 ∧ XA e 3 = 1.09 * XN e 2 ^ 2 / 4 := ⟨rfl, rfl, rfl, rfl⟩
  unfold NQ
  rw [← sub_nonneg (a := ((xn n).La + (xn m).La) ^ 2 * _)]
  refine prc_ok h (abs_cos_le_one θ) ?_ ?_ ?_ ?_
  --> ⊢ Bb (xn n) (xn m) θ = Pq (XN n 9 + XN m 9 + bsm n m 0 10 - bsm n m 20 6 + bsm n m 30 2) (bsm n m 10 10 - r3 * bsm n m 26 4) (bsm n m 20 6 + bsm n m 20 6 - r8 * bsm n m 30 2) (r4 * bsm n m 26 4) (r8 * bsm n m 30 2) (cos θ)
  · have c4 : cos (4 * θ) = 2 * cos (2 * θ) ^ 2 - 1 := by rw [← cos_two_mul]; /-> ⊢ cos (4 * θ) = cos (2 * (2 * θ)) -/ ring_nf
    simp only [Bb, xn, Pq, bsm, r3, r4, r8, sum_range_succ, sum_range_zero, BB.mk, Nat.reduceLT, if_true, if_false, Nat.reduceAdd, Nat.cast_ofNat, Nat.cast_zero, Nat.cast_one, zero_mul, one_mul, cos_zero, c4, cos_two_mul, cos_three_mul]
    ring
  all_goals simp only [ds, dt, xn, a, r6]; ring
lemma node_bd {n} (h : 0 ≤ nd n 2 ∧ 0 ≤ nd n 3 ∧ 0 ≤ nd n 6 ∧ 0 ≤ nd n 7 ∧ 0 ≤ nd n 8) : Bd (node n) (nR n) (nd n 2) (nd n 3) (nV n) (nd n 8) (nd n 7) |nd n 9| (nQ n) :=
  ⟨h, le_rfl, le_rfl, le_rfl, le_rfl, le_rfl, le_rfl, le_rfl, le_rfl⟩
def Be (b0 b1 b2 b3 b4 t : ℝ) : ℝ := b0 * (1 - t) ^ 4 + b1 * (4 * t * (1 - t) ^ 3) + b2 * (6 * t ^ 2 * (1 - t) ^ 2) + b3 * (4 * t ^ 3 * (1 - t)) + b4 * t ^ 4
def ZI (b0 b1 b2 b3 b4 n0 n1 s0 s1 : ℝ) : Prop := ∀ t B s : ℝ, 0 ≤ t → 0 ≤ 1 - t → B + 1073741824 ≤ Be b0 b1 b2 b3 b4 t → 0 ≤ s → s ≤ (1 - t) * s0 + t * s1 → B * √s ^ 3 ≤ 8192 * ((1 - t) * n0 + t * n1)
lemma Be_mono {b0 b1 b2 b3 b4 c0 c1 c2 c3 c4 t : ℝ} (p : 0 ≤ t) (q : 0 ≤ 1 - t) (h0 : c0 ≤ b0) (h1 : c1 ≤ b1) (h2 : c2 ≤ b2) (h3 : c3 ≤ b3) (h4 : c4 ≤ b4) : Be c0 c1 c2 c3 c4 t ≤ Be b0 b1 b2 b3 b4 t := by
  unfold Be; generalize 1 - t = u at *; /-> u : ℝ;  q : 0 ≤ u  ⊢ c0 * u ^ 4 + c1 * (4 * t * u ^ 3) + c2 * (6 * t ^ 2 * u ^ 2) + c3 * (4 * t ^ 3 * u) + c4 * t ^ 4 ≤ b0 * u ^ 4 + b1 * (4 * t * u ^ 3) + b2 * (6 * t ^ 2 * u ^ 2) + b3 * (4 * t ^ 3 * u) + b4 * t ^ 4 -/ gcongr
lemma ZI.mono {b0 b1 b2 b3 b4 n0 n1 s0 s1 c0 c1 c2 c3 c4 m0 m1 q0 q1 : ℝ} (h : ZI b0 b1 b2 b3 b4 n0 n1 s0 s1) (h0 : c0 ≤ b0) (h1 : c1 ≤ b1) (h2 : c2 ≤ b2) (h3 : c3 ≤ b3) (h4 : c4 ≤ b4)
    (k0 : n0 ≤ m0) (k1 : n1 ≤ m1) (l0 : q0 ≤ s0) (l1 : q1 ≤ s1) : ZI c0 c1 c2 c3 c4 m0 m1 q0 q1 := fun t B s p q a b c =>
  (h t B s p q (a.trans (Be_mono p q h0 h1 h2 h3 h4)) b (c.trans (by gcongr))).trans (by gcongr)
lemma ZI.split {b0 b1 b2 b3 b4 n0 n1 s0 s1 : ℝ}
    (h : ZI b0 ((b0 + b1) / 2) ((b0 + 2 * b1 + b2) / 4) ((b0 + 3 * (b1 + b2) + b3) / 8) ((b0 + 4 * (b1 + b3) + 6 * b2 + b4) / 16) n0 ((n0 + n1) / 2) s0 ((s0 + s1) / 2))
    (k : ZI ((b0 + 4 * (b1 + b3) + 6 * b2 + b4) / 16) ((b1 + 3 * (b2 + b3) + b4) / 8) ((b2 + 2 * b3 + b4) / 4) ((b3 + b4) / 2) b4 ((n0 + n1) / 2) n1 ((s0 + s1) / 2) s1) :
    ZI b0 b1 b2 b3 b4 n0 n1 s0 s1 := fun t B s p q a b c => by
  --> ⊢ B * √s ^ 3 ≤ 8192 * ((1 - t) * n0 + t * n1)
  rcases le_total t (1 / 2) with l | l
  --> l : t ≤ 1 / 2
  · exact (h (2 * t) B s (by linarith only [p]) (by linarith only [l]) (a.trans_eq (by unfold Be; ring)) b (c.trans_eq (by ring))).trans_eq (by ring)
  --> l : 1 / 2 ≤ t
  · exact (k (2 * t - 1) B s (by linarith only [l]) (by linarith only [q]) (a.trans_eq (by unfold Be; ring)) b (c.trans_eq (by ring))).trans_eq (by ring)
lemma zq_ok {s t : ℕ} (h : s * 16777216 ≤ t * t) : √(s : ℝ) ^ 3 ≤ 8192 * (zq3 s t : ℝ) := by
  have a : (s : ℝ) * 16777216 ≤ t * t := by exact_mod_cast h
  have b : s * t ≤ 33554432 * zq3 s t := by unfold zq3; /-> ⊢ s * t ≤ 33554432 * (s * t / 33554432 + 1) -/ omega
  have c : (s : ℝ) * t ≤ 33554432 * (zq3 s t : ℝ) := by exact_mod_cast b
  have d : √(s : ℝ) ≤ t / 4096 := sqrt_le_iff.2 ⟨by positivity, by linarith only [a]⟩
  rw [pow_succ, sq_sqrt s.cast_nonneg]
  --> ⊢ ↑s * √↑s ≤ 8192 * ↑(zq3 s t)
  linarith only [c, mul_le_mul_of_nonneg_left d (s.cast_nonneg (α := ℝ))]
lemma zbe_ok {c0 c1 c2 c3 c4 n0 n1 q0 q1 : ℕ} {t : ℝ} (h : zbe c0 c1 c2 c3 c4 n0 n1 q0 q1 = 0) (p : 0 ≤ t) (q : 0 ≤ 1 - t) : Be c0 c1 c2 c3 c4 t * ((1 - t) * q0 + t * q1) ≤ (1 - t) * n0 + t * n1 := by
  obtain ⟨a4, a3, a2, a1, a0, a5⟩ := if0 h
  --> a4 : c4 * q0 + 4 * c3 * q1 ≤ n0 + 4 * n1;  a3 : 2 * c3 * q0 + 3 * c2 * q1 ≤ 2 * n0 + 3 * n1
  --> a2 : 3 * c2 * q0 + 2 * c1 * q1 ≤ 3 * n0 + 2 * n1;  a1 : 4 * c1 * q0 + c0 * q1 ≤ 4 * n0 + n1
  --> a0 : c0 * q0 ≤ n0;  a5 : c4 * q1 ≤ n1
  have m {a b : ℕ} (h : a ≤ b) (i j : ℕ) := mul_le_mul_of_nonneg_left ((Nat.cast_le (α := ℝ)).2 h) (mul_nonneg (pow_nonneg p i) (pow_nonneg q j))
  --> m : ∀ {a b : ℕ}, a ≤ b → ∀ (i j : ℕ), t ^ i * (1 - t) ^ j * ↑a ≤ t ^ i * (1 - t) ^ j * ↑b
  replace a0 := m a0 0 5; replace a1 := m a1 1 4; replace a2 := m a2 2 3; replace a3 := m a3 3 2; replace a4 := m a4 4 1; replace a5 := m a5 5 0
  --> a0 : t ^ 0 * (1 - t) ^ 5 * ↑(c0 * q0) ≤ t ^ 0 * (1 - t) ^ 5 * ↑n0
  --> a1 : t ^ 1 * (1 - t) ^ 4 * ↑(4 * c1 * q0 + c0 * q1) ≤ t ^ 1 * (1 - t) ^ 4 * ↑(4 * n0 + n1)
  --> a2 : t ^ 2 * (1 - t) ^ 3 * ↑(3 * c2 * q0 + 2 * c1 * q1) ≤ t ^ 2 * (1 - t) ^ 3 * ↑(3 * n0 + 2 * n1)
  --> a3 : t ^ 3 * (1 - t) ^ 2 * ↑(2 * c3 * q0 + 3 * c2 * q1) ≤ t ^ 3 * (1 - t) ^ 2 * ↑(2 * n0 + 3 * n1)
  --> a4 : t ^ 4 * (1 - t) ^ 1 * ↑(c4 * q0 + 4 * c3 * q1) ≤ t ^ 4 * (1 - t) ^ 1 * ↑(n0 + 4 * n1)
  --> a5 : t ^ 5 * (1 - t) ^ 0 * ↑(c4 * q1) ≤ t ^ 5 * (1 - t) ^ 0 * ↑n1
  push_cast at a0 a1 a2 a3 a4 a5
  --> a0 : t ^ 0 * (1 - t) ^ 5 * (↑c0 * ↑q0) ≤ t ^ 0 * (1 - t) ^ 5 * ↑n0
  --> a1 : t ^ 1 * (1 - t) ^ 4 * (4 * ↑c1 * ↑q0 + ↑c0 * ↑q1) ≤ t ^ 1 * (1 - t) ^ 4 * (4 * ↑n0 + ↑n1)
  --> a2 : t ^ 2 * (1 - t) ^ 3 * (3 * ↑c2 * ↑q0 + 2 * ↑c1 * ↑q1) ≤ t ^ 2 * (1 - t) ^ 3 * (3 * ↑n0 + 2 * ↑n1)
  --> a3 : t ^ 3 * (1 - t) ^ 2 * (2 * ↑c3 * ↑q0 + 3 * ↑c2 * ↑q1) ≤ t ^ 3 * (1 - t) ^ 2 * (2 * ↑n0 + 3 * ↑n1)
  --> a4 : t ^ 4 * (1 - t) ^ 1 * (↑c4 * ↑q0 + 4 * ↑c3 * ↑q1) ≤ t ^ 4 * (1 - t) ^ 1 * (↑n0 + 4 * ↑n1)
  --> a5 : t ^ 5 * (1 - t) ^ 0 * (↑c4 * ↑q1) ≤ t ^ 5 * (1 - t) ^ 0 * ↑n1
  unfold Be
  --> ⊢ (↑c0 * (1 - t) ^ 4 + ↑c1 * (4 * t * (1 - t) ^ 3) + ↑c2 * (6 * t ^ 2 * (1 - t) ^ 2) + ↑c3 * (4 * t ^ 3 * (1 - t)) + ↑c4 * t ^ 4) * ((1 - t) * ↑q0 + t * ↑q1) ≤ (1 - t) * ↑n0 + t * ↑n1
  linear_combination a0 + a1 + 2 * a2 + 2 * a3 + a4 + a5
lemma nsub_le (a b : ℕ) : (a : ℝ) ≤ ((a - b : ℕ) : ℝ) + b := by exact_mod_cast (le_tsub_add : a ≤ a - b + b)
lemma zlf_aux {c0 c1 c2 c3 c4 n0 n1 s0 s1 t0 t1 : ℕ} (e : zbe c0 c1 c2 c3 c4 n0 n1 (zq3 s0 t0) (zq3 s1 t1) = 0) (k0 : s0 * 16777216 ≤ t0 * t0) (k1 : s1 * 16777216 ≤ t1 * t1) :
    ZI (c0 + 1073741824) (c1 + 1073741824) (c2 + 1073741824) (c3 + 1073741824) (c4 + 1073741824) n0 n1 s0 s1 := fun t B s p q a b c => by
  --> ⊢ B * √s ^ 3 ≤ 8192 * ((1 - t) * ↑n0 + t * ↑n1)
  replace e := zbe_ok e p q
  --> e : Be (↑c0) (↑c1) (↑c2) (↑c3) (↑c4) t * ((1 - t) * ↑(zq3 s0 t0) + t * ↑(zq3 s1 t1)) ≤ (1 - t) * ↑n0 + t * ↑n1
  have A : B ≤ Be c0 c1 c2 c3 c4 t := by unfold Be at a ⊢; /-> a : B + 1073741824 ≤ (↑c0 + 1073741824) * (1 - t) ^ 4 + (↑c1 + 1073741824) * (4 * t * (1 - t) ^ 3) + (↑c2 + 1073741824) * (6 * t ^ 2 * (1 - t) ^ 2) + (↑c3 + 1073741824) * (4 * t ^ 3 * (1 - t)) + (↑c4 + 1073741824) * t ^ 4  ⊢ B ≤ ↑c0 * (1 - t) ^ 4 + ↑c1 * (4 * t * (1 - t) ^ 3) + ↑c2 * (6 * t ^ 2 * (1 - t) ^ 2) + ↑c3 * (4 * t ^ 3 * (1 - t)) + ↑c4 * t ^ 4 -/ linear_combination a
  have P : 0 ≤ Be c0 c1 c2 c3 c4 t := by unfold Be; /-> ⊢ 0 ≤ ↑c0 * (1 - t) ^ 4 + ↑c1 * (4 * t * (1 - t) ^ 3) + ↑c2 * (6 * t ^ 2 * (1 - t) ^ 2) + ↑c3 * (4 * t ^ 3 * (1 - t)) + ↑c4 * t ^ 4 -/ positivity
  have V (x : ℕ) : 3 * x * √s - √s ^ 3 ≤ 2 * √(x : ℝ) ^ 3 := by
    have : 0 ≤ (√(x : ℝ) - √s) ^ 2 * (2 * √(x : ℝ) + √s) := by positivity
    linear_combination this - 3 * √s * sq_sqrt (x.cast_nonneg (α := ℝ))
  have E : √s ^ 3 = s * √s := by rw [pow_succ, sq_sqrt b]
  have S : √s ^ 3 ≤ 8192 * ((1 - t) * zq3 s0 t0 + t * zq3 s1 t1) := by
    linarith only [mul_le_mul_of_nonneg_left (V s0) q, mul_le_mul_of_nonneg_left (V s1) p, mul_le_mul_of_nonneg_left (zq_ok k0) q, mul_le_mul_of_nonneg_left (zq_ok k1) p, mul_le_mul_of_nonneg_right c (sqrt_nonneg s), E]
  linarith only [e, mul_le_mul A S (by positivity) P]
lemma zlf_ok {b0 b1 b2 b3 b4 n0 n1 s0 s1 t0 t1 : ℕ} (h : zlf b0 b1 b2 b3 b4 n0 n1 s0 s1 t0 t1 = 0) : ZI b0 b1 b2 b3 b4 n0 n1 s0 s1 := by
  unfold zlf at h
  --> h : (if zbe (b0 - 1073741824) (b1 - 1073741824) (b2 - 1073741824) (b3 - 1073741824) (b4 - 1073741824) n0 n1 (zq3 s0 t0) (zq3 s1 t1) = 0 ∧ s0 * 16777216 ≤ t0 * t0 ∧ s1 * 16777216 ≤ t1 * t1 then 0 else 1) = 0
  obtain ⟨e, k0, k1⟩ := if0 h
  --> e : zbe (b0 - 1073741824) (b1 - 1073741824) (b2 - 1073741824) (b3 - 1073741824) (b4 - 1073741824) n0 n1 (zq3 s0 t0) (zq3 s1 t1) = 0
  --> k0 : s0 * 16777216 ≤ t0 * t0;  k1 : s1 * 16777216 ≤ t1 * t1
  have k (b : ℕ) := nsub_le b 1073741824
  --> k : ∀ (b : ℕ), ↑b ≤ ↑(b - 1073741824) + ↑1073741824
  simp only [Nat.cast_ofNat] at k
  --> k : ∀ (b : ℕ), ↑b ≤ ↑(b - 1073741824) + 1073741824
  exact (zlf_aux e k0 k1).mono (k _) (k _) (k _) (k _) (k _) le_rfl le_rfl le_rfl le_rfl
lemma dv_up {a b k : ℕ} (h : a ≤ k * b) : (a : ℝ) / k ≤ b := div_le_of_le_mul₀ k.cast_nonneg b.cast_nonneg (by rw [mul_comm]; /-> ⊢ ↑a ≤ ↑k * ↑b -/ exact_mod_cast h)
noncomputable def gzr (L : ℕ → ℕ → ℕ → ℕ → ℕ → ℕ → ℕ → ℕ → ℕ → ℕ → ℕ → ℕ) (W : ℕ → ℕ → ℕ) (f : ℕ) (b0 : ℕ) (b1 : ℕ) (b2 : ℕ) (b3 : ℕ) (b4 : ℕ) (n0 : ℕ) (n1 : ℕ) (s0 : ℕ) (s1 : ℕ) (t0 : ℕ) (t1 : ℕ) : ℕ := (let l1 : ℕ := (((b0 + b1) + (1 : ℕ)) / (2 : ℕ)); let l2 : ℕ := ((((b0 + ((2 : ℕ) * b1)) + b2) + (3 : ℕ)) / (4 : ℕ)); let l3 : ℕ := ((((b0 + ((3 : ℕ) * (b1 + b2))) + b3) + (7 : ℕ)) / (8 : ℕ)); let bm : ℕ := (((((b0 + ((4 : ℕ) * (b1 + b3))) + ((6 : ℕ) * b2)) + b4) + (15 : ℕ)) / (16 : ℕ)); let g1 : ℕ := ((((b1 + ((3 : ℕ) * (b2 + b3))) + b4) + (7 : ℕ)) / (8 : ℕ)); let g2 : ℕ := ((((b2 + ((2 : ℕ) * b3)) + b4) + (3 : ℕ)) / (4 : ℕ)); let g3 : ℕ := (((b3 + b4) + (1 : ℕ)) / (2 : ℕ)); let nm : ℕ := ((n0 + n1) / (2 : ℕ)); let sm : ℕ := (((s0 + s1) + (1 : ℕ)) / (2 : ℕ)); let tm : ℕ := (W sm ((((11 : ℕ) * t0) + ((5 : ℕ) * t1)) / (16 : ℕ))); (if (f = (0 : ℕ)) then (1 : ℕ) else (if ((((L b0 l1 l2 l3 bm n0 nm s0 sm t0 tm) = (0 : ℕ)) ∨ ((gzr L W (f - (1 : ℕ)) b0 l1 l2 l3 bm n0 nm s0 sm t0 tm) = (0 : ℕ))) ∧ (((L bm g1 g2 g3 b4 nm n1 sm s1 tm t1) = (0 : ℕ)) ∨ ((gzr L W (f - (1 : ℕ)) bm g1 g2 g3 b4 nm n1 sm s1 tm t1) = (0 : ℕ)))) then (0 : ℕ) else (1 : ℕ))))
lemma gzr_eq : zrc = gzr zlf znw := by delta zrc gzr zrc._unary gzr._unary; rfl
lemma zrc_ok (f) {b0 b1 b2 b3 b4 n0 n1 s0 s1 t0 t1 : ℕ} (h : zrc f b0 b1 b2 b3 b4 n0 n1 s0 s1 t0 t1 = 0) : ZI b0 b1 b2 b3 b4 n0 n1 s0 s1 := by
  rw [gzr_eq] at h
  --> h : gzr zlf znw f b0 b1 b2 b3 b4 n0 n1 s0 s1 t0 t1 = 0
  induction f generalizing b0 b1 b2 b3 b4 n0 n1 s0 s1 t0 t1 with
  --> h : gzr zlf znw 0 b0 b1 b2 b3 b4 n0 n1 s0 s1 t0 t1 = 0
  | zero => rw [gzr] at h; simp at h
  | succ f ih =>
    --> ih : ∀ {b0 b1 b2 b3 b4 n0 n1 s0 s1 t0 t1 : ℕ}, gzr zlf znw f b0 b1 b2 b3 b4 n0 n1 s0 s1 t0 t1 = 0 → ZI ↑b0 ↑b1 ↑b2 ↑b3 ↑b4 ↑n0 ↑n1 ↑s0 ↑s1
    --> h : gzr zlf znw (f + 1) b0 b1 b2 b3 b4 n0 n1 s0 s1 t0 t1 = 0
    rw [gzr] at h
    obtain ⟨a, b⟩ := if0 ((if_neg f.succ_ne_zero).symm.trans h)
    clear h
    have d2 (x : ℕ) := dv_up (show x ≤ 2 * ((x + 1) / 2) by clear a b; omega)
    --> d2 : ∀ (x : ℕ), ↑x / ↑2 ≤ ↑((x + 1) / 2)
    have d4 (x : ℕ) := dv_up (show x ≤ 4 * ((x + 3) / 4) by clear a b; omega)
    --> d4 : ∀ (x : ℕ), ↑x / ↑4 ≤ ↑((x + 3) / 4)
    have d8 (x : ℕ) := dv_up (show x ≤ 8 * ((x + 7) / 8) by clear a b; omega)
    --> d8 : ∀ (x : ℕ), ↑x / ↑8 ≤ ↑((x + 7) / 8)
    have d16 (x : ℕ) := dv_up (show x ≤ 16 * ((x + 15) / 16) by clear a b; omega)
    --> d16 : ∀ (x : ℕ), ↑x / ↑16 ≤ ↑((x + 15) / 16)
    have dn : (((n0 + n1) / 2 : ℕ) : ℝ) ≤ (n0 + n1) / 2 := Nat.cast_div_le.trans_eq (by push_cast; /-> ⊢ (↑n0 + ↑n1) / 2 = (↑n0 + ↑n1) / 2 -/ rfl)
    refine ZI.split ((a.elim zlf_ok ih).mono le_rfl (Eq.trans_le ?_ (d2 _)) (Eq.trans_le ?_ (d4 _)) (Eq.trans_le ?_ (d8 _)) (Eq.trans_le ?_ (d16 _)) le_rfl dn le_rfl (Eq.trans_le ?_ (d2 _)))
      ((b.elim zlf_ok ih).mono (Eq.trans_le ?_ (d16 _)) (Eq.trans_le ?_ (d8 _)) (Eq.trans_le ?_ (d4 _)) (Eq.trans_le ?_ (d2 _)) le_rfl dn le_rfl (Eq.trans_le ?_ (d2 _)) le_rfl)
    --> ⊢ (↑b0 + ↑b1) / 2 = ↑(b0 + b1) / ↑2
    all_goals push_cast; rfl
def Apx (d : ℕ) (l D : ℝ) : Prop := 268435456 * D + l * 2147483640 ≤ d ∧ d ≤ 268435456 * D + l * 2147483656
lemma zub_ok {a b : ℕ} {x : ℝ} (h : 192 * x + b ≤ a + 2400) : x ≤ zub a b := by
  have k : a + 2400 ≤ 192 * zub a b + b := by unfold zub; /-> ⊢ a + 2400 ≤ 192 * ((a + 2400 - b) / 192 + 1) + b -/ omega
  have : (a : ℝ) + 2400 ≤ 192 * (zub a b : ℝ) + b := by exact_mod_cast k
  linarith only [h, this]
lemma zds_ok {a b : ℕ} {x : ℝ} (h : x + b ≤ a + 16) (k : -x + a ≤ b + 16) : |x| ≤ zds a b := by
  have p : a + 16 ≤ zds a b + b ∧ b + 16 ≤ zds a b + a := by unfold zds; /-> ⊢ a + 16 ≤ a - b + (b - a) + 16 + b ∧ b + 16 ≤ a - b + (b - a) + 16 + a -/ omega
  have q : (a : ℝ) + 16 ≤ zds a b + b ∧ (b : ℝ) + 16 ≤ zds a b + a := by exact_mod_cast p
  exact abs_le.2 ⟨by linarith only [k, q.2], by linarith only [h, q.1]⟩
lemma zla_ok {l s u e : ℕ} (h : zla l s u e = 0) {L S U E : ℝ} (a : l ≤ 268435456 * L) (b : s ≤ 268435456 * S) (c : |268435456 * U| ≤ u) (d : |268435456 * E| ≤ e) : U ^ 2 + E ^ 2 ≤ L ^ 2 * S := by
  unfold zla at h
  --> h : (if 16 * (u * u + e * e) ≤ l * l / 16777216 * s then 0 else 1) = 0
  have k := (Nat.cast_le (α := ℝ)).2 (if0 h)
  --> k : ↑(16 * (u * u + e * e)) ≤ ↑(l * l / 16777216 * s)
  have p := mul_le_mul_of_nonneg_right (Nat.cast_div_le (α := ℝ) (m := l * l) (n := 16777216)) (s.cast_nonneg (α := ℝ))
  --> p : ↑(l * l / 16777216) * ↑s ≤ ↑(l * l) / ↑16777216 * ↑s
  have q := mul_le_mul (pow_le_pow_left₀ l.cast_nonneg a 2) b s.cast_nonneg (sq_nonneg _)
  --> q : ↑l ^ 2 * ↑s ≤ (268435456 * L) ^ 2 * (268435456 * S)
  replace c := sq_le_sq' (abs_le.1 c).1 (abs_le.1 c).2
  --> c : (268435456 * U) ^ 2 ≤ ↑u ^ 2
  replace d := sq_le_sq' (abs_le.1 d).1 (abs_le.1 d).2
  --> d : (268435456 * E) ^ 2 ≤ ↑e ^ 2
  push_cast at k p
  --> k : 16 * (↑u * ↑u + ↑e * ↑e) ≤ ↑(l * l / 16777216) * ↑s
  --> p : ↑(l * l / 16777216) * ↑s ≤ ↑l * ↑l / 16777216 * ↑s
  linarith only [k, p, q, c, d]
lemma zfd_ok {b0 b1 b2 b3 b4 n0 n1 s0 s1 H l u0 u1 e : ℕ} (h : zfd b0 b1 b2 b3 b4 n0 n1 s0 s1 H l u0 u1 e = 0) :
    H < s1 ∧ H < s0 ∧ 0 < n0 ∧ 0 < n1 ∧ 0 < l ∧ zla l s0 u0 e = 0 ∧ zla l s1 u1 e = 0 ∧ ZI b0 b1 b2 b3 b4 (n0 * 16777216) (n1 * 16777216) (s0 + 48) (s1 + 48) := by
  unfold zfd at h
  --> h : (if H < s1 ∧ H < s0 ∧ 0 < n0 ∧ 0 < n1 ∧ 0 < l ∧ zla l s0 u0 e = 0 ∧ zla l s1 u1 e = 0 ∧ zrc 20 b0 b1 b2 b3 b4 (n0 * 16777216) (n1 * 16777216) (s0 + 48) (s1 + 48) (zsq (s0 + 48)) (zsq (s1 + 48)) = 0 then 0 else 1) = 0
  obtain ⟨a, b, c, d, e, f, g, k⟩ := if0 h
  --> h : (if H < s1 ∧ H < s0 ∧ 0 < n0 ∧ 0 < n1 ∧ 0 < l ∧ zla l s0 u0 e✝ = 0 ∧ zla l s1 u1 e✝ = 0 ∧ … then 0 else 1) = 0
  --> a : H < s1;  b : H < s0;  c : 0 < n0;  d : 0 < n1;  e : 0 < l;  f : zla l s0 u0 e✝ = 0
  --> g : zla l s1 u1 e✝ = 0
  --> k : zrc 20 b0 b1 b2 b3 b4 (n0 * 16777216) (n1 * 16777216) (s0 + 48) (s1 + 48) (zsq (s0 + 48)) (zsq (s1 + 48)) = 0
  --> ⊢ H < s1 ∧ H < s0 ∧ 0 < n0 ∧ 0 < n1 ∧ 0 < l ∧ zla l s0 u0 e✝ = 0 ∧ zla l s1 u1 e✝ = 0 ∧ …
  have := zrc_ok _ k
  --> this : ZI ↑b0 ↑b1 ↑b2 ↑b3 ↑b4 ↑(n0 * 16777216) ↑(n1 * 16777216) ↑(s0 + 48) ↑(s1 + 48)
  push_cast at this
  --> this : ZI (↑b0) (↑b1) (↑b2) (↑b3) (↑b4) (↑n0 * 16777216) (↑n1 * 16777216) (↑s0 + 48) (↑s1 + 48)
  exact ⟨a, b, c, d, e, f, g, this⟩
lemma nsub {a b c : ℕ} (h : c < a - b) : ((a - b : ℕ) : ℝ) = a - b := Nat.cast_sub (by omega)
lemma zfc_ok {A B0 B1 B2 B3 B4 S0 S1 N0 N1 H L X Y E0 E1 : ℕ} (h : zfc A B0 B1 B2 B3 B4 S0 S1 N0 N1 H L X Y E0 E1 = 0) {a b0 b1 b2 b3 b4 s0 s1 n0 n1 hh l x y e0 e1 c B s N u h' l' : ℝ} (hc : |c| ≤ 1)
    (ha : Apx A 1 a) (h0 : Apx B0 10 b0) (h1 : Apx B1 10 b1) (h2 : Apx B2 6 b2) (h3 : Apx B3 4 b3) (h4 : Apx B4 2 b4) (hs0 : Apx S0 2 s0) (hs1 : Apx S1 1 s1) (hn0 : Apx N0 4 n0) (hn1 : Apx N1 1 n1)
    (hH : Apx H 2 hh) (hl : Apx L 1 l) (hx : Apx X 1 x) (hy : Apx Y 1 y) (he0 : Apx E0 1 e0) (he1 : Apx E1 1 e1)
    (eB : B = a + b0 + b1 * c + b2 * (2 * c ^ 2 - 1) + b3 * (4 * c ^ 3 - 3 * c) + b4 * (2 * (2 * c ^ 2 - 1) ^ 2 - 1)) (es : s = s0 - s1 * c) (eN : N = n0 - n1 * c) (eu : u = ds c x y (e0 - e1)) (eh : h' = hh) (el : l' = l) :
    h' < s ∧ u ≤ l' ^ 2 * s ∧ B * √s ^ 3 ≤ N := by
  unfold zfc at h
  obtain ⟨k1, k0, m0, m1, ml, z0, z1, I⟩ := zfd_ok h
  --> k1 : H - 4294967280 < S0 - (S1 + 2147483672);  k0 : H - 4294967280 < S0 + S1 - 6442450968
  --> m0 : 0 < N0 + N1 - 10737418280;  m1 : 0 < N0 - (N1 + 6442450984);  ml : 0 < L - 2147483656
  --> z0 : zla (L - 2147483656) (S0 + S1 - 6442450968) (zds (X + Y) 4294967296) (zds E0 E1) = 0
  --> z1 : zla (L - 2147483656) (S0 - (S1 + 2147483672)) (zds X Y) (zds E0 E1) = 0
  clear h
  have p : 0 ≤ (c + 1) / 2 := by linarith only [(abs_le.1 hc).1]
  have q : 0 ≤ 1 - (c + 1) / 2 := by linarith only [(abs_le.1 hc).2]
  have K : hh < s ∧ 0 ≤ s := by
    have a := (Nat.cast_le (α := ℝ)).2 (Nat.add_one_le_of_lt k0)
    --> ha : Apx A 1 a✝
    --> eB : B = a✝ + b0 + b1 * c + b2 * (2 * c ^ 2 - 1) + b3 * (4 * c ^ 3 - 3 * c) + b4 * (2 * (2 * c ^ 2 - 1) ^ 2 - 1)
    --> a : ↑(H - 4294967280 + 1) ≤ ↑(S0 + S1 - 6442450968)
    have b := (Nat.cast_le (α := ℝ)).2 (Nat.add_one_le_of_lt k1)
    --> b : ↑(H - 4294967280 + 1) ≤ ↑(S0 - (S1 + 2147483672))
    have d := nsub_le H 4294967280
    --> d : ↑H ≤ ↑(H - 4294967280) + ↑4294967280
    have e := (H - 4294967280).cast_nonneg (α := ℝ)
    --> e : 0 ≤ ↑(H - 4294967280)
    rw [nsub k0] at a; rw [nsub k1] at b
    --> a : ↑(H - 4294967280 + 1) ≤ ↑(S0 + S1) - ↑6442450968
    --> b : ↑(H - 4294967280 + 1) ≤ ↑S0 - ↑(S1 + 2147483672)
    generalize H - 4294967280 = G at a b d e
    --> G : ℕ;  a : ↑(G + 1) ≤ ↑(S0 + S1) - ↑6442450968;  b : ↑(G + 1) ≤ ↑S0 - ↑(S1 + 2147483672)
    --> d : ↑H ≤ ↑G + ↑4294967280;  e : 0 ≤ ↑G
    push_cast at a b d
    --> d : ↑H ≤ ↑G + 4294967280;  a : ↑G + 1 ≤ ↑S0 + ↑S1 - 6442450968;  b : ↑G + 1 ≤ ↑S0 - (↑S1 + 2147483672)
    have a' : G + 1 ≤ 268435456 * (s0 + s1) := by linarith only [a, hs0.2, hs1.2]
    have b' : G + 1 ≤ 268435456 * (s0 - s1) := by linarith only [b, hs0.2, hs1.1]
    constructor <;> linarith only [mul_le_mul_of_nonneg_left a' q, mul_le_mul_of_nonneg_left b' p, es, d, e, hH.1]
  refine ⟨eh ▸ K.1, ?_, ?_⟩
  --> ⊢ u ≤ l' ^ 2 * s
  · have L' : ((L - 2147483656 : ℕ) : ℝ) ≤ 268435456 * l := by rw [nsub ml]; push_cast; /-> ⊢ ↑L - 2147483656 ≤ 268435456 * l -/ linarith only [hl.2]
    have E : |268435456 * (e0 - e1)| ≤ zds E0 E1 := zds_ok (by linarith only [he0.1, he1.2]) (by linarith only [he0.2, he1.1])
    have a := zla_ok z0 (S := s0 + s1) (U := x + y) L' (by rw [nsub k0]; push_cast; linarith only [hs0.2, hs1.2]) (zds_ok (by push_cast; linarith only [hx.1, hy.1]) (by push_cast; linarith only [hx.2, hy.2])) E
    --> ha : Apx A 1 a✝
    --> eB : B = a✝ + b0 + b1 * c + b2 * (2 * c ^ 2 - 1) + b3 * (4 * c ^ 3 - 3 * c) + b4 * (2 * (2 * c ^ 2 - 1) ^ 2 - 1)
    --> a : (x + y) ^ 2 + (e0 - e1) ^ 2 ≤ l ^ 2 * (s0 + s1)
    have b := zla_ok z1 (S := s0 - s1) (U := x - y) L' (by rw [nsub k1]; push_cast; linarith only [hs0.2, hs1.1]) (zds_ok (by linarith only [hx.1, hy.2]) (by linarith only [hx.2, hy.1])) E
    --> b : (x - y) ^ 2 + (e0 - e1) ^ 2 ≤ l ^ 2 * (s0 - s1)
    rw [eu, el, es, ds, dt]
    --> ⊢ x * x + y * y - (x * y + y * x) * c + (e0 - e1) * (e0 - e1) ≤ l ^ 2 * (s0 - s1 * c)
    linarith only [mul_le_mul_of_nonneg_left a q, mul_le_mul_of_nonneg_left b p]
  --> ⊢ B * √s ^ 3 ≤ N
  have J : ZI (8388608 * (a + b0 - b1 + b2 - b3 + b4) + 1073741824) (8388608 * (a + b0 - b1 / 2 - b2 + 7 / 2 * b3 - 7 * b4) + 1073741824) (8388608 * (a + b0 - 5 / 3 * b2 + 35 / 3 * b4) + 1073741824)
      (8388608 * (a + b0 + b1 / 2 - b2 - 7 / 2 * b3 - 7 * b4) + 1073741824) (8388608 * (a + b0 + b1 + b2 + b3 + b4) + 1073741824)
      (4503599627370496 * (n0 + n1)) (4503599627370496 * (n0 - n1)) (268435456 * (s0 + s1)) (268435456 * (s0 - s1)) := by
    refine I.mono (zub_ok ?_) (zub_ok ?_) (zub_ok ?_) (zub_ok ?_) (zub_ok ?_) ?_ ?_ ?_ ?_
    --> ⊢ 192 * … + ↑(6 * (B1 + B3)) ≤ ↑(6 * (A + B0 + B2 + B4) + 141733920768) + 2400
    iterate 5 (push_cast; linarith only [ha.1, h0.1, h1.1, h1.2, h2.1, h2.2, h3.1, h3.2, h4.1, h4.2])
    --> ⊢ ↑(N0 + N1 - 10737418280) * 16777216 ≤ 4503599627370496 * (n0 + n1)
    · rw [nsub m0]; push_cast; /-> ⊢ (↑N0 + ↑N1 - 10737418280) * 16777216 ≤ 4503599627370496 * (n0 + n1) -/ linarith only [hn0.2, hn1.2]
    --> ⊢ ↑(N0 - (N1 + 6442450984)) * 16777216 ≤ 4503599627370496 * (n0 - n1)
    · rw [nsub m1]; push_cast; /-> ⊢ (↑N0 - (↑N1 + 6442450984)) * 16777216 ≤ 4503599627370496 * (n0 - n1) -/ linarith only [hn0.2, hn1.1]
    --> ⊢ 268435456 * (s0 + s1) ≤ ↑(S0 + S1 - 6442450968) + 48
    · rw [nsub k0]; push_cast; /-> ⊢ 268435456 * (s0 + s1) ≤ ↑S0 + ↑S1 - 6442450968 + 48 -/ linarith only [hs0.1, hs1.1]
    --> ⊢ 268435456 * (s0 - s1) ≤ ↑(S0 - (S1 + 2147483672)) + 48
    · rw [nsub k1]; push_cast; /-> ⊢ 268435456 * (s0 - s1) ≤ ↑S0 - (↑S1 + 2147483672) + 48 -/ linarith only [hs0.1, hs1.2]
  have R := J ((c + 1) / 2) (8388608 * B) (16384 ^ 2 * s) p q (le_of_eq (by rw [eB, Be]; ring)) (mul_nonneg (by norm_num) K.2) (le_of_eq (by rw [es]; /-> ⊢ 16384 ^ 2 * (s0 - s1 * c) = (1 - (c + 1) / 2) * (268435456 * (s0 + s1)) + (c + 1) / 2 * (268435456 * (s0 - s1)) -/ ring))
  --> R : 8388608 * B * √(16384 ^ 2 * s) ^ 3 ≤ 8192 * ((1 - (c + 1) / 2) * (4503599627370496 * (n0 + n1)) + (c + 1) / 2 * (4503599627370496 * (n0 - n1)))
  rw [sqrt_mul (by norm_num), sqrt_sq (by norm_num)] at R
  --> R : 8388608 * B * (16384 * √s) ^ 3 ≤ …
  linarith only [R, eN]
lemma zgd_mul {g f : ℕ} {G F : ℝ} (a : zgd g G = 0) (b : zgd f F = 0) : -3.97 ≤ G * F ∧ |((g : ℝ) - 536870912) * (f - 536870912) - 72057594037927936 * (G * F)| ≤ 700000000 := by
  unfold zgd at a b
  --> a : (if |G| ≤ 1.99 ∧ |↑g - (268435456 * G + 536870912)| ≤ 0.6 then 0 else 1) = 0
  --> b : (if |F| ≤ 1.99 ∧ |↑f - (268435456 * F + 536870912)| ≤ 0.6 then 0 else 1) = 0
  obtain ⟨a1, a2⟩ := if0 a
  --> a1 : |G| ≤ 1.99;  a2 : |↑g - (268435456 * G + 536870912)| ≤ 0.6
  obtain ⟨b1, b2⟩ := if0 b
  --> b1 : |F| ≤ 1.99;  b2 : |↑f - (268435456 * F + 536870912)| ≤ 0.6
  have p := abs_le.1 (amul a1 b1); have q := abs_le.1 (amul a1 b2); have r := abs_le.1 (amul a2 b1); have s := abs_le.1 (amul a2 b2)
  --> p : -(1.99 * 1.99) ≤ G * F ∧ G * F ≤ 1.99 * 1.99
  --> q : -(1.99 * 0.6) ≤ G * (↑f - (268435456 * F + 536870912)) ∧ G * (↑f - (268435456 * F + 536870912)) ≤ 1.99 * 0.6
  --> r : -(0.6 * 1.99) ≤ (↑g - (268435456 * G + 536870912)) * F ∧ (↑g - (268435456 * G + 536870912)) * F ≤ 0.6 * 1.99
  --> s : -(0.6 * 0.6) ≤ (↑g - (268435456 * G + 536870912)) * (↑f - (268435456 * F + 536870912)) ∧ (↑g - (268435456 * G + 536870912)) * (↑f - (268435456 * F + 536870912)) ≤ 0.6 * 0.6
  exact ⟨by linarith only [p.1], abs_le.2 ⟨by linarith only [q.1, r.1, s.1], by linarith only [q.2, r.2, s.2]⟩⟩
lemma zmu_ok {g f g' f' : ℕ} {G F G' F' : ℝ} (a : zgd g G = 0) (b : zgd f F = 0) (a' : zgd g' G' = 0) (b' : zgd f' F' = 0) :
    Apx ((g * f + g' * f' + 1152921504606846976 - 536870912 * (g + f + g' + f')) / 268435456) 1 (G * F + G' * F') := by
  obtain ⟨p, q⟩ := zgd_mul a b
  --> p : -3.97 ≤ G * F
  --> q : |(↑g - 536870912) * (↑f - 536870912) - 72057594037927936 * (G * F)| ≤ 700000000
  obtain ⟨r, s⟩ := zgd_mul a' b'
  --> r : -3.97 ≤ G' * F'
  --> s : |(↑g' - 536870912) * (↑f' - 536870912) - 72057594037927936 * (G' * F')| ≤ 700000000
  rw [abs_le] at q s
  --> q : -700000000 ≤ … ∧ (↑g - 536870912) * (↑f - 536870912) - 72057594037927936 * (G * F) ≤ 700000000
  --> s : -700000000 ≤ … ∧ (↑g' - 536870912) * (↑f' - 536870912) - 72057594037927936 * (G' * F') ≤ 700000000
  have k : ((536870912 * (g + f + g' + f') : ℕ) : ℝ) ≤ (g * f + g' * f' + 1152921504606846976 : ℕ) := by push_cast; /-> ⊢ 536870912 * (↑g + ↑f + ↑g' + ↑f') ≤ ↑g * ↑f + ↑g' * ↑f' + 1152921504606846976 -/ linarith only [p, q.1, r, s.1]
  have K (x y : ℕ) (k : y ≤ x) : 268435456 * ((x - y) / 268435456) + y ≤ x ∧ x ≤ 268435456 * ((x - y) / 268435456 + 1) + y := by clear * - k; omega
  obtain ⟨u, v⟩ := K _ _ (Nat.cast_le.1 k)
  --> u : 268435456 * ((g * f + g' * f' + 1152921504606846976 - 536870912 * (g + f + g' + f')) / 268435456) + 536870912 * (g + f + g' + f') ≤ g * f + g' * f' + 1152921504606846976
  --> v : g * f + g' * f' + 1152921504606846976 ≤ 268435456 * ((g * f + g' * f' + 1152921504606846976 - 536870912 * (g + f + g' + f')) / 268435456 + 1) + 536870912 * (g + f + g' + f')
  generalize (g * f + g' * f' + 1152921504606846976 - 536870912 * (g + f + g' + f')) / 268435456 = z at u v ⊢
  --> z : ℕ;  u : 268435456 * z + 536870912 * (g + f + g' + f') ≤ g * f + g' * f' + 1152921504606846976
  --> v : g * f + g' * f' + 1152921504606846976 ≤ 268435456 * (z + 1) + 536870912 * (g + f + g' + f')
  --> ⊢ Apx z 1 (G * F + G' * F')
  rw [← Nat.cast_le (α := ℝ)] at u v
  --> u : ↑(268435456 * z + 536870912 * (g + f + g' + f')) ≤ ↑(g * f + g' * f' + 1152921504606846976)
  --> v : ↑(g * f + g' * f' + 1152921504606846976) ≤ ↑(268435456 * (z + 1) + 536870912 * (g + f + g' + f'))
  push_cast at u v
  --> u : 268435456 * ↑z + 536870912 * (↑g + ↑f + ↑g' + ↑f') ≤ ↑g * ↑f + ↑g' * ↑f' + 1152921504606846976
  --> v : ↑g * ↑f + ↑g' * ↑f' + 1152921504606846976 ≤ 268435456 * (↑z + 1) + 536870912 * (↑g + ↑f + ↑g' + ↑f')
  exact ⟨by linarith only [v, q.1, s.1], by linarith only [u, q.2, s.2]⟩
lemma Apx.add {d e : ℕ} {l k j D E : ℝ} (a : Apx d l D) (b : Apx e k E) (h : j = l + k) : Apx (d + e) j (D + E) := by
  unfold Apx; push_cast; /-> ⊢ 268435456 * (D + E) + j * 2147483640 ≤ ↑d + ↑e ∧ ↑d + ↑e ≤ 268435456 * (D + E) + j * 2147483656 -/ exact ⟨by linarith only [a.1, b.1, h], by linarith only [a.2, b.2, h]⟩
def ZG (c e p : ℕ) : Prop := ∀ k < 48, zgd (zU (p + k) / 4294967296) (YG c e k) = 0 ∧ zgd (zU (p + k) % 4294967296) (YF c e k) = 0
section
variable {c n m p q : ℕ}
lemma zps_ok (a : ZG c n p) (b : ZG c m q) {k} (h : k < 48) : Apx (zps (zU (p + k)) (zU (q + k))) 1 (YG c n k * YF c m k + YG c m k * YF c n k) := by
  unfold zps; /-> ⊢ Apx ((zU (p + k) / 4294967296 * (zU (q + k) % 4294967296) + zU (q + k) / 4294967296 * (zU (p + k) % 4294967296) + 1152921504606846976 - 536870912 * (zU (p + k) / 4294967296 + zU (q + k) % 4294967296 + zU (q + k) / 4294967296 + zU (p + k) % 4294967296)) / 268435456) 1 … -/ exact zmu_ok (a k h).1 (b k h).2 (b k h).1 (a k h).2
lemma zsm_ok (a : ZG c n p) (b : ZG c m q) (o l : ℕ) {j : ℝ} (h : o + l ≤ 48 := by norm_num) (e : j = l := by norm_num) :
    Apx (zsm (p + o) (q + o) l) j (∑ k ∈ range l, (YG c n (o + k) * YF c m (o + k) + YG c m (o + k) * YF c n (o + k))) := by
  subst e; unfold zsm; simp only [Nat.add_assoc]
  --> ⊢ Apx (∑ x ∈ range l, zps (zU (p + (o + x))) (zU (q + (o + x)))) (↑l) …
  induction l with
  --> h : o + 0 ≤ 48  ⊢ Apx (∑ x ∈ range 0, …) (↑0) (∑ k ∈ range 0, …)
  | zero => simp [Apx]
  --> ih : o + l ≤ 48 → Apx (∑ x ∈ range l, zps (zU (p + (o + x))) (zU (q + (o + x)))) (↑l) (∑ k ∈ range l, (YG c n (o + k) * YF c m (o + k) + YG c m (o + k) * YF c n (o + k)))
  --> h : o + (l + 1) ≤ 48  ⊢ Apx (∑ x ∈ range (l + 1), …) (↑(l + 1)) (∑ k ∈ range (l + 1), …)
  | succ l ih => rw [sum_range_succ, sum_range_succ]; /-> ⊢ Apx (∑ x ∈ range l, … + zps (zU (p + (o + l))) (zU (q + (o + l)))) (↑(l + 1)) (∑ x ∈ range l, (YG c n (o + x) * YF c m (o + x) + YG c m (o + x) * YF c n (o + x)) + (YG c n (o + l) * YF c m (o + l) + YG c m (o + l) * YF c n (o + l))) -/ exact (ih (by omega)).add (zps_ok a b (by omega)) (by push_cast; /-> ⊢ ↑l + 1 = ↑l + 1 -/ ring)
lemma zhf_ok (a : ZG c n p) (b : ZG c m q) (o : ℕ) (h : o < 47 := by norm_num) : Apx (zhf (p + o) (q + o)) 1 (YG c n o * YF c m o + YG c n (o + 1) * YF c m (o + 1)) := by
  unfold zhf; rw [Nat.add_assoc p, Nat.add_assoc q]; unfold zmu; /-> ⊢ Apx ((zU (p + o) / 4294967296 * (zU (q + o) % 4294967296) + zU (p + (o + 1)) / 4294967296 * (zU (q + (o + 1)) % 4294967296) + 1152921504606846976 - 536870912 * (zU (p + o) / 4294967296 + zU (q + o) % 4294967296 + zU (p + (o + 1)) / 4294967296 + zU (q + (o + 1)) % 4294967296)) / 268435456) 1 … -/ exact zmu_ok (a o (by omega)).1 (b o (by omega)).2 (a (o + 1) (by omega)).1 (b (o + 1) (by omega)).2
def yn (c e : ℕ) : Nd := ⟨YN c e 0, YN c e 1, YN c e 2, YN c e 3, YN c e 4, YN c e 5, YN c e 6, YN c e 7, YN c e 8, YN c e 9, fun k => zPW c 1 * XF e k, fun k => zPW c 1 * XG e k⟩
lemma yn_eq (c e) : yn c e = Sc 0 (-((3 + 2 * c : ℕ) : ℝ)) (xn e) := by
  have (f : ℕ → ℝ) : rot 0 (-((3 + 2 * c : ℕ) : ℝ)) f = fun k => zPW c 1 * f k := by
    ext k; simp only [rot, Pi.zero_apply, mul_zero, cos_zero, sin_zero, one_mul, zero_mul, add_zero, zPW, pow_one]; /-> k : ℕ  ⊢ lam (-↑(3 + 2 * c)) * f k = lmn (-↑(3 + 2 * c)) * f k -/ rfl
  rw [Sc, this, this]; rfl
lemma zpr_ok (a : ZG c n p) (b : ZG c m q) (h : zpr p q = 0) : NP CH (yn c n) (yn c m) := fun θ => by
  have K {p q r s : Prop} {x y : ℝ} (h : x < y ∧ q ∧ r) : (p → q ∧ r) ∧ (y ≤ x → s) := ⟨fun _ => h.2, fun k => (h.1.not_ge k).elim⟩
  unfold zpr at h
  --> h : zfc (zsm (p + 32) (q + 32) 1) (zsm (p + 0) (q + 0) 10) (zsm (p + 10) (q + 10) 10) (zsm (p + 20) (q + 20) 6) (zsm (p + 26) (q + 26) 4) (zsm (p + 30) (q + 30) 2) (zsm (p + 33) (q + 33) 2) (zsm (p + 35) (q + 35) 1) (zsm (p + 36) (q + 36) 4) (zsm (p + 40) (q + 40) 1) (zsm (p + 41) (q + 41) 2) (zsm (p + 43) (q + 43) 1) (zhf (p + 44) (q + 44)) (zhf (q + 44) (p + 44)) (zhf (p + 46) (q + 46)) (zhf (q + 46) (p + 46)) = 0
  --> ⊢ (long)
  unfold NQ
  refine K (zfc_ok h (abs_cos_le_one θ) (zsm_ok a b 32 1) (zsm_ok a b 0 10) (zsm_ok a b 10 10) (zsm_ok a b 20 6) (zsm_ok a b 26 4) (zsm_ok a b 30 2) (zsm_ok a b 33 2) (zsm_ok a b 35 1)
    (zsm_ok a b 36 4) (zsm_ok a b 40 1) (zsm_ok a b 41 2) (zsm_ok a b 43 1) (zhf_ok a b 44) (zhf_ok b a 44) (zhf_ok a b 46) (zhf_ok b a 46) ?_ ?_ ?_ ?_ ?_ ?_)
  · have c4 : cos (4 * θ) = 2 * cos (2 * θ) ^ 2 - 1 := by rw [← cos_two_mul]; ring_nf
    simp only [Bb, yn, sum_range_succ, sum_range_zero, Nat.reduceAdd]
    simp only [YG, YF, BB.mk, Nat.reduceLT, ↓reduceIte, Nat.cast_ofNat, Nat.cast_zero, Nat.cast_one, zero_mul, one_mul, cos_zero, c4, cos_two_mul, cos_three_mul]
    ring
  --> ⊢ ds (cos θ) (yn c n).r (yn c m).r ((yn c n).z - (yn c m).z) = ∑ k ∈ range 2, (YG c n (33 + k) * YF c m (33 + k) + YG c m (33 + k) * YF c n (33 + k)) - (∑ k ∈ range 1, (YG c n (35 + k) * YF c m (35 + k) + YG c m (35 + k) * YF c n (35 + k))) * cos θ
  all_goals
    simp only [ds, dt, yn, sum_range_succ, sum_range_zero, Nat.reduceAdd]
    simp only [YG, YF, Nat.reduceLT, Nat.reduceEqDiff, ↓reduceIte]
    ring
lemma pairf_ok (F : ∀ e < nE, ∀ c < 8, ∀ k < 48, c < zcl e ∨ zgd (zU (zof c e + k) / 4294967296) (YG c e k) = 0 ∧ zgd (zU (zof c e + k) % 4294967296) (YF c e k) = 0) (h : pairf n m = 0) : NP CH (xn n) (xn m) := by
  unfold pairf at h
  --> h : (have c := max (zcl n) (zcl m); if c < 8 ∧ n < nE ∧ m < nE ∧ zpr (zof c n) (zof c m) = 0 ∨ pairc n m = 0 then 0 else 1) = 0
  obtain ⟨a, b, d, e⟩ | k := if0 h
  swap; /-> k : pairc n m = 0 -/ exact pairc_ok k
  --> a : max (zcl n) (zcl m) < 8;  b : n < nE;  d : m < nE
  --> e : zpr (zof (max (zcl n) (zcl m)) n) (zof (max (zcl n) (zcl m)) m) = 0
  have k := (zpr_ok (fun k h => (F n b _ a k h).resolve_left (le_max_left _ _).not_gt) (fun k h => (F m d _ a k h).resolve_left (le_max_right _ _).not_gt) e).sc (α := 0) (L := (3 + 2 * max (zcl n) (zcl m) : ℕ))
  --> k : NP CH (Sc 0 (↑(3 + 2 * max (zcl n) (zcl m))) (yn (max (zcl n) (zcl m)) n)) (Sc 0 (↑(3 + 2 * max (zcl n) (zcl m))) (yn (max (zcl n) (zcl m)) m))
  rwa [yn_eq, yn_eq, Sc_add, Sc_add, add_neg_cancel, Sc_zero, Sc_zero] at k
end
lemma all_np (F : Facts) {L M n m : ℕ} (hn : n < nN ∧ (L = 0 ∨ nI ≤ n)) (hm : m < nN ∧ (M = 0 ∨ nI ≤ m)) : NP CH (Sc ang L (node n)) (Sc ang M (node m)) := by
  wlog l : L ≤ M generalizing L M n m
  --> this : ∀ {L M n m : ℕ}, n < nN ∧ (L = 0 ∨ nI ≤ n) → m < nN ∧ (M = 0 ∨ nI ≤ m) → L ≤ M → NP CH (Sc ang (↑L) (node n)) (Sc ang (↑M) (node m))
  --> l : ¬L ≤ M
  · exact (this hm hn (by omega)).symm
  --> l : L ≤ M
  obtain ⟨d, rfl⟩ := Nat.exists_eq_add_of_le l
  --> d : ℕ;  hm : m < nN ∧ (L + d = 0 ∨ nI ≤ m);  l : L ≤ L + d
  --> ⊢ NP CH (Sc ang (↑L) (node n)) (Sc ang (↑(L + d)) (node m))
  obtain ⟨-, -, -, -, -, -, f7, -, f9, -, f11, -, f13, -⟩ := F
  --> f7 : ∀ n < nN, 0 ≤ nd n 2 ∧ 0 ≤ nd n 3 ∧ 0 ≤ nd n 6 ∧ 0 ≤ nd n 7 ∧ 0 ≤ nd n 8
  --> f9 : ∀ n < nN, ∀ m < nN, m < nI ∨ farp n m = 0
  --> f11 : ∀ n < nN, ∀ m < nN + nS * Lv n, m < n ∨ pairf n m = 0
  --> f13 : ∀ e < nE, ∀ c < 8, ∀ k < 48, c < zcl e ∨ zgd (zU (zof c e + k) / 4294967296) (YG c e k) = 0 ∧ zgd (zU (zof c e + k) % 4294967296) (YF c e k) = 0
  rw [Nat.cast_add, ← Sc_add]
  --> ⊢ NP CH (Sc ang (↑L) (node n)) (Sc ang (↑L) (Sc ang (↑d) (node m)))
  apply NP.sc
  --> ⊢ NP CH (node n) (Sc ang (↑d) (node m))
  have S : nS = nN - nI := rfl
  have x0 {n} (h : n < nN) : xn n = node n := by
    have : eL n = 0 := Nat.div_eq_zero_iff.2 (by omega)
    simp [xn_eq, eM, this, Sc_zero]
  rcases d.eq_zero_or_pos with rfl | d0
  --> hm : m < nN ∧ (L + 0 = 0 ∨ nI ≤ m);  l : L ≤ L + 0  ⊢ NP CH (node n) (Sc ang (↑0) (node m))
  · rw [Nat.cast_zero, Sc_zero, ← x0 hn.1, ← x0 hm.1]
    --> ⊢ NP CH (xn n) (xn m)
    rcases le_total n m with c | c
    --> c : n ≤ m
    · exact pairf_ok f13 ((f11 n hn.1 m (by omega)).resolve_left (by omega))
    --> c : m ≤ n
    · exact (pairf_ok f13 ((f11 m hm.1 n (by omega)).resolve_left (by omega))).symm
  --> d0 : d > 0
  rcases le_or_gt d (Lv n) with c | c
  --> c : d ≤ Lv n
  · have a := Nat.mul_le_mul_left nS c
    --> a : nS * d ≤ nS * Lv n
    have b := Nat.le_mul_of_pos_right nS d0
    --> b : nS ≤ nS * d
    have e : eL (m + nS * d) = d := by rw [eL, show m + nS * d - nI = m - nI + nS * d by omega, Nat.add_mul_div_left _ _ (by omega), Nat.div_eq_of_lt (by omega), zero_add]
    have k := pairf_ok f13 ((f11 n hn.1 (m + nS * d) (by omega)).resolve_left (by omega))
    --> k : NP CH (xn n) (xn (m + nS * d))
    rwa [x0 hn.1, xn_eq, eM, e, Nat.add_sub_cancel] at k
  --> c : Lv n < d
  · have k : NP CH (Sc ang (-d) (node n)) (node m) :=
      ((node_bd (f7 n hn.1)).sc (neg_le_neg (Nat.cast_le.2 (show Lv n + 1 ≤ d from c)))).np (node_bd (f7 m hm.1)) rfl rfl rfl rfl (if0 ((f9 n hn.1 m hm.1).resolve_left (by omega)) :)
    have k := k.sc (α := ang) (L := d)
    --> k : NP CH (Sc ang (↑d) (Sc ang (-↑d) (node n))) (Sc ang (↑d) (node m))
    rwa [Sc_add, add_neg_cancel, Sc_zero] at k
end BB
end

noncomputable section
namespace BB
open Finset Real Numerics
lemma cell_geo (F : Facts) {c} (h : c < nC) : Geo (cell c) (nd (cn c 0) 0) (nd (cn c 0) 1) (nd (cn c 0) 2) (dcv c) ∧
    ∀ i : Fin 4, cn c i < nN ∧ (nI ≤ cn c i ∨ (|cR c| + |cE c|) ^ 2 + (|cZ c| + |cE c|) ^ 2 ≤ 4900) := by
  have g (i : Fin 4) := if0 (F.2.2.2.2.2.1 c h i i.2)
  have e (i : Fin 4) : ca i = (i.1 % 2 : ℕ) ∧ cb i = (i.1 / 2 : ℕ) := by fin_cases i <;> simp [ca, cb]
  exact ⟨⟨(g 0).1, fun i => by rw [(e i).1, (e i).2]; exact (g i).2.2.1, ⟨mx4 c 3, mx4 c 6, fun i => (g i).2.2.2.1⟩, dev4 c, mean4 c 4, mean4 c 5, fun i => (g i).2.2.2.2.1⟩, fun i => ⟨(g i).2.1, (g i).2.2.2.2.2⟩⟩
def CL (c : Fin 4 → Nd) (s t ρ ζ : ℝ) : Prop := Cell c s t ρ ζ (U 0 0 0 (ρ ^ 2) ζ) (ρ * U 1 0 0 (ρ ^ 2) ζ) (fB 1 (ρ ^ 2) ζ) ∧
  Loc ρ ζ (av s t fun i => (c i).a) (fun k => av s t fun i => (c i).f k) (fun k => av s t fun i => (c i).g k)
lemma in_sq (r e : ℝ) {p : ℝ} (h : |p| ≤ 1) : max (|r| - |e|) 0 ^ 2 ≤ (r + e * p) ^ 2 ∧ (r + e * p) ^ 2 ≤ (|r| + |e|) ^ 2 := by
  have a := abs_le.2 (mx_le e h)
  --> a : |e * p| ≤ |e|
  rw [← sq_abs (r + e * p)]
  --> ⊢ max (|r| - |e|) 0 ^ 2 ≤ |r + e * p| ^ 2 ∧ |r + e * p| ^ 2 ≤ (|r| + |e|) ^ 2
  exact ⟨pow_le_pow_left₀ (le_max_right _ _) (max_le (by have := abs_sub (r + e * p) (e * p); rw [add_sub_cancel_right] at this; linarith) (abs_nonneg _)) 2, pow_le_pow_left₀ (abs_nonneg _) (aadd le_rfl a) 2⟩
def sx (c j : ℕ) (x : ℝ) : ℝ := (x - nd (cn c 0) j) / nd (cn c 0) 2
lemma cell_ok (F : Facts) {c ρ ζ} (h : c < nC) (u : U2 (sx c 0 ρ) (sx c 1 ζ)) : CL (cell c) (sx c 0 ρ) (sx c 1 ζ) ρ ζ ∧ (70 < √(ρ ^ 2 + ζ ^ 2) → ∀ i : Fin 4, nI ≤ cn c i) := by
  obtain ⟨g, k⟩ := cell_geo F h
  --> g : Geo (cell c) (nd (cn c 0) 0) (nd (cn c 0) 1) (nd (cn c 0) 2) (dcv c)
  --> k : ∀ (i : Fin 4), cn c ↑i < nN ∧ (nI ≤ cn c ↑i ∨ (|cR c| + |cE c|) ^ 2 + (|cZ c| + |cE c|) ^ 2 ≤ 4900)
  have e (j x) : x = nd (cn c 0) j + nd (cn c 0) 2 * sx c j x := by have := g.h0; unfold sx; field_simp; /-> this : 0 < nd (cn c 0) 2  ⊢ x = nd (cn c 0) j + (x - nd (cn c 0) j) -/ ring
  have I : In (cR c) (cZ c) (cE c) ρ ζ := by
    obtain ⟨_, _, _, _⟩ := u
    --> left✝² : 0 ≤ sx c 0 ρ;  left✝¹ : 0 ≤ 1 - sx c 0 ρ;  left✝ : 0 ≤ sx c 1 ζ;  right✝ : 0 ≤ 1 - sx c 1 ζ
    exact ⟨⟨2 * sx c 0 ρ - 1, 2 * sx c 1 ζ - 1, abs_le.2 ⟨by linarith, by linarith⟩, abs_le.2 ⟨by linarith, by linarith⟩⟩, by simp only [cR, cE]; linarith only [e 0 ρ], by simp only [cZ, cE]; /-> ⊢ ζ = nd (cn c 0) 1 + nd (cn c 0) 2 / 2 + nd (cn c 0) 2 / 2 * (2 * sx c 1 ζ - 1) -/ linarith only [e 1 ζ]⟩
  obtain ⟨r, z, d, l, o, a, b⟩ := quad (F := lmr c) (T := lmi c) (fun f r z e => by rw [lmr]) 18 (F.2.2.2.2.2.2.2.2.2.1 c h) I
  --> r z d : ℝ;  l : lmi c r z d = 0;  o : PQ;  a : ρ = r + d * o.p;  b : ζ = z + d * o.q
  obtain ⟨p, q⟩ := lmi_ok o a b rfl rfl rfl rfl rfl l
  --> p : CC (cell c) (nd (cn c 0) 2) (dcv c) ((ρ - nd (cn c 0) 0) / nd (cn c 0) 2) ((ζ - nd (cn c 0) 1) / nd (cn c 0) 2) (U 0 0 0 (ρ ^ 2) ζ) (ρ * U 1 0 0 (ρ ^ 2) ζ) (fB 1 (ρ ^ 2) ζ)
  --> q : Loc ρ ζ (av ((ρ - nd (cn c 0) 0) / nd (cn c 0) 2) ((ζ - nd (cn c 0) 1) / nd (cn c 0) 2) fun i => (cell c i).a) (fun k => av ((ρ - nd (cn c 0) 0) / nd (cn c 0) 2) ((ζ - nd (cn c 0) 1) / nd (cn c 0) 2) fun i => (cell c i).f k) fun k => av ((ρ - nd (cn c 0) 0) / nd (cn c 0) 2) ((ζ - nd (cn c 0) 1) / nd (cn c 0) 2) fun i => (cell c i).g k
  refine ⟨⟨⟨u, _, _, _, _, e 0 ρ, e 1 ζ, g, p⟩, q⟩, fun R i => (k i).2.resolve_right ?_⟩
  --> R : 70 < √(ρ ^ 2 + ζ ^ 2);  i : Fin 4  ⊢ ¬(|cR c| + |cE c|) ^ 2 + (|cZ c| + |cE c|) ^ 2 ≤ 4900
  obtain ⟨o, a, b⟩ := I
  --> a✝ : ρ = r + d * o✝.p;  b✝ : ζ = z + d * o✝.q;  a : ρ = cR c + cE c * o.p;  b : ζ = cZ c + cE c * o.q
  rw [lt_sqrt (by norm_num), a, b] at R
  --> R : 70 ^ 2 < (cR c + cE c * o.p) ^ 2 + (cZ c + cE c * o.q) ^ 2
  linarith only [R, (in_sq (cR c) (cE c) o.hp).2, (in_sq (cZ c) (cE c) o.hq).2]
def Sel (L c : ℕ) (ρ ζ : ℝ) : Prop := c < nC ∧ U2 (sx c 0 (ρ / lam L ^ 2)) (sx c 1 (ζ / lam L ^ 2)) ∧ (L = 0 ∨ 70 * lam L ^ 2 < √(ρ ^ 2 + ζ ^ 2))
lemma lam_div (L x : ℝ) : ∃ y, x / lam L ^ 2 = y ∧ x = lam L ^ 2 * y := ⟨_, rfl, by have := lam_pos L; /-> this : 0 < lam L  ⊢ x = lam L ^ 2 * (x / lam L ^ 2) -/ field_simp⟩
lemma lam_one (L : ℕ) : 1 ≤ lam L := by simpa [show lam 0 = 1 by simp [lam]] using lam_le L.cast_nonneg
lemma sel_ex (F : Facts) {ρ : ℝ} (ζ) (r0 : 0 ≤ ρ) : ∃ L c, Sel L c ρ ζ := by
  obtain ⟨L, a, b⟩ : ∃ L : ℕ, √(ρ ^ 2 + ζ ^ 2) ≤ lam L ^ 2 * 140 ∧ (L = 0 ∨ 70 * lam L ^ 2 < √(ρ ^ 2 + ζ ^ 2)) := by
    simp only [lam_sq]; generalize √(ρ ^ 2 + ζ ^ 2) = R
    --> R : ℝ  ⊢ ∃ L, R ≤ 2 ^ L * 140 ∧ (L = 0 ∨ 70 * 2 ^ L < R)
    obtain ⟨n, h⟩ : ∃ n : ℕ, R ≤ 2 ^ n * 140 := (pow_unbounded_of_one_lt (R / 140) one_lt_two).imp fun n h => by linarith
    induction n with
    --> h : R ≤ 2 ^ 0 * 140
    | zero => exact ⟨0, h, .inl rfl⟩
    --> ih : R ≤ 2 ^ n * 140 → ∃ L, R ≤ 2 ^ L * 140 ∧ (L = 0 ∨ 70 * 2 ^ L < R);  h : R ≤ 2 ^ (n + 1) * 140
    | succ n ih => exact (le_or_gt _ _).elim ih fun k => ⟨n + 1, h, .inr (by rw [pow_succ]; /-> k : 2 ^ n * 140 < R  ⊢ 70 * (2 ^ n * 2) < R -/ linarith)⟩
  obtain ⟨x, ex, rfl⟩ := lam_div L ρ; obtain ⟨y, ey, rfl⟩ := lam_div L ζ
  --> x : ℝ;  r0 : 0 ≤ lam ↑L ^ 2 * x;  ex : lam ↑L ^ 2 * x / lam ↑L ^ 2 = x;  y : ℝ
  --> a : √((lam ↑L ^ 2 * x) ^ 2 + (lam ↑L ^ 2 * y) ^ 2) ≤ lam ↑L ^ 2 * 140
  --> b : L = 0 ∨ 70 * lam ↑L ^ 2 < √((lam ↑L ^ 2 * x) ^ 2 + (lam ↑L ^ 2 * y) ^ 2)
  --> ey : lam ↑L ^ 2 * y / lam ↑L ^ 2 = y  ⊢ ∃ L_1 c, Sel L_1 c (lam ↑L ^ 2 * x) (lam ↑L ^ 2 * y)
  have p := pow_pos (lam_pos L) 2
  --> p : 0 < lam ↑L ^ 2
  rw [sqrt_sc] at a
  --> a : lam ↑L ^ 2 * √(x ^ 2 + y ^ 2) ≤ lam ↑L ^ 2 * 140
  replace a := (sqrt_le_iff.1 (le_of_mul_le_mul_left a p)).2
  --> a : x ^ 2 + y ^ 2 ≤ 140 ^ 2
  have x0 := nonneg_of_mul_nonneg_right r0 p
  --> x0 : 0 ≤ x
  have I : In 160 0 160 x y := by
    have := sq_nonneg x; have := sq_nonneg y
    --> this✝ : 0 ≤ x ^ 2;  this : 0 ≤ y ^ 2
    exact ⟨⟨x / 160 - 1, y / 160, abs_le.2 ⟨by linarith, by linarith [sq_nonneg (x - 140)]⟩, (sq_le_one_iff_abs_le_one _).1 (by linarith)⟩, by dsimp only; ring, by dsimp only; /-> ⊢ y = 0 + 160 * (y / 160) -/ ring⟩
  obtain ⟨r, z, d, l, o, rfl, rfl⟩ := quad (F := cvr) (T := leaf) (fun f r z e => by rw [cvr]) 20 F.2.2.2.2.1 I
  --> r z d : ℝ;  l : leaf r z d = 0;  o : PQ;  r0 : 0 ≤ lam ↑L ^ 2 * (r + d * o.p)
  --> ex : lam ↑L ^ 2 * (r + d * o.p) / lam ↑L ^ 2 = r + d * o.p;  x0 : 0 ≤ r + d * o.p
  --> ey : lam ↑L ^ 2 * (z + d * o.q) / lam ↑L ^ 2 = z + d * o.q
  --> b : L = 0 ∨ 70 * lam ↑L ^ 2 < √((lam ↑L ^ 2 * (r + d * o.p)) ^ 2 + (lam ↑L ^ 2 * (z + d * o.q)) ^ 2)
  --> a : (r + d * o.p) ^ 2 + (z + d * o.q) ^ 2 ≤ 140 ^ 2;  I : In 160 0 160 (r + d * o.p) (z + d * o.q)
  --> ⊢ ∃ L_1 c, Sel L_1 c (lam ↑L ^ 2 * (r + d * o.p)) (lam ↑L ^ 2 * (z + d * o.q))
  rw [leaf, if_neg (by linarith only [a, (in_sq r d o.hp).1, (in_sq z d o.hq).1]), prod_eq_zero_iff] at l
  --> l : ∃ a ∈ range nC, (if cZ a = z ∧ cR a = r ∧ cE a = d then 0 else 1) = 0
  obtain ⟨c, m, l⟩ := l
  --> c : ℕ;  m : c ∈ range nC;  l : (if cZ c = z ∧ cR c = r ∧ cE c = d then 0 else 1) = 0
  obtain ⟨rfl, rfl, rfl⟩ := if0 l
  --> ey : lam ↑L ^ 2 * (cZ c + cE c * o.q) / lam ↑L ^ 2 = cZ c + cE c * o.q
  --> r0 : 0 ≤ lam ↑L ^ 2 * (cR c + cE c * o.p)
  --> ex : lam ↑L ^ 2 * (cR c + cE c * o.p) / lam ↑L ^ 2 = cR c + cE c * o.p;  x0 : 0 ≤ cR c + cE c * o.p
  --> b : L = 0 ∨ 70 * lam ↑L ^ 2 < √((lam ↑L ^ 2 * (cR c + cE c * o.p)) ^ 2 + (lam ↑L ^ 2 * (cZ c + cE c * o.q)) ^ 2)
  --> a : (cR c + cE c * o.p) ^ 2 + (cZ c + cE c * o.q) ^ 2 ≤ 140 ^ 2
  --> I : In 160 0 160 (cR c + cE c * o.p) (cZ c + cE c * o.q)
  --> l : (if cZ c = cZ c ∧ cR c = cR c ∧ cE c = cE c then 0 else 1) = 0
  --> ⊢ ∃ L_1 c_1, Sel L_1 c_1 (lam ↑L ^ 2 * (cR c + cE c * o.p)) (lam ↑L ^ 2 * (cZ c + cE c * o.q))
  refine ⟨L, c, mem_range.1 m, ?_, b⟩
  --> ⊢ U2 (sx c 0 (lam ↑L ^ 2 * (cR c + cE c * o.p) / lam ↑L ^ 2)) (sx c 1 (lam ↑L ^ 2 * (cZ c + cE c * o.q) / lam ↑L ^ 2))
  have h0 := (cell_geo F (mem_range.1 m)).1.h0
  --> h0 : 0 < nd (cn c 0) 2
  rw [ex, ey, show sx c 0 (cR c + cE c * o.p) = (1 + o.p) / 2 by simp only [sx, cR, cE]; field_simp; ring, show sx c 1 (cZ c + cE c * o.q) = (1 + o.q) / 2 by simp only [sx, cZ, cE]; field_simp; /-> ⊢ nd (cn c 0) 1 * 2 + nd (cn c 0) 2 + nd (cn c 0) 2 * o.q - nd (cn c 0) 1 * 2 = nd (cn c 0) 2 * (1 + o.q) -/ ring]
  --> ⊢ U2 ((1 + o.p) / 2) ((1 + o.q) / 2)
  obtain ⟨p1, p2⟩ := abs_le.1 o.hp; obtain ⟨q1, q2⟩ := abs_le.1 o.hq
  --> p1 : -1 ≤ o.p;  p2 : o.p ≤ 1;  q1 : -1 ≤ o.q;  q2 : o.q ≤ 1
  refine ⟨?_, ?_, ?_, ?_⟩ <;> linarith only [p1, p2, q1, q2]
lemma sel_ok (F : Facts) (z : 0 ≤ Zm) {L c ρ ζ} (S : Sel L c ρ ζ) :
    CL (fun i => Sc ang L (cell c i)) (sx c 0 (ρ / lam L ^ 2)) (sx c 1 (ζ / lam L ^ 2)) ρ ζ ∧ ∀ i : Fin 4, cn c i < nN ∧ (L = 0 ∨ nI ≤ cn c i) := by
  obtain ⟨h, u, o⟩ := S
  --> h : c < nC;  u : U2 (sx c 0 (ρ / lam ↑L ^ 2)) (sx c 1 (ζ / lam ↑L ^ 2))
  --> o : L = 0 ∨ 70 * lam ↑L ^ 2 < √(ρ ^ 2 + ζ ^ 2)
  obtain ⟨k, sh⟩ := cell_ok F h u
  --> k : CL (cell c) (sx c 0 (ρ / lam ↑L ^ 2)) (sx c 1 (ζ / lam ↑L ^ 2)) (ρ / lam ↑L ^ 2) (ζ / lam ↑L ^ 2)
  --> sh : 70 < √((ρ / lam ↑L ^ 2) ^ 2 + (ζ / lam ↑L ^ 2) ^ 2) → ∀ (i : Fin 4), nI ≤ cn c ↑i
  have lt (i) := ((cell_geo F h).2 i).1
  --> lt : ∀ (i : Fin 4), cn c ↑i < nN
  rcases o with rfl | R
  --> u : U2 (sx c 0 (ρ / lam ↑0 ^ 2)) (sx c 1 (ζ / lam ↑0 ^ 2))
  --> k : CL (cell c) (sx c 0 (ρ / lam ↑0 ^ 2)) (sx c 1 (ζ / lam ↑0 ^ 2)) (ρ / lam ↑0 ^ 2) (ζ / lam ↑0 ^ 2)
  --> sh : 70 < √((ρ / lam ↑0 ^ 2) ^ 2 + (ζ / lam ↑0 ^ 2) ^ 2) → ∀ (i : Fin 4), nI ≤ cn c ↑i
  --> ⊢ CL (fun i => Sc ang (↑0) (cell c i)) (sx c 0 (ρ / lam ↑0 ^ 2)) (sx c 1 (ζ / lam ↑0 ^ 2)) ρ ζ ∧ ∀ (i : Fin 4), cn c ↑i < nN ∧ (0 = 0 ∨ nI ≤ cn c ↑i)
  · exact ⟨by simpa [Sc_zero, show lam 0 = 1 by simp [lam]] using k, fun i => ⟨lt i, .inl rfl⟩⟩
  --> R : 70 * lam ↑L ^ 2 < √(ρ ^ 2 + ζ ^ 2)
  obtain ⟨x, ex, rfl⟩ := lam_div L ρ; obtain ⟨y, ey, rfl⟩ := lam_div L ζ
  --> x : ℝ;  ex : lam ↑L ^ 2 * x / lam ↑L ^ 2 = x;  y : ℝ
  --> u : U2 (sx c 0 (lam ↑L ^ 2 * x / lam ↑L ^ 2)) (sx c 1 (lam ↑L ^ 2 * y / lam ↑L ^ 2))
  --> k : CL (cell c) (sx c 0 (lam ↑L ^ 2 * x / lam ↑L ^ 2)) (sx c 1 (lam ↑L ^ 2 * y / lam ↑L ^ 2)) (lam ↑L ^ 2 * x / lam ↑L ^ 2) (lam ↑L ^ 2 * y / lam ↑L ^ 2)
  --> sh : 70 < √((lam ↑L ^ 2 * x / lam ↑L ^ 2) ^ 2 + (lam ↑L ^ 2 * y / lam ↑L ^ 2) ^ 2) → ∀ (i : Fin 4), nI ≤ cn c ↑i
  --> R : 70 * lam ↑L ^ 2 < √((lam ↑L ^ 2 * x) ^ 2 + (lam ↑L ^ 2 * y) ^ 2)
  --> ey : lam ↑L ^ 2 * y / lam ↑L ^ 2 = y
  --> ⊢ CL (fun i => Sc ang (↑L) (cell c i)) (sx c 0 (lam ↑L ^ 2 * x / lam ↑L ^ 2)) (sx c 1 (lam ↑L ^ 2 * y / lam ↑L ^ 2)) (lam ↑L ^ 2 * x) (lam ↑L ^ 2 * y) ∧ …
  rw [ex, ey] at k sh ⊢
  --> k : CL (cell c) (sx c 0 x) (sx c 1 y) x y;  sh : 70 < √(x ^ 2 + y ^ 2) → ∀ (i : Fin 4), nI ≤ cn c ↑i
  --> ⊢ CL (fun i => Sc ang (↑L) (cell c i)) (sx c 0 x) (sx c 1 y) (lam ↑L ^ 2 * x) (lam ↑L ^ 2 * y) ∧ …
  have R1 := (le_mul_of_one_le_right (by norm_num) (one_le_pow₀ (lam_one L))).trans R.le
  --> R1 : 70 ≤ √((lam ↑L ^ 2 * x) ^ 2 + (lam ↑L ^ 2 * y) ^ 2)
  have R0 : 70 < √(x ^ 2 + y ^ 2) := by rw [sqrt_sc, mul_comm] at R; /-> R : lam ↑L ^ 2 * 70 < lam ↑L ^ 2 * √(x ^ 2 + y ^ 2) -/ exact lt_of_mul_lt_mul_left R (sq_nonneg _)
  have K := k.1.sc (α := ang) (L := L)
  --> K : Cell (fun i => Sc ang (↑L) (cell c i)) (sx c 0 x) (sx c 1 y) (lam ↑L ^ 2 * x) (lam ↑L ^ 2 * y) (lam ↑L ^ 4 * U 0 0 0 (x ^ 2) y) (lam ↑L ^ 6 * (x * U 1 0 0 (x ^ 2) y)) (lam ↑L ^ 6 * fB 1 (x ^ 2) y)
  refine ⟨⟨?_, (K.tl z fun i => TN.sc (n := cell c i) ((F.2.2.2.2.2.2.2.1 _ (lt i)).resolve_left (sh R0 i).not_gt) z _ _).loc F.2.1 F.2.2.2.1 R1⟩, fun i => ⟨lt i, .inr (sh R0 i)⟩⟩
  --> ⊢ Cell (fun i => Sc ang (↑L) (cell c i)) (sx c 0 x) (sx c 1 y) (lam ↑L ^ 2 * x) (lam ↑L ^ 2 * y) (U 0 0 0 ((lam ↑L ^ 2 * x) ^ 2) (lam ↑L ^ 2 * y)) (lam ↑L ^ 2 * x * U 1 0 0 ((lam ↑L ^ 2 * x) ^ 2) (lam ↑L ^ 2 * y)) (fB 1 ((lam ↑L ^ 2 * x) ^ 2) (lam ↑L ^ 2 * y))
  convert K using 1 <;> simp only [fB, U_tail F.2.1 R1, U_tail F.2.1 R0.le, Nat.reduceAdd, Nat.reduceEqDiff, if_true, if_false] <;> ring
def pr (y : Space) : ℝ := ‖(y 0 + y 1 * Complex.I : ℂ)‖
def pa (y : Space) : ℝ := Complex.arg (y 0 + y 1 * Complex.I)
lemma polar (y : Space) : y = pt (pr y) (y 2) (pa y) := by
  ext k; /-> k : Fin 3  ⊢ y.ofLp k = (pt (pr y) (y.ofLp 2) (pa y)).ofLp k -/ fin_cases k <;> simp [pr, pa, Complex.norm_mul_cos_arg, Complex.norm_mul_sin_arg]
lemma av_Bb (s t s' t' θ θ') (c c' : Fin 4 → Nd) : (av s t fun i => (c i).a) + (av s' t' fun i => (c' i).a) + ∑ m ∈ range 32 ×ˢ range 2,
    ((av s t fun i => (c i).g m.1) * cz θ m * ((av s' t' fun i => (c' i).f m.1) * cz θ' m) + (av s' t' fun i => (c' i).g m.1) * cz θ' m * ((av s t fun i => (c i).f m.1) * cz θ m)) =
    av s t fun i => av s' t' fun j => Bb (c i) (c' j) (θ - θ') := by
  have e (s t) (a : Fin 4 → ℝ) (f : Fin 4 → ℕ → ℝ) : (av s t fun i => a i + ∑ k ∈ range 32, f i k) = av s t a + ∑ k ∈ range 32, av s t fun i => f i k := by
    simp only [av, mul_add, sum_add_distrib, mul_sum]; /-> ⊢ ∑ x, wt s t x * a x + ∑ x, ∑ i ∈ range 32, wt s t x * f x i = ∑ x, wt s t x * a x + ∑ k ∈ range 32, ∑ x, wt s t x * f x k -/ rw [sum_comm]
  simp only [Bb, e, sum_product]
  refine congrArg₂ _ (by simp only [av_eq]; ring) (sum_congr rfl fun k _ => ?_)
  --> k : ℕ;  x✝ : k ∈ range 32
  --> ⊢ ∑ x ∈ range 2, ((av s t fun i => (c i).g k) * cz θ (k, x) * ((av s' t' fun i => (c' i).f k) * cz θ' (k, x)) + (av s' t' fun i => (c' i).g k) * cz θ' (k, x) * ((av s t fun i => (c i).f k) * cz θ (k, x))) = av s t fun i => av s' t' fun i_1 => ((c i).g k * (c' i_1).f k + (c' i_1).g k * (c i).f k) * cos (↑(mk k) * (θ - θ'))
  simp only [av, Fin.sum_univ_four, cz, sum_range_succ, sum_range_zero, Nat.cast_zero, Nat.cast_one, zero_mul, one_mul, add_zero, cos_add_pi_div_two, mul_sub, cos_sub, show mk k = mkn k from rfl]; ring
theorem lowerZ (F : Facts) (Z) (z0 : 0 < Z) (z1 : Z ≤ Zm) : NoBind Z := by
  have mr : Measurable pr := by unfold pr; /-> ⊢ Measurable fun y => ‖↑(y.ofLp 0) + ↑(y.ofLp 1) * Complex.I‖ -/ fun_prop
  have ma : Measurable pa := Complex.measurable_arg.comp (by fun_prop)
  obtain ⟨L, c, S, mK⟩ : ∃ L c : Space → ℕ, (∀ y, Sel (L y) (c y) (pr y) (y 2)) ∧ ∀ f : ℕ → ℕ → Space → ℝ, (∀ i j, Measurable (f i j)) → Measurable fun y => f (L y) (c y) y := by
    classical
    have h (y : Space) : ∃ k : ℕ, Sel k.unpair.1 k.unpair.2 (pr y) (y 2) := by
      obtain ⟨L, c, s⟩ := sel_ex F (y 2) (show 0 ≤ pr y from norm_nonneg _); /-> L c : ℕ;  s : Sel L c (pr y) (y.ofLp 2) -/ exact ⟨L.pair c, by simpa using s⟩
    exact ⟨fun y => (Nat.find (h y)).unpair.1, fun y => (Nat.find (h y)).unpair.2, fun y => Nat.find_spec (h y), fun f m =>
      Measurable.find (f := fun k => f k.unpair.1 k.unpair.2) (p := fun k y => Sel k.unpair.1 k.unpair.2 (pr y) (y 2)) (fun k => m _ _) (fun k => by rw [measurableSet_setOf]; unfold Sel U2 sx; fun_prop) h⟩
  have K (y) := sel_ok F (z0.le.trans z1) (S y)
  --> K : ∀ (y : Space), CL (fun i => Sc ang (↑(L y)) (cell (c y) i)) (sx (c y) 0 (pr y / lam ↑(L y) ^ 2)) (sx (c y) 1 (y.ofLp 2 / lam ↑(L y) ^ 2)) (pr y) (y.ofLp 2) ∧ ∀ (i : Fin 4), cn (c y) ↑i < nN ∧ (L y = 0 ∨ nI ≤ cn (c y) ↑i)
  have ew (y) : UU 0 0 0 y = U 0 0 0 (pr y ^ 2) (y 2) := (congrArg _ (polar y)).trans (UU_pt ..)
  have ev (y) := (congrArg (vec (VV 1)) (polar y)).trans (VV_pt ..)
  --> ev : ∀ (y : Space), vec (VV 1) y = pt (pr y * U 1 0 0 (pr y ^ 2) (y.ofLp 2)) (fB 1 (pr y ^ 2) (y.ofLp 2)) (pa y)
  have en (y : Space) := (congrArg norm (polar y)).trans (pt_n ..)
  --> en : ∀ (y : Space), ‖y‖ = √(pr y ^ 2 + y.ofLp 2 ^ 2)
  have o : OkV (VV 1) := ⟨VV_sm 1, VV_z F.1, fun y R => ⟨0.165 * (pr y ^ 2 + y 2 ^ 2), by positivity, fun k => by
    --> y : Space;  R : 70 ≤ ‖y‖;  k : Fin 3  ⊢ VV 1 k y = -(0.165 * (pr y ^ 2 + y.ofLp 2 ^ 2)) * y.ofLp k
    have e : PS y = pr y ^ 2 := (congrArg _ (polar y)).trans (PS_pt ..)
    rw [en] at R
    --> R : 70 ≤ √(pr y ^ 2 + y.ofLp 2 ^ 2)
    fin_cases k <;> simp [VV, UU, e, U_tail F.2.1 R] <;> ring⟩⟩
  let A (g : Nd → ℝ) (L c : ℕ) (y : Space) : ℝ := av (sx c 0 (pr y / lam L ^ 2)) (sx c 1 (y 2 / lam L ^ 2)) fun i => g (Sc ang L (cell c i))
  refine assemble (range 32 ×ˢ range 2) (a := fun y => A Nd.a (L y) (c y) y) (u := fun m => uu m.1 (m.2 * (π / 2))) (φ := fun m y => A (·.f m.1) (L y) (c y) y * cz (pa y) m) (γ := fun m y => A (·.g m.1) (L y) (c y) y * cz (pa y) m)
    (g := fun n => GG n) (by first | exact z0 | exact z0.le) o (UU_sm 0 0 0) (fun y => ew y ▸ (K y).1.2.w) (VV_sm 3) (fun m => uu_sm _ _) (fun n => GG_sm n) (fun n => GG_nn n (F.2.2.1 n n.2)) (fun m _ => ⟨?_, ?_⟩) (fun x y n => ?_) fun y hn s p => (K y).1.2.one (pa y) p z0.le z1 (polar y) hn s
  --> m : ℕ × ℕ;  x✝ : m ∈ range 32 ×ˢ range 2
  --> ⊢ Measurable fun y => A (fun x => x.f m.1) (L y) (c y) y * cz (pa y) m
  · exact (mK (A (·.f m.1)) fun i j => by simp only [A, av_eq, sx]; fun_prop).mul (by unfold cz; /-> ⊢ Measurable fun y => cos (↑(mkn m.1) * pa y + ↑m.2 * (π / 2)) -/ fun_prop)
  --> m : ℕ × ℕ;  x✝ : m ∈ range 32 ×ˢ range 2
  --> ⊢ ∃ C, ∀ (y : Space), |(fun y => A (fun x => x.f m.1) (L y) (c y) y * cz (pa y) m) y| ≤ C * (1 + ‖y‖)
  · let b (n) := 1 * |nf n m.1| + 1 * |if m.1 % 2 = 0 then -nf n (m.1 + 1) else nf n (m.1 - 1)|
    refine ⟨∑ n ∈ range nN, b n, fun y => ?_⟩
    --> y : Space
    --> ⊢ |(fun y => A (fun x => x.f m.1) (L y) (c y) y * cz (pa y) m) y| ≤ (∑ n ∈ range nN, b n) * (1 + ‖y‖)
    have l : |lam (L y)| ≤ 1 + ‖y‖ := by
      rw [abs_of_pos (lam_pos _)]
      --> ⊢ lam ↑(L y) ≤ 1 + ‖y‖
      rcases (S y).2.2 with h | h
      --> h : L y = 0
      · simp [h, lam]
      --> h : 70 * lam ↑(L y) ^ 2 < √(pr y ^ 2 + y.ofLp 2 ^ 2)
      · rw [en]; /-> ⊢ lam ↑(L y) ≤ 1 + √(pr y ^ 2 + y.ofLp 2 ^ 2) -/ nlinarith only [h, lam_one (L y)]
    have r (i) : |(Sc ang (L y) (cell (c y) i)).f m.1| ≤ (1 + ‖y‖) * ∑ n ∈ range nN, b n :=
      amul l ((aadd (amul (abs_cos_le_one _) le_rfl) (amul (abs_sin_le_one _) le_rfl)).trans (single_le_sum (f := b) (fun n _ => by positivity) (mem_range.2 ((K y).2 i).1)))
    refine (amul ((abs_sum_le_sum_abs _ _).trans (sum_le_sum fun i _ => amul (abs_of_nonneg ((S y).2.1.wt i)).le (r i))) (abs_cos_le_one _)).trans_eq ?_
    --> ⊢ (∑ i, wt (sx (c y) 0 (pr y / lam ↑(L y) ^ 2)) (sx (c y) 1 (y.ofLp 2 / lam ↑(L y) ^ 2)) i * ((1 + ‖y‖) * ∑ n ∈ range nN, b n)) * 1 = (∑ n ∈ range nN, b n) * (1 + ‖y‖)
    rw [← av, av_eq]; ring
  --> x y : Space;  n : x ≠ y
  --> ⊢ A Nd.a (L x) (c x) x + A Nd.a (L y) (c y) y + ∑ m ∈ range 32 ×ˢ range 2, (A (fun x => x.g m.1) (L x) (c x) x * cz (pa x) m * (A (fun x => x.f m.1) (L y) (c y) y * cz (pa y) m) + A (fun x => x.g m.1) (L y) (c y) y * cz (pa y) m * (A (fun x => x.f m.1) (L x) (c x) x * cz (pa x) m)) ≤ PP (UU 0 0 0) (vec (VV 1)) x y
  · have nr := nearV (fun y => ⟨_, _, _, _, _, _, polar y, (K y).1.2⟩) n
    --> nr : 0.75 * (UU 0 0 0 x + UU 0 0 0 y) / ‖x - y‖ - CH * ‖x - y‖ / 24 ≤ PP (UU 0 0 0) (vec (VV 1)) x y
    rw [PP, ew, ew] at nr ⊢
    --> nr : 0.75 * (U 0 0 0 (pr x ^ 2) (x.ofLp 2) + U 0 0 0 (pr y ^ 2) (y.ofLp 2)) / ‖x - y‖ - CH * ‖x - y‖ / 24 ≤ (U 0 0 0 (pr x ^ 2) (x.ofLp 2) + U 0 0 0 (pr y ^ 2) (y.ofLp 2)) / ‖x - y‖ + cf (vec (VV 1) x - vec (VV 1) y) (x - y)
    --> ⊢ … ≤ (U 0 0 0 (pr x ^ 2) (x.ofLp 2) + U 0 0 0 (pr y ^ 2) (y.ofLp 2)) / ‖x - y‖ + cf (vec (VV 1) x - vec (VV 1) y) (x - y)
    exact (av_Bb ..).trans_le ((K x).1.1.two (K y).1.1 (fun i j => all_np F ((K x).2 i) ((K y).2 j)) F.2.2.2.1 (pa x) (pa y) (congrArg₂ _ (polar x) (polar y)) (congrArg₂ _ (ev x) (ev y)) (sub_ne_zero.2 n) nr)
end BB
end

theorem main : Facts → Claim (6.9) ∧ ¬Claim (9.000000000000000000000000000000000000000000000000000000000001) :=
  fun F => BB.final (by norm_num) fun Z h k => BB.lowerZ F Z h (k.trans F.2.2.2.2.2.2.2.2.2.2.2.1)
```
